# The jellium model of sodium: a lower bound proved in Lean

## Problem

I want rigorous lower and upper bounds on the ground-state energy of the jellium model of sodium metal, in hartree per electron. There is one electron for each cube of side 6.448 bohr, so the Wigner–Seitz radius is 4 bohr. The electrons are nonrelativistic, have spin 1/2 and repel as 1/r, and a rigid, uniform positive background makes the system neutral. The energy includes the background's own. The n³ electrons move in all of space, and the background fills n × n × n cells, in the limit of large n.

## Result

The exact value is at least -0.080925.

## The claim in Lean 4

```lean
import Mathlib

open MeasureTheory

abbrev Space := EuclideanSpace ℝ (Fin 3)

/-- `ψ` is a normalised state of `N` electrons, of which the first `up` have spin up. -/
def IsState (N up : ℕ) (ψ : (Fin N → Space) → ℝ) : Prop :=
  ContDiff ℝ (⊤ : ℕ∞) ψ ∧ HasCompactSupport ψ ∧
    (∀ i j : Fin N, i ≠ j → (i.val < up ↔ j.val < up) → ∀ x, ψ (x ∘ Equiv.swap i j) = -ψ x) ∧
    ∫ x, ψ x ^ 2 = 1

noncomputable def kinetic {N : ℕ} (ψ : (Fin N → Space) → ℝ) : ℝ :=
  1 / 2 * ∫ x, ∑ i, ∑ k, fderiv ℝ ψ x (Pi.single i (EuclideanSpace.single k 1)) ^ 2

/-- The mean energy of `ψ`, if particles at `x` have the potential energy `V x`. -/
noncomputable def energy {N : ℕ} (V ψ : (Fin N → Space) → ℝ) : ℝ :=
  kinetic ψ + ∫ x, V x * ψ x ^ 2

/-- The edges of a cell, which has one electron and a unit of uniform positive charge. -/
noncomputable def edge : Fin 3 → Space :=
  ![!₂[6.448, 0, 0], !₂[0, 6.448, 0], !₂[0, 0, 6.448]]

/-- The electric potential at `r` of the positive charge in `n` cells along each edge. -/
noncomputable def background (n : ℕ) (r : Space) : ℝ :=
  ∫ t in Set.Icc (0 : Fin 3 → ℝ) (fun _ => n), 1 / ‖r - ∑ k, t k • edge k‖

/-- The Coulomb energy of electrons at `x` and of that positive charge. -/
noncomputable def coulomb {N : ℕ} (n : ℕ) (x : Fin N → Space) : ℝ :=
  (∑ i, ∑ j ∈ Finset.Iio i, 1 / ‖x i - x j‖) - (∑ i, background n (x i)) +
    (∫ t in Set.Icc (0 : Fin 3 → ℝ) (fun _ => n), background n (∑ k, t k • edge k)) / 2

/-- At every large enough size, every state's energy per electron is at least `bound`. -/
def Claim (bound : ℝ) : Prop :=
  ∀ᶠ n : ℕ in Filter.atTop, ∀ ψ, IsState (n ^ 3) (n ^ 3 / 2) ψ →
    n ^ 3 * bound ≤ energy (coulomb n) ψ
```

## Numerical facts

These assertions were checked in ball arithmetic. The proof assumes them, as the proposition `Facts` about exact real numbers, with their definitions in the namespace `Numerics`. A body of `...` stands for an array in the certificate.

```python
# Left out here: 284 repetitive lines, which define lo_grid_order, lo_grid_last, lo_grid, lo_grid_cells, lo_model_length, lo_model_scale, lo_model_series, lo_model, lo_model_slot, lo_flow_sides, lo_flow_weights, lo_flow_terms and more.

# ---------- Jellium/Lower/Potential/Overlap.py
# What the cubic squares need beyond Split.py. Their pair square uses Bessel's inequality, so its pair functions must be
# at most orthonormal for the weight 1 / u. Potential/Profiles.lean draws that conclusion.

# The volume of the Fermi ball of each of the two spins, and the energy that the squares must reach.
lo_ball = lo_filled / 2
lo_constant = lo_ball * lo_target

# The matrix of the bound on 1 / u, between the orbitals n and m of the relative momentum.
@table(lo_order() + 1, 2 * lo_order() + 1, 2 * lo_order() + 1)
def lo_split_gram(l: Nat, n: Nat, m: Nat) -> Real:
    return sum(lo_split_dilation(l, n, k) * lo_split_dilation(l, m, k) * lo_split_moment(l + n + m, n - k + (m - k)) for k in range(n + 1))

# The same matrix, between the orbital n and the pair function j.
@table(lo_order() + 1, 2 * lo_order() + 1, 2 * lo_order() + 1)
def lo_split_half(l: Nat, n: Nat, j: Nat) -> Real:
    return sum(lo_chi(l, j, m) * lo_split_gram(l, n, m) for m in range(j + 1))

# Between the pair functions, that matrix is at most 1.
assert all(psd(2 * lo_order() + 1, lambda i, j: (real(1) if i == j else 0) - sum(lo_chi(l, i, n) * lo_split_half(l, n, j) for n in range(i + 1)))
           for l in range(lo_order() + 1))


# ---------- Jellium/Lower/Cubic/Data.py
# The certificate of the cubic squares, which Cubic/Squares.lean turns into functions. A kernel is a function of three
# momenta that is invariant under rotations and reflections. Its basis functions consist of three oscillator orbitals,
# with n0, n1, n2 radial nodes and the angular momenta l0, l1, l2, coupled to a scalar.

# Kernel f belongs to a cubic square if f < rank, and to the square of a one-body operator if f = rank. The pair_rank
# kernels of the pair square follow. A coefficient c is stored as the integer 2^31 (1 + c).
def lo_rank() -> Nat: ...
def lo_pair_rank() -> Nat: ...
def lo_digits(f: Nat, position: Nat) -> Nat: ...

# Combinations of s orbitals: the linear term d of the cubic square r, and the plateau that consists of the first
# `count` orbitals. A plateau cuts off the total momentum of a pair function, so it should be nearly 1, and must never
# be larger.
def lo_d_order() -> Nat: ...
def lo_d(r: Nat, n: Nat) -> Real: ...
def lo_plateau(count: Nat, n: Nat) -> Real: ...

# The mean of the residual is at least the integral of field n + stiffness n^2, less the cost. Band/Check.py assumes
# this, and the end of Cubic/Check.py checks it. The field is a combination of s orbitals of sqrt(2) k.
def lo_field(n: Nat) -> Real: ...
def lo_stiffness() -> Real: ...
def lo_cost() -> Real: ...

# Up to this order, the basis has the kernels with n0 + n1 + n2 < room. There are none unless the angular momenta form a
# triangle with an even perimeter.
def lo_room(order: Nat, l0: Nat, l1: Nat, l2: Nat) -> Nat:
    return order + 1 - (l0 + l1 + l2) // 2 if (l0 + l1 + l2) % 2 == 0 and l0 <= l1 + l2 and l1 <= l0 + l2 and l2 <= l0 + l1 else 0

# The number of nondecreasing sequences of this length whose entries are below n.
@table(lo_order() + 1, 7)
def lo_figurate(n: Nat, dimension: Nat) -> Nat:
    return prod(n + i for i in range(dimension)) // prod(i + 1 for i in range(dimension))

# The stored integer of a coefficient. Its position is the rank of a nondecreasing sequence of six numbers, the last of
# which is the order of the basis function. Outside the basis we return the integer for 0.
def lo_entry(f: Nat, n0: Nat, l0: Nat, n1: Nat, l1: Nat, n2: Nat, l2: Nat) -> Nat:
    n = n0 + n1 + n2
    half = (l0 + l1 + l2) // 2
    return (lo_digits(f, n0 + lo_figurate(n0 + n1, 2) + lo_figurate(n, 3) + lo_figurate(n + half - l0, 4) + lo_figurate(n + l2, 5)
                      + lo_figurate(n + half, 6)) if n < lo_room(lo_order(), l0, l1, l2) else 2147483648)

def lo_coefficient(f: Nat, n0: Nat, l0: Nat, n1: Nat, l1: Nat, n2: Nat, l2: Nat) -> Real:
    return lo_entry(f, n0, l0, n1, l1, n2, l2) / 2147483648 - 1

# The radial function of the oscillator is r^l profile(n, l, r^2). This is the coefficient of s^k in the polynomial of
# the profile.
@table(2 * lo_order() + 1, 2 * lo_order() + 1, 2 * lo_order() + 1)
def lo_laguerre(n: Nat, l: Nat, k: Nat) -> Real:
    return choose(n, k) * (-1) ** (n - k) * lo_odd(l + n) / lo_odd(l + k) / lo_norm(n, l)

def lo_gauss(s: Real) -> Real:
    return exp(-s / 4) / sqrt(sqrt(2 * pi) ** 3)

def lo_profile(n: Nat, l: Nat, s: Real) -> Real:
    return sum(lo_laguerre(n, l, k) * s ** k for k in range(n + 1)) * lo_gauss(s)


# ---------- Jellium/Lower/Band/Check.py
# The one-body terms. The band is what the squares leave of the kinetic energy, and we check that it stays above the
# chemical potential. As a function of s = k^2 it is a sum of polynomials times exponentials. We find their
# coefficients, and bound their sum by a Taylor model in each cell of a grid. Band/Main.lean proves this right.
#
# Below, c is a cell, f a square, and r a cubic square. The index k is a power of s, or an entry of a model.

def lo_band_chemical() -> Real: ...

# Grid 3 divides s into cells, each of which belongs to a zone. In each zone, the shift b of square f is a combination of s orbitals.
# It is 0 in the last cell, which is infinite. Square rank + 1 is that of the stiffness.
def lo_band_zone(c: Nat) -> Nat: ...
def lo_band_shift(f: Nat, zone: Nat, n: Nat) -> Real: ...

assert lo_d_order() <= lo_order() and 0 <= lo_stiffness() and all(0 <= lo_grid(3, c) and lo_grid(3, c) <= lo_grid(3, c + 1) for c in range(lo_grid_last(3)))
# The one-body operator of the plasmon square is antisymmetric, like a current.
assert all(lo_coefficient(lo_rank(), 0, 0, m, l, n, l) == -lo_coefficient(lo_rank(), 0, 0, n, l, m, l)
           for l in range(lo_order() + 1) for n in range(lo_order() + 1) for m in range(lo_order() + 1))

# A term is a polynomial times exp(-rate s), and we list its coefficients of s^k. The radial functions, the shifts b and
# the linear terms d all have the rate 1/4.
@table(2 * lo_order() + 1, lo_order() + 1, 2 * lo_order() + 1)
def lo_band_profile(n: Nat, l: Nat, k: Nat) -> Real:
    return lo_laguerre(n, l, k) * lo_gauss(0)

@table(lo_grid_cells(3), lo_rank() + 2, 2 * lo_order() + 1)
def lo_band_b(c: Nat, f: Nat, k: Nat) -> Real:
    return sum(lo_band_shift(f, lo_band_zone(c), n) * lo_band_profile(n, 0, k) for n in range(lo_order() + 1 if c < lo_grid_last(3) else 0))

@table(lo_rank(), 2 * lo_order() + 1)
def lo_band_d(r: Nat, k: Nat) -> Real:
    return sum(lo_d(r, n) * lo_band_profile(n, 0, k) for n in range(lo_d_order() + 1))

# The integral of s^k exp(-s / 2) over the momenta, up to the start of a cell.
@table(lo_grid_cells(3), 2 * lo_order() + 1)
def lo_band_moment(c: Nat, k: Nat) -> Real:
    return 4 * pi * sqrt(lo_grid(3, c)) ** (2 * k + 3) * boys(k + 1, 1 / 2 * lo_grid(3, c))

# The squared norm of the shift of square f, which is the constant term of that square.
def lo_band_norm(f: Nat) -> Real:
    return sum(sum(lo_band_b(c, f, i) * lo_band_b(c, f, k - i) for i in range(k + 1)) * (lo_band_moment(c + 1, k) - lo_band_moment(c, k))
               for c in range(lo_grid_last(3)) for k in range(2 * lo_order() + 1))

# The overlap of that shift with the s orbital n.
@table(lo_rank() + 1, lo_order() + 1)
def lo_band_component(f: Nat, n: Nat) -> Real:
    return sum(sum(lo_band_b(c, f, i) * lo_band_profile(n, 0, k - i) for i in range(k + 1)) * (lo_band_moment(c + 1, k) - lo_band_moment(c, k))
               for c in range(lo_grid_last(3)) for k in range(2 * lo_order() + 1))

# The self-energy of square f is twice the integral of b(p) X(k, p, k), plus that of Y(k, p, q) X(k, p, q). For a cubic
# square with the kernel t, Y = t and X = 2 t(k, p, q) - t(k, q, p). For the one-body square, X = 2 Y = t(p, q, k). To
# save divisions, the coefficients of X and Y are in units of 2^-31 and 2^-32.
def lo_band_x(f: Nat, n0: Nat, l0: Nat, n1: Nat, l1: Nat, n2: Nat, l2: Nat) -> Real:
    return (real(2 * lo_entry(f, n0, l0, n1, l1, n2, l2)) - (lo_entry(f, n0, l0, n2, l2, n1, l1) + 2147483648) if f < lo_rank() else
            real(lo_entry(f, n1, l1, n2, l2, n0, l0)) - 2147483648)

def lo_band_y(f: Nat, n0: Nat, l0: Nat, n1: Nat, l1: Nat, n2: Nat, l2: Nat) -> Real:
    return real(2 * lo_entry(f, n0, l0, n1, l1, n2, l2)) - 4294967296 if f < lo_rank() else lo_band_x(f, n0, l0, n1, l1, n2, l2)

# The integral of Y X over p and q, as a symmetric matrix between the radial functions n >= m of k.
@table(lo_order() + 1, lo_order() + 1, lo_order() + 1, lo_rank() + 1)
def lo_band_marginal(l: Nat, n: Nat, m: Nat, f: Nat) -> Real:
    return sum(lo_band_y(f, n, l, n1, l1, n2, l2) * lo_band_x(f, m, l, n1, l1, n2, l2) for l2 in range(lo_order() + 1) for l1 in range(lo_order() + 1)
               for n2 in range(lo_room(lo_order(), l, l1, l2) - n) for n1 in range(lo_room(lo_order(), l, l1, l2) - n - n2)) if m <= n else 0

# The matrix of the whole self-energy of square f.
def lo_band_square(f: Nat, l: Nat, n: Nat, m: Nat) -> Real:
    return (2 * sqrt(2 * l + 1) * sum(lo_band_component(f, j) * lo_band_x(f, n, l, j, 0, m, l) for j in range(lo_order() + 1))
            + lo_band_marginal(l, max(n, m), min(n, m), f) / 4294967296) / 2147483648

# The matrices between radial functions: of all the self-energies if i = 0, and of the plasmon square's operator if i = 1.
@table(lo_order() + 1, lo_order() + 1, lo_order() + 1, 2)
def lo_band_matrix(l: Nat, n: Nat, m: Nat, i: Nat) -> Real:
    return sum(lo_band_square(f, l, n, m) for f in range(lo_rank() + 1)) if i == 0 else sqrt(2 * l + 1) * lo_coefficient(lo_rank(), 0, 0, n, l, m, l)

# Row n of such a matrix, as a term: s^l times its combination of the profiles.
@table(2, lo_order() + 1, lo_order() + 1, 2 * lo_order() + 1)
def lo_band_row(i: Nat, l: Nat, n: Nat, k: Nat) -> Real:
    return sum(lo_band_matrix(l, n, m, i) * lo_band_profile(m, l, k - l) for m in range(lo_order() + 1 - l)) if l <= k else 0

# Convolving an orbital with the Gaussian number j of the plasmon square's amplitude multiplies its rate by eta.
def lo_band_eta(j: Nat) -> Real:
    return lo_wave_decay(j) / (lo_wave_decay(j) + 1 / 4)

# With p = n - k and q = l + 2 k, this is the factor by which that convolution multiplies the coefficient of s^k in the
# profile (n, l).
@table(lo_waves(), lo_order() + 1, 5 * lo_order() + 1)
def lo_band_blur(j: Nat, p: Nat, q: Nat) -> Real:
    return sqrt(4 * pi * (1 - lo_band_eta(j))) ** 3 * (2 * lo_band_eta(j) - 1) ** p * lo_band_eta(j) ** q

# The terms of the band. This one has the rate 1/2, and is the same in all cells. It is the mean field of the residual,
# less d^2 and the self-energies.
@table(2 * lo_order() + 1)
def lo_band_own(k: Nat) -> Real:
    return (sum(lo_field(n) * lo_band_profile(n, 0, k) for n in range(2 * lo_order() + 1)) * real(2) ** k
            - sum(lo_band_d(r, i) * lo_band_d(r, k - i) for r in range(lo_rank()) for i in range(k + 1))
            - sum(lo_band_profile(n, l, i) * lo_band_row(0, l, n, k - i) for l in range(lo_order() + 1) for n in range(lo_order() + 1) for i in range(k + 1)))

# The whole term with the rate 1/2, which includes -2 b d.
def lo_band_cross(c: Nat, k: Nat) -> Real:
    return lo_band_own(k) - 2 * sum(lo_band_b(c, r, i) * lo_band_d(r, k - i) for r in range(lo_rank()) for i in range(k + 1))

# The term with the rate 1/4 comes from the square of sqrt(stiffness) n + b.
def lo_band_stiff(c: Nat, k: Nat) -> Real:
    return -2 * sqrt(lo_stiffness()) * lo_band_b(c, lo_rank() + 1, k)

# The cross term of the plasmon square is a commutator. This is its part from the Gaussian j.
@table(lo_waves(), 2 * lo_order() + 1)
def lo_band_plasmon(j: Nat, k: Nat) -> Real:
    return sqrt(2) * lo_wave(j) * sum(lo_band_profile(n, l, i) * lo_band_blur(j, n - i, l + 2 * i) * lo_band_row(1, l, n, k - i)
                                      for l in range(lo_order() + 1) for n in range(lo_order() + 1) for i in range(k + 1))

@table(lo_order() + 2, 2 * lo_order() + 1)
def lo_band_plateau(count: Nat, k: Nat) -> Real:
    return sum(lo_plateau(count, n) * lo_band_profile(n, 0, k) for n in range(count))

# The plateaus need Taylor models too. So one list has the terms t of the band, and then the plateaus.
lo_band_terms = lo_waves() + 2
lo_band_list = lo_band_terms + (lo_order() + 2)

@table(lo_band_list)
def lo_band_rate(t: Nat) -> Real:
    return lo_band_eta(t) / 4 + 1 / 4 if t < lo_waves() else 1 / 2 if t == lo_waves() else 1 / 4

@table(lo_grid_cells(3), lo_band_list, 2 * lo_order() + 1)
def lo_band_coefficient(c: Nat, t: Nat, k: Nat) -> Real:
    return (lo_band_plasmon(t, k) if t < lo_waves() else lo_band_cross(c, k) if t == lo_waves() else
            lo_band_stiff(c, k) if t < lo_band_terms else lo_band_plateau(t - lo_band_terms, k))

# In the last cell, every power times its exponential decreases.
assert 0 < lo_grid_order(3) and lo_grid(3, 0) == 0 and 0 < lo_grid(3, lo_grid_last(3)) and lo_grid(3, lo_grid_last(3) + 1) == lo_grid(3, lo_grid_last(3))
assert all(2 * lo_order() <= lo_band_rate(t) * lo_grid(3, lo_grid_last(3)) for t in range(lo_band_list))

@table(2 * lo_order() + 1, 2 * lo_order() + 1)
def lo_band_choose(j: Nat, l: Nat) -> Real:
    return choose(j, l)

@table(lo_grid_cells(3), 2 * lo_order() + 1)
def lo_band_power(c: Nat, j: Nat) -> Real:
    return lo_grid(3, c) ** j

# The polynomial of term t, in powers l of the position 0 <= theta <= 1 within cell c.
@table(lo_grid_cells(3), lo_band_list, 2 * lo_order() + 1)
def lo_band_shifted(c: Nat, t: Nat, l: Nat) -> Real:
    return (lo_grid(3, c + 1) - lo_grid(3, c)) ** l * sum(lo_band_choose(j, l) * lo_band_coefficient(c, t, j) * lo_band_power(c, j - l) for j in range(2 * lo_order() + 1))

# The Taylor model of theta^l exp(-z theta). Entry 0 bounds the error, and entry k + 1 is the coefficient of theta^k.
def lo_band_monomial(n: Nat, z: Real, l: Nat, k: Nat) -> Real:
    return z ** (n - l) / factorial(n - l) if k == 0 else lo_model_series(n - l, z, l, k - 1)

# The Taylor model of term t. In the infinite cell, which is marked by h = 0, the whole term counts as error.
@table(lo_grid_cells(3), lo_band_list, lo_model_length(3) + 1)
def lo_band_model(c: Nat, t: Nat, k: Nat) -> Real:
    h = lo_grid(3, c + 1) - lo_grid(3, c)
    z = lo_band_rate(t) * h
    return exp(-lo_band_rate(t) * lo_grid(3, c)) * (
        (sum(abs(lo_band_coefficient(c, t, j)) * lo_band_power(c, j) for j in range(2 * lo_order() + 1)) if k == 0 else 0) if h == 0 else
        sum(lo_model_scale(lo_band_shifted(c, t, l), k) * lo_band_monomial(lo_model_length(3), z, l, k) for l in range(2 * lo_order() + 1)))

# The model of the band, with the kinetic energy.
def lo_band_total(c: Nat, k: Nat) -> Real:
    return (lo_kinetic * (lo_grid(3, c) if k == 1 else lo_grid(3, c + 1) - lo_grid(3, c) if k == 2 else 0)
            + sum(lo_band_model(c, t, k) for t in range(lo_band_terms)))

# By Abel's inequality, a polynomial in theta lies between the partial sums of its coefficients. So the plateaus are at
# most 1,
assert all(abs(sum(lo_band_model(c, lo_band_terms + count, l + 1) for l in range(k + 1))) + lo_band_model(c, lo_band_terms + count, 0) <= 1
           for c in range(lo_grid_cells(3)) for count in range(lo_order() + 2) for k in range(lo_model_length(3)))
# and the band is at least the chemical potential.
assert all(lo_band_chemical() <= sum(lo_band_total(c, l + 1) for l in range(k + 1)) - lo_band_total(c, 0)
           for c in range(lo_grid_cells(3)) for k in range(lo_model_length(3)))
# Less the constant terms and the cost of the residual, the chemical potential still reaches the bound.
assert lo_constant + lo_cost() + sum(lo_band_norm(f) for f in range(lo_rank() + 2)) <= lo_band_chemical() * lo_ball


# ---------- Jellium/Lower/Cubic/Fixed.py
# Balls are too slow and too large for the residual, so we compute it in fixed point, with 56 binary places. The Nat x
# stands for x / one - 2. A result that is out of range becomes invalid, and so does everything that is computed from
# it. Cubic/FixedPoint.lean bounds the errors.

# Factors are split at 2^28, so that the products of their halves fit into a word.
def lo_limb() -> Nat:
    return 0x1000_0000

def lo_one() -> Nat:
    return 0x100_0000_0000_0000

def lo_zero() -> Nat:
    return 0x200_0000_0000_0000

# Every Nat from here on is invalid.
def lo_invalid() -> Nat:
    return 0xff00_0000_0000_0000

def lo_value(x: Nat) -> Real:
    return x / lo_one() - 2

# The product of a number between -2 and 2 and one between -1 and 1. We leave out the product of their lower halves, and
# correct for their offsets. So the first argument n * one multiplies by n - 2.
def lo_times(a: Nat, x: Nat) -> Nat:
    high = a // lo_limb()
    other = x // lo_limb()
    return (high * other + (high * (x % lo_limb()) + a % lo_limb() * other) // lo_limb() + (6 * lo_one() + 1) - 2 * (a + x)
            if a <= 4 * lo_one() and lo_one() <= x and x <= 3 * lo_one() else lo_invalid())

# The sum of count numbers, whose Nats add up to total.
def lo_sum(count: Nat, total: Nat) -> Nat:
    return total + lo_zero() - count * lo_zero() if total < lo_invalid() and count * lo_zero() <= total + lo_zero() else lo_invalid()

# At least 2^40 times the square.
def lo_square(x: Nat) -> Nat:
    return ((max(x, lo_zero()) - min(x, lo_zero())) // 0x10_0000_0000 + 1) ** 2


# Left out here: 36 repetitive lines.

lo_linear_order = lo_order() + lo_d_order()

def lo_pass_order(p: Nat) -> Nat:
    return lo_top if p == 3 or p == 5 else lo_linear_order if p == 2 else lo_order()

# The numbers of rows and of columns of the matrix (a, b) of each kind. A matrix that we don't need has no columns.
def lo_height(kind: Nat, a: Nat, b: Nat) -> Nat:
    return (min(a, b) + 1 if kind == 0 else
            min(min(a, b) + 1, lo_top + 1 - max(a, b)) if kind == 1 else
            b // 2 + 1 if kind <= 3 else
            b + 1 if kind <= 5 else
            lo_linear_order + 1 - b if kind == 6 else
            lo_top + 1 if kind <= 8 else
            b - a if kind == 9 else
            lo_top + 1 - a - b // 2)

def lo_width(kind: Nat, a: Nat, b: Nat) -> Nat:
    return (min(min(a, b) + 1, lo_top + 1 - max(a, b)) if kind == 0 else
            (min(a, b) + 1 if max(a, b) <= lo_top else 0) if kind == 1 else
            (b // 2 + 1 if 2 * a + b <= 2 * lo_top else 0) if kind <= 3 else
            (b + 1 if a == 0 and b <= lo_top or a == 1 and b <= 2 * lo_linear_order else 0) if kind == 4 else
            (b // 2 + 1 if a == 0 and b % 2 == 0 and b <= 2 * lo_top else 0) if kind == 5 else
            (lo_order() + 1 - b if a < lo_rank() else 0) if kind == 6 else
            (lo_order() + 1 - b if a == 0 else 0) if kind == 7 else
            (lo_linear_order + 1 - b if a == 0 else 0) if kind == 8 else
            (b if a + b <= lo_top + 1 else 0) if kind == 9 else
            (lo_order() + 1 - b if kind < 10 + lo_pair_rank() else 0))

# The number of rows in a box, and the number of entries in each.
def lo_rows(p: Nat, s: Nat, h: Nat, u: Nat, v: Nat) -> Nat:
    return lo_height(h, u, v) if p == 6 else v // 2 + 1 if s == 1 or s == 7 else u // 2 + 1 if s == 2 or s == 6 else h + 1

def lo_length(p: Nat, s: Nat, h: Nat, u: Nat, v: Nat) -> Nat:
    return (lo_width(h, u, v) if p == 6 else
            u // 2 + 1 if s == 1 or s == 7 else
            v // 2 + 1 if s == 2 or s == 6 or s == 5 and p == 3 else
            h + 1 if s == 3 or s == 4 else
            v + 1 if s == 5 else
            min(u, v) + 1 if s == 8 else
            min(min(u, v) + 1, lo_pass_order(p) + 1 - h - max(u, v)))

# Boxes that vanish, or that a symmetry makes needless, have no copies.
def lo_copies(p: Nat, s: Nat, h: Nat, u: Nat, v: Nat) -> Nat:
    order = h + (max(u, v) if s == 0 or 8 <= s else (u + v + 1) // 2)
    return (1 if p == 6 else
            0 if lo_pass_order(p) < order or (p == 3 or p == 5) and (u + v) % 2 == 1 or p == 3 and s <= 4 and v < u or 4 <= p and 2 <= s
            or s == 5 and u % 2 == 1 or 2 <= p and 6 <= s and (h + u if s <= 7 else u) % 2 == 1 else
            lo_pass_order(p) + 1 - order if p <= 2 else
            lo_top + 1 - (h if s == 1 else 0) - (v + 1) // 2 if p == 4 else
            lo_top + 1 - h - (u + v) // 2)

# The number of a box, among those of all the tables.
def lo_box(p: Nat, s: Nat, h: Nat, u: Nat, v: Nat) -> Nat:
    return (((p * 10 + s) * 50 + h) * 100 + u) * 100 + v

def lo_box_rows(b: Nat) -> Nat:
    return lo_rows(b // 5000000, b // 500000 % 10, b // 10000 % 50, b // 100 % 100, b % 100)

def lo_box_length(b: Nat) -> Nat:
    return lo_length(b // 5000000, b // 500000 % 10, b // 10000 % 50, b // 100 % 100, b % 100)

def lo_box_copies(b: Nat) -> Nat:
    return lo_copies(b // 5000000, b // 500000 % 10, b // 10000 % 50, b // 100 % 100, b % 100)

# The boxes follow each other, on pages of 32 entries. List w = 0 has all their copies, and list 1 only the first.
def lo_pages(w: Nat, b: Nat) -> Nat:
    return 0 if lo_box_copies(b) == 0 else (lo_box_rows(b) * lo_box_length(b) * (lo_box_copies(b) if w == 0 else 1) + 31) // 32

lo_boxes = lo_box(6, 1, 0, 0, 0)

# The first page of box b.
@table(2, lo_boxes + 1)
def lo_start(w: Nat, b: Nat) -> Nat:
    return 0 if b == 0 else lo_start(w, b - 1) + lo_pages(w, b - 1)

def lo_bisect(w: Nat, page: Nat, b: Nat, step: Nat) -> Nat:
    return b if step == 0 else lo_bisect(w, page, b + step if lo_start(w, min(b + step, lo_boxes)) <= page else b, step // 2)

# The box that a page belongs to.
@table(2, lo_start(0, lo_boxes))
def lo_owner(w: Nat, page: Nat) -> Nat:
    return lo_bisect(w, page, 0, 0x100_0000) if page < lo_start(w, lo_boxes) else 0

# The first page of the table number 10 p + s.
@table(62)
def lo_base(number: Nat) -> Nat:
    return lo_start(0, number * 500000)

def lo_size(p: Nat, s: Nat) -> Nat:
    return 32 * (lo_base(p * 10 + s + 1) - lo_base(p * 10 + s))

# The position of an entry within its table.
def lo_address(p: Nat, s: Nat, h: Nat, u: Nat, v: Nat, r: Nat, k: Nat, j: Nat) -> Nat:
    return (32 * (lo_start(0, lo_box(p, s, h, u, v)) - lo_base(p * 10 + s))
            + ((r * lo_length(p, s, h, u, v) + k) * lo_copies(p, s, h, u, v) + j))

# The inverse of lo_address, as a decimal number that ends in hhuuvvrrkkjj.
def lo_slot(p: Nat, s: Nat, address: Nat) -> Nat:
    position = 32 * lo_base(p * 10 + s) + address
    b = lo_owner(0, position // 32)
    offset = position - 32 * lo_start(0, b)
    copies = lo_box_copies(b)
    length = lo_box_length(b)
    return ((b * 100 + min(offset // copies // length, lo_box_rows(b) - 1)) * 100 + offset // copies % length) * 100 + offset % copies

def lo_h(slot: Nat) -> Nat:
    return slot // 10000000000 % 50

def lo_u(slot: Nat) -> Nat:
    return slot // 100000000 % 100

def lo_v(slot: Nat) -> Nat:
    return slot // 1000000 % 100

def lo_r(slot: Nat) -> Nat:
    return slot // 10000 % 100

def lo_k(slot: Nat) -> Nat:
    return slot // 100 % 100

def lo_j(slot: Nat) -> Nat:
    return slot % 100

# Every index fits into its digits.
assert lo_d_order() <= lo_order() and lo_order() <= 24 and lo_rank() <= 40 and lo_pair_rank() <= 40 and lo_size(6, 0) <= 2 ** 23
# The proof uses only this result of the bisection.
assert all(lo_start(w, lo_owner(w, page)) <= page and page < lo_start(w, lo_owner(w, page) + 1)
           for w in range(2) for page in range(lo_start(w, lo_boxes)))


# ---------- Jellium/Lower/Cubic/Matrices.py
# The small matrices, each of which acts on one index of a table. We compute them with balls, bound their norms, and
# round them to fixed point. Cubic/Entries.lean identifies them. A matrix has a kind and two parameters (a, b):
#
#     kind     (a, b)           it leads
#     0, 1     (l1, l2)         from the angular momenta l0 to the helicities, and back
#     2, 3     (m, e)           from spherical to cylindrical states, and back
#     4, 5     (angle, n)       through a beam splitter for n quanta, of which a symmetric kernel needs half
#     6        (r, l)           from radial functions to their products with the linear term r
#     7, 8     (0, l)           from radial functions to the nodes, for a factor and for the linear terms
#     9        (l / 2, count)   from that many nodes back to radial functions
#     10 + r   (node, l)        from the labels of the pair kernel r to the states of the repulsion

# Products are taken at these lengths of the first vector. Each factor gets a weight there, which the interpolation
# divides out.
def lo_node(j: Nat) -> Real: ...
def lo_node_weight(j: Nat) -> Real: ...

assert all(lo_node_weight(j) != 0 and all(lo_node(i) ** 2 != lo_node(j) ** 2 for i in range(j)) for j in range(lo_top + 1))

# The norm of each kind of matrix, unless it is orthogonal, and by how many units its rounded entries may be off.
def lo_matrix_norm(kind: Nat) -> Real: ...
def lo_tolerance(kind: Nat) -> Nat: ...

def lo_gain(kind: Nat) -> Real:
    return 1 if 2 <= kind and kind <= 4 else abs(lo_matrix_norm(kind))

@table(4 * lo_top + 1)
def lo_factorial(n: Nat) -> Real:
    return factorial(n)

# The helicities m and -m have the same matrices, so we keep only m >= 0.
def lo_degeneracy(m: Nat) -> Nat:
    return 1 if m == 0 else 2

# The angular momentum number i that can couple with l1 and l2.
def lo_partner(l1: Nat, l2: Nat, i: Nat) -> Nat:
    return max(l1, l2) - min(l1, l2) + 2 * i

# The matrix element of cos(theta) between the harmonics l - 1 and l of helicity m.
@table(lo_top + 2, lo_top + 1)
def lo_dipole(l: Nat, m: Nat) -> Real:
    return sqrt((l - m) * (l + m) / (4 * real(l) ** 2 - 1))

# Gaunt's coefficient of the harmonics (l0, 0), (l1, m) and (l2, m), by Legendre's recurrence in l0.
@table(lo_top + 1, lo_top + 2, lo_top + 1, lo_top + 1)
def lo_gaunt(l0: Nat, l1: Nat, l2: Nat, m: Nat) -> Real:
    return (0 if l0 + l2 < l1 or 2 * lo_top < l0 + l1 + l2 else
            (real(1) if m <= l1 and l1 == l2 else 0) if l0 == 0 else
            (lo_dipole(l1 + 1, m) * lo_gaunt(l0 - 1, l1 + 1, l2, m) + lo_dipole(l1, m) * lo_gaunt(l0 - 1, l1 - 1, l2, m)
             - lo_dipole(l0 - 1, 0) * lo_gaunt(l0 - 1 - 1, l1, l2, m)) / lo_dipole(l0, 0))

@table(lo_top + 1, lo_top + 1, lo_top + 1)
def lo_gaunt_norm(l0: Nat, l1: Nat, l2: Nat) -> Real:
    return sqrt(sum(lo_degeneracy(m) * lo_gaunt(l0, l1, l2, m) ** 2 for m in range(min(l1, l2) + 1)))

# Once they are normalised, these are the coefficients of Clebsch and Gordan.
def lo_coupling(l0: Nat, l1: Nat, l2: Nat, m: Nat) -> Real:
    return lo_gaunt(l0, l1, l2, m) / lo_gaunt_norm(l0, l1, l2)

def lo_binomial(a: Real, b: Real, n: Nat, k: Nat) -> Real:
    return choose(n, k) * a ** k * b ** (n - k)

# The binomial expansion of a power of the squared length, in its transverse and axial parts.
@table(lo_top + 1, lo_top + 1)
def lo_length_power(n: Nat, k: Nat) -> Real:
    return lo_binomial(2, 1, n, k)

# The coefficient of the monomial with a pairs of transverse quanta, in the solid harmonic of helicity m and degree
# m + k.
@table(lo_top + 1, 2 * lo_top + 1, lo_top + 1)
def lo_solid(m: Nat, k: Nat, a: Nat) -> Real:
    return ((-1 / 2) ** a * sqrt((2 * (m + k) + 1) * lo_factorial(2 * m + k) * lo_factorial(k) / real(2) ** m)
            / (lo_factorial(m + a) * lo_factorial(a) * lo_factorial(k - 2 * a)) if 2 * a <= k else 0)

# The overlap of the spherical state with n radial nodes and the cylindrical state with a pairs of transverse quanta.
# Both have the helicity m and the degree m + e.
def lo_bracket(m: Nat, e: Nat, n: Nat, a: Nat) -> Real:
    return (sqrt(lo_factorial(m + a) * lo_factorial(a) * lo_factorial(e - 2 * a)) / lo_norm(n, m + (e - 2 * n))
            * sum(lo_length_power(n, k) * lo_solid(m, e - 2 * n, a - k) for k in range(a + 1)))

# Angle 0 mixes two vectors equally, and angle 1 in the ratio 1 : 2.
def lo_cosine(angle: Nat) -> Real:
    return 1 / sqrt(angle + 2)

def lo_sine(angle: Nat) -> Real:
    return sqrt(angle + 1) / sqrt(angle + 2)

@table(2, 2 * lo_top + 1, 2 * lo_top + 1)
def lo_first_power(angle: Nat, n: Nat, k: Nat) -> Real:
    return lo_binomial(lo_cosine(angle), lo_sine(angle), n, k)

@table(2, 2 * lo_top + 1, 2 * lo_top + 1)
def lo_second_power(angle: Nat, n: Nat, k: Nat) -> Real:
    return lo_binomial(lo_sine(angle), -lo_cosine(angle), n, k)

# The matrix of a beam splitter for n quanta, between the states with i and j of them in the first mode.
def lo_splitter(angle: Nat, n: Nat, i: Nat, j: Nat) -> Real:
    return (sqrt(lo_factorial(j) * lo_factorial(n - j) / (lo_factorial(i) * lo_factorial(n - i)))
            * sum(lo_first_power(angle, i, k) * lo_second_power(angle, n - i, j - k) for k in range(j + 1)))

# The overlap of a radial function with r^(2 j - l) times the ground state.
@table(lo_top + 1, lo_top + 1, lo_top + 1)
def lo_overlap(n: Nat, l: Nat, j: Nat) -> Real:
    return lo_odd(j) * prod(2 * (real(j) - l - i) for i in range(n)) / lo_norm(n, l)

# The coefficient of s^i in the polynomial of the linear term r.
@table(lo_rank(), lo_d_order() + 1)
def lo_d_power(r: Nat, i: Nat) -> Real:
    return sum(lo_d(r, n) * lo_laguerre(n, 0, i) for n in range(lo_d_order() + 1))

# The component along the radial function n of d(sqrt(3) x / 2) times the radial function k of x / 2. With these scales,
# the product of the two Gaussians is that of the basis.
def lo_times_d(r: Nat, l: Nat, n: Nat, k: Nat) -> Real:
    return (1 / 2) ** l * sum(lo_d_power(r, i) * (3 / 4) ** i * (lo_laguerre(k, l, j) * (1 / 4) ** j) * lo_overlap(n, l, l + (i + j))
                              for i in range(lo_d_order() + 1) for j in range(k + 1)) * lo_gauss(0)

def lo_radial(n: Nat, l: Nat, q: Real) -> Real:
    return q ** l * lo_profile(n, l, q ** 2)

@table(lo_order() + 2, lo_top + 1)
def lo_plateau_at(count: Nat, j: Nat) -> Real:
    return sum(lo_plateau(count, n) * lo_profile(n, 0, (lo_node(j) / sqrt(2)) ** 2) for n in range(count))

# The pair function that is matched with the radial function k of the label of the pair kernel r. This is its component
# along the orbital n of the relative momentum, with the total momentum at node j.
def lo_repulsion(r: Nat, j: Nat, l: Nat, n: Nat, k: Nat) -> Real:
    i = lo_pair_rank() * k + r
    return lo_plateau_at(lo_order() + 1 + k - i, j) * lo_chi(l, i, n) if n <= i and i <= lo_order() + k else 0

# Interpolation at the first count nodes: the coefficients of Lagrange's polynomials, and their overlaps with the radial functions.
@table(lo_top + 1, lo_top + 2, lo_top + 1)
def lo_lagrange(j: Nat, count: Nat, k: Nat) -> Real:
    return ((real(1) if k == 0 else 0) if count == 0 else
            lo_lagrange(j, count - 1, k) if count - 1 == j else
            ((0 if k == 0 else lo_lagrange(j, count - 1, k - 1)) - lo_node(count - 1) ** 2 * lo_lagrange(j, count - 1, k))
            / (lo_node(j) ** 2 - lo_node(count - 1) ** 2))

def lo_interpolation(half: Nat, count: Nat, n: Nat, j: Nat) -> Real:
    return sum(lo_lagrange(j, count, k) * lo_overlap(n, 2 * half, half + k) for k in range(count)) / lo_gauss(lo_node(j) ** 2)

# The entry (i, k) of the matrix (a, b) of each kind.
def lo_matrix(kind: Nat, a: Nat, b: Nat, i: Nat, k: Nat) -> Real:
    return (lo_coupling(lo_partner(a, b, k), a, b, i) if kind == 0 else
            lo_degeneracy(k) * lo_coupling(lo_partner(a, b, i), a, b, k) if kind == 1 else
            lo_bracket(a, b, k, i) if kind == 2 else
            lo_bracket(a, b, i, k) if kind == 3 else
            lo_splitter(a, b, i, k) if kind == 4 else
            lo_degeneracy(b - 2 * k) * lo_splitter(a, b, i, k) if kind == 5 else
            lo_times_d(a, b, i, k) if kind == 6 else
            lo_node_weight(i) * lo_radial(k, b, lo_node(i) / sqrt(2)) if kind == 7 else
            lo_node_weight(i) ** 2 * lo_radial(k, b, lo_node(i)) if kind == 8 else
            lo_interpolation(a, b, i, k) / (4 * lo_node_weight(k) ** 2) if kind == 9 else
            -lo_node_weight(a) * lo_repulsion(kind - 10, a, b, i, k))

# The address of row i of a matrix.
def lo_row(kind: Nat, a: Nat, b: Nat, i: Nat) -> Nat:
    return lo_address(6, 0, kind, a, b, i, 0, 0)

@table(lo_size(6, 0))
def lo_exact(address: Nat) -> Real:
    x = lo_slot(6, 0, address)
    return lo_matrix(lo_h(x), lo_u(x), lo_v(x), lo_r(x), lo_k(x))

def lo_gram(kind: Nat, a: Nat, b: Nat, j: Nat, k: Nat) -> Real:
    first = lo_row(kind, a, b, 0)
    width = lo_width(kind, a, b)
    return sum(lo_exact(first + i * width + j) * lo_exact(first + i * width + k) for i in range(lo_height(kind, a, b)))

# The brackets and the whole splitters are orthogonal. For the other kinds we check the norms.
assert all(2 <= kind and kind <= 4 or psd(lo_width(kind, a, b), lambda j, k: (lo_gain(kind) ** 2 if j == k else 0) - lo_gram(kind, a, b, j, k))
           for b in range(100) for a in range(100) for kind in range(50))

# Rounding takes a bisection, which the transposed brackets skip. The proof uses only the assertion.
def lo_round_down(x: Real, tolerance: Nat, low: Nat, step: Nat) -> Nat:
    return low if step <= tolerance else lo_round_down(x, tolerance, low if x < low + step else low + step, step // 2)

@table(lo_size(6, 0))
def lo_bisected(address: Nat) -> Nat:
    kind = lo_h(lo_slot(6, 0, address))
    return 0 if kind == 3 else lo_round_down((lo_exact(address) + 2) * lo_one() + lo_tolerance(kind) + 0.01, lo_tolerance(kind), 0, lo_zero())

@table(lo_size(6, 0))
def lo_rounded(address: Nat) -> Nat:
    x = lo_slot(6, 0, address)
    return lo_bisected(lo_row(2, lo_u(x), lo_v(x), lo_k(x)) + lo_r(x) if lo_h(x) == 3 else address)

# The error of a product with a rounded entry.
def lo_term_error(kind: Nat) -> Real:
    return (lo_tolerance(kind) + 1.02) / lo_one()

assert all(abs(lo_value(lo_rounded(address)) - lo_exact(address)) + 1 / lo_one() <= lo_term_error(lo_h(lo_slot(6, 0, address)))
           for address in range(lo_size(6, 0)))


# ---------- Jellium/Lower/Cubic/Jobs.py
# How each stage of a pass is computed from the one before, and what that does to the errors. An entry of stage s + 1 is
# the product of a row of a matrix with a row of stage s. See Layout.py for the indices, and Cubic/Stages.lean for the
# proofs.

# The kind of the matrices that act on stage s.
def lo_kind(p: Nat, s: Nat) -> Nat:
    return 0 if s == 0 else 2 if s <= 2 else 5 if s == 5 and p == 3 else 4 if s <= 5 else 3 if s <= 7 else 1

def lo_angle(p: Nat) -> Nat:
    return 1 if p == 1 or p == 2 else 0

# The parameters of the matrix that acts on the box (h, u, v).
def lo_matrix_a(p: Nat, s: Nat, h: Nat, u: Nat) -> Nat:
    return u if s == 0 or s == 8 else lo_angle(p) if 3 <= s and s <= 5 else h

def lo_matrix_b(s: Nat, h: Nat, u: Nat, v: Nat) -> Nat:
    return u if s == 1 or s == 7 else h if s == 3 or s == 4 else v

# A job says where the two rows are: row i of the matrix, and row r of the box (h, u, v). From its lowest bits up, it
# holds their length, the step between the entries of the table's row, and the addresses of the matrix's row (left) and
# of the table's (right).
def lo_pack(p: Nat, s: Nat, h: Nat, u: Nat, v: Nat, r: Nat, i: Nat) -> Nat:
    return (((lo_address(p, s, h, u, v, r, 0, 0) * 0x80_0000 + lo_row(lo_kind(p, s), lo_matrix_a(p, s, h, u), lo_matrix_b(s, h, u, v), i))
             * 64 + lo_copies(p, s, h, u, v)) * 128 + lo_length(p, s, h, u, v))

def lo_count(job: Nat) -> Nat:
    return job % 128

def lo_step(job: Nat) -> Nat:
    return job // 128 % 64

def lo_left(job: Nat) -> Nat:
    return job // 8192 % 0x80_0000

def lo_right(job: Nat) -> Nat:
    return job // 0x10_0000_0000

# The job for an entry of stage s + 1. In pass 3 the kernel is symmetric, so stage 2 has only the boxes with u <= v.
def lo_route(p: Nat, s: Nat, h: Nat, u: Nat, v: Nat, r: Nat, k: Nat) -> Nat:
    m = max(k, r) - min(k, r)
    a1 = min(k, r)
    a2 = h - max(k, r)
    return (lo_pack(p, s, k + r, h + (u - 2 * k), h + (v - 2 * r), k, h) if s == 0 else
            (lo_pack(p, s, m, 2 * a2 + v, 2 * a1 + u, a2, a1) if p == 3 and 2 * a2 + v < 2 * a1 + u else
             lo_pack(p, s, m, 2 * a1 + u, 2 * a2 + v, a1, a2)) if s == 2 else
            lo_pack(p, s, h + u // 2, k, v - k, r + u // 2, r) if s == 4 else
            lo_pack(p, s, r + k, 2 * h, u - 2 * r + (v - 2 * k), r, u - 2 * r) if s == 5 else
            lo_pack(p, s, k, 2 * r + u - k, 2 * (h - r) + v - k, h - r, r) if s == 7 else
            lo_pack(p, s, h, u, v, r, k) if s == 8 else
            lo_pack(p, s, h, u, v, k, r))

# That is too slow to repeat for each copy, so we tabulate it for the first.
@table(32 * lo_start(1, lo_boxes))
def lo_plan(position: Nat) -> Nat:
    b = lo_owner(1, position // 32)
    offset = position - 32 * lo_start(1, b)
    length = lo_box_length(b)
    return (lo_route(b // 5000000, b // 500000 % 10 - 1, b // 10000 % 50, b // 100 % 100, b % 100, offset // length, offset % length)
            if 0 < b // 500000 % 10 and offset // length < lo_box_rows(b) else 0)

# Each page knows its place in that table, and its number of copies.
@table(lo_start(0, lo_boxes))
def lo_page(page: Nat) -> Nat:
    b = lo_owner(0, page)
    return (32 * lo_start(1, b) * lo_box_copies(b) + 32 * (page - lo_start(0, b))) * 64 + lo_box_copies(b)

# The job for an address of stage s + 1. It is 0, an empty sum, if stage s doesn't have this copy.
def lo_job(p: Nat, s: Nat, address: Nat) -> Nat:
    page = lo_page(lo_base(p * 10 + (s + 1)) + address // 32)
    position = page // 64 + address % 32
    j = position % (page % 64)
    job = lo_plan(position // (page % 64))
    return job + j * 0x10_0000_0000 if j < lo_step(job) else 0

# Where the first and the last stage keep a coefficient, and the converse.
def lo_place(p: Nat, s: Nat, j: Nat, l0: Nat, n1: Nat, l1: Nat, n2: Nat, l2: Nat) -> Nat:
    return lo_address(p, s, n1 + n2, l1, l2, n1, (l0 - lo_partner(l1, l2, 0)) // 2, j)

def lo_l(slot: Nat) -> Nat:
    return lo_partner(lo_u(slot), lo_v(slot), lo_k(slot))

# Stage 3 has each of its entries up to twice, for the two signs of the helicity. In pass 3 the symmetry doubles that.
def lo_repeats(p: Nat, s: Nat) -> Nat:
    return (4 if p == 3 else 2) if s == 2 else 1

# A bound on the length of a row.
def lo_longest(p: Nat, s: Nat) -> Nat:
    return 2 * lo_pass_order(p) + 1 if s == 5 else lo_pass_order(p) + 1

# The Euclidean norm of the errors after one stage. The matrices pass on the old errors, and each product adds one of
# rounding.
def lo_after(p: Nat, s: Nat, error: Real) -> Real:
    return (sqrt(lo_repeats(p, s)) * (lo_gain(lo_kind(p, s)) * error)
            + sqrt(lo_size(p, s + 1)) * (lo_longest(p, s) * lo_term_error(lo_kind(p, s))))

# The same, from stage 1 to stage s + 1.
def lo_through(p: Nat, s: Nat, error: Real) -> Real:
    return error if s == 0 else lo_after(p, s, lo_through(p, s - 1, error))


# ---------- Jellium/Lower/Cubic/Factors.py
# The factors of the products in the residual, and the errors of their tables. Each factor is multiplied by its own
# transpose, in one of three channels c. Cubic/Channels.lean defines them, and Cubic/Samples.lean proves the bounds on
# the errors.

# A bound on the Euclidean norm of the errors of the residual's coefficients.
def lo_error() -> Real: ...

# The first factor of channel c, and their number. Each channel has one for each cubic square. Channel 0 is that of
# spin. Channel 1 is that of charge, and also has the one-body operator. Channel 2 is that of pairs, and also has the
# pair kernels.
def lo_first(c: Nat) -> Nat:
    return c * lo_rank() + c // 2

def lo_factors(c: Nat) -> Nat:
    return lo_rank() + (lo_pair_rank() if c == 2 else c)

# The number of factors that need pass 0. The pair kernels have the right variables already.
lo_turned = 3 * lo_rank() + 1
lo_all = lo_turned + lo_pair_rank()

# A coefficient of the data, in fixed point.
def lo_given(f: Nat, n0: Nat, l0: Nat, n1: Nat, l1: Nat, n2: Nat, l2: Nat) -> Nat:
    return lo_entry(f, n0, l0, n1, l1, n2, l2) * 0x200_0000 + lo_one()

# The factors, as kernels of the contracted momentum p and two others. Those of spin are t(k, k', p), and those of
# charge are 2 t(k, p, k') - t(k, k', p). Then come the one-body operator, and t(p, k, k') for the pairs.
def lo_unpaired(f: Nat, n0: Nat, l0: Nat, n1: Nat, l1: Nat, n2: Nat, l2: Nat) -> Nat:
    return (lo_given(f, n1, l1, n2, l2, n0, l0) if f < lo_rank() else
            lo_sum(2, lo_times(4 * lo_one(), lo_given(f - lo_rank(), n1, l1, n0, l0, n2, l2))
                   + lo_times(1 * lo_one(), lo_given(f - lo_rank(), n1, l1, n2, l2, n0, l0))) if f < 2 * lo_rank() else
            lo_given(lo_rank(), n0, l0, n2, l2, n1, l1) if f == 2 * lo_rank() else
            lo_given(f - lo_first(2), n0, l0, n1, l1, n2, l2))

# The address of a row of a factor's matrix for the helicity m. Its outer orbital has the degree m + u and n nodes, and
# its contracted ones have the degree m + e.
@table(lo_order() + 1, lo_top + 1, lo_order() + 1, lo_top + 1)
def lo_factor_row(m: Nat, u: Nat, n: Nat, e: Nat) -> Nat:
    return lo_address(4, 1, m, e, u, n, 0, 0)

# The errors of the tables in Check.py. A pass starts from errors with a Euclidean norm, plus others that are bounded
# entry by entry.
def lo_first_error(p: Nat, norm: Real, each: Real) -> Real:
    return norm + sqrt(lo_size(p, 0)) * each

# The error after a whole pass.
def lo_turn_error(p: Nat, norm: Real, each: Real) -> Real:
    return lo_through(p, 8, lo_after(p, 0, lo_first_error(p, norm, each)))

# The rounding error in one entry, when a matrix acts on a radial index.
def lo_row_error(kind: Nat) -> Real:
    return (lo_top + 1) * lo_term_error(kind)

# The errors after pass 0, after pass 2, in both stages of pass 4, and after pass 5.
lo_paired_error = lo_turn_error(0, 0, 2 / lo_one())
lo_cubic_error = lo_turn_error(2, lo_rank() * (lo_gain(6) * lo_turn_error(1, lo_paired_error, 0)), lo_rank() * lo_row_error(6))
lo_sampled_error = lo_first_error(4, lo_gain(7) * lo_paired_error, lo_row_error(7))
lo_factor_error = lo_after(4, 0, lo_sampled_error)
lo_linear_error = lo_after(5, 0, lo_first_error(
    5, lo_gain(8) * lo_cubic_error + sum(lo_gain(10 + r) * lo_sampled_error for r in range(lo_pair_rank())),
    lo_row_error(8) + sum(lo_row_error(10 + r) for r in range(lo_pair_rank()))))


# ---------- Jellium/Lower/Residual/Tables.py
# What we need to bound the mean of the residual, once Cubic/Check.py has its coefficients: a list to hold them, bounds
# on the radial functions, and the chain of trades that bounds the cumulant. Residual/Main.lean proves this right.
#
# The residual is a kernel of three vectors, which we call its axes. Axis 0 is the total momentum k1 + k2, axis 1 is the
# exchange transfer k1 - k4, and axis 2 is the direct transfer k1 - k3.

# The residual has twice the order of the squares, and only even angular momenta l = 2 h. These are the numbers of
# values of h, and of the radial index n.
lo_res_halves = lo_order() + 1
lo_res_nodes = 2 * lo_order() + 1

@table(lo_res_halves, lo_res_halves, lo_res_halves)
def lo_res_room(h0: Nat, h1: Nat, h2: Nat) -> Nat:
    return lo_room(2 * lo_order(), 2 * h0, 2 * h1, 2 * h2)

# Its coefficients are stored in one list, with a block for each h0, h1, h2.
def lo_res_offset(n0: Nat, n1: Nat, n2: Nat) -> Nat:
    n = n0 + n1 + n2
    return n * (n + 1) * (n + 2) // 6 + (n0 + n1) * (n0 + n1 + 1) // 2 + n0

# The h of one axis in block b.
def lo_res_half(b: Nat, axis: Nat) -> Nat:
    return b // lo_res_halves ** axis % lo_res_halves

@table(lo_res_halves ** 3 + 1)
def lo_res_start(b: Nat) -> Nat:
    return 0 if b == 0 else lo_res_start(b - 1) + lo_res_offset(0, 0, lo_res_room(lo_res_half(b - 1, 0), lo_res_half(b - 1, 1), lo_res_half(b - 1, 2)))

lo_res_count = lo_res_start(lo_res_halves ** 3)

def lo_res_place(n0: Nat, h0: Nat, n1: Nat, h1: Nat, n2: Nat, h2: Nat) -> Nat:
    return lo_res_start(h0 + lo_res_halves * (h1 + lo_res_halves * h2)) + lo_res_offset(n0, n1, n2)

# The place of the coefficient that has (n0, h0) on the given axis, and the remaining labels on the other two.
def lo_res_turn(axis: Nat, n0: Nat, h0: Nat, n1: Nat, h1: Nat, n2: Nat, h2: Nat) -> Nat:
    return (lo_res_place(n0, h0, n1, h1, n2, h2) if axis == 0 else
            lo_res_place(n1, h1, n0, h0, n2, h2) if axis == 1 else lo_res_place(n1, h1, n2, h2, n0, h0))

# The way back from a place to its labels. The proof uses only the assertion.
@table(lo_res_count)
def lo_res_block(p: Nat) -> Nat:
    def seek(b: Nat, step: Nat) -> Nat:
        return b + sum(step if lo_res_start(b + step * (h + 1)) <= p else 0 for h in range(lo_order()))
    return seek(seek(seek(0, lo_res_halves ** 2), lo_res_halves), 1)

@table(lo_res_offset(0, 0, lo_res_nodes), 3)
def lo_res_node(i: Nat, axis: Nat) -> Nat:
    n = sum(1 if lo_res_offset(0, 0, k + 1) <= i else 0 for k in range(lo_res_nodes))
    m = sum(1 if lo_res_offset(0, k + 1, n - k - 1) <= i else 0 for k in range(n))
    n0 = i - lo_res_offset(0, m, n - m)
    return n0 if axis == 0 else m - n0 if axis == 1 else n - m

def lo_res_n(p: Nat, axis: Nat) -> Nat:
    return lo_res_node(p - lo_res_start(lo_res_block(p)), axis)

def lo_res_l(p: Nat, axis: Nat) -> Nat:
    return 2 * lo_res_half(lo_res_block(p), axis)

assert all(lo_res_n(lo_res_turn(axis, n0, h0, n1, h1, n2, h2), axis) == n0 and lo_res_l(lo_res_turn(axis, n0, h0, n1, h1, n2, h2), axis) == 2 * h0
           for h0 in range(lo_res_halves) for h1 in range(lo_res_halves) for h2 in range(lo_res_halves) for n0 in range(lo_res_room(h0, h1, h2))
           for n1 in range(lo_res_room(h0, h1, h2) - n0) for n2 in range(lo_res_room(h0, h1, h2) - n0 - n1) for axis in range(3))

# The squared momentum of a channel is divided into cells, of which the last is infinite. In each, we enclose the radial functions.
def lo_res_last() -> Nat: ...
def lo_res_edges(c: Nat) -> Real: ...

def lo_res_edge(c: Nat) -> Real:
    return 0 if c == 0 else lo_res_edges(c - 1)

@table(lo_res_last() + 1, lo_res_nodes, lo_res_nodes)
def lo_res_shift(c: Nat, j: Nat, k: Nat) -> Real:
    return choose(k, j) * lo_res_edge(c) ** (k - j)

# The coefficient of t^j in the polynomial of the radial function (n, 2 h), where t is the squared momentum less the
# start of cell c.
def lo_res_taylor(c: Nat, h: Nat, n: Nat, j: Nat) -> Real:
    return sum(lo_laguerre(n, 2 * h, k) * lo_res_shift(c, j, k + h) for k in range(n + 1))

# A bound on t^j exp(-t / 4) in that cell.
@table(lo_res_last() + 1, lo_res_nodes)
def lo_res_power(c: Nat, j: Nat) -> Real:
    return (lo_res_edge(c + 1) - lo_res_edge(c)) ** j if c < lo_res_last() else real(4) ** j * factorial(j)

# In that cell, the radial function is within err of mid * exp(-t / 4).
@table(lo_res_last() + 1, lo_res_halves, lo_res_nodes)
def lo_res_mid(c: Nat, h: Nat, n: Nat) -> Real:
    return lo_gauss(lo_res_edge(c)) * lo_res_taylor(c, h, n, 0) if n < lo_res_nodes - 2 * h else 0

@table(lo_res_last() + 1, lo_res_halves, lo_res_nodes)
def lo_res_err(c: Nat, h: Nat, n: Nat) -> Real:
    return (lo_gauss(lo_res_edge(c)) * sum(abs(lo_res_taylor(c, h, n, j + 1)) * lo_res_power(c, j + 1) for j in range(n + h))
            if n < lo_res_nodes - 2 * h else 0)

# How much an error in the coefficients can change a marginal, and the operator of forward scattering.
def lo_res_reach(c: Nat) -> Real:
    return sqrt(sum((abs(lo_res_mid(c, h, n)) + lo_res_err(c, h, n)) ** 2 for h in range(lo_res_halves) for n in range(lo_res_nodes - 2 * h)))

@table(lo_res_nodes)
def lo_res_origin(n: Nat) -> Real:
    return lo_profile(n, 0, 0)

lo_res_forward_reach = sqrt(sum(lo_res_origin(n) ** 2 for n in range(lo_res_nodes)) / 8)

# The uncorrelated mean is linearised at this combination of s orbitals.
def lo_res_reference(n: Nat) -> Real: ...

# The coefficient of x^d in (1 + x)^i (1 - x)^j.
def lo_res_krawtchouk(i: Nat, j: Nat, d: Nat) -> Real:
    return sum(choose(i, k) * (choose(j, d - k) * (-1) ** (d - k)) for k in range(d + 1))

# Kernel 0 is the residual, and T2 trades kernel j for kernel j + 1, at a price. The last is traded forever. For each
# kernel, the peaks bound its operator norms in the three channels, the leg its norm with one momentum fixed, and the
# size its whole norm. The residual may exceed its leg, for a toll, and spin bounds its squared norm with the sum over
# spins. Then the cumulant of kernel j is at least -cost - slope * the integral of n (1 - n).
def lo_trades() -> Nat: ...
def lo_trade_peak(j: Nat, axis: Nat) -> Real: ...
def lo_trade_leg(j: Nat) -> Real: ...
def lo_trade_size(j: Nat) -> Real: ...
def lo_trade_spin() -> Real: ...
def lo_trade_price(j: Nat) -> Real: ...
def lo_trade_slope(j: Nat) -> Real: ...
def lo_trade_cost(j: Nat) -> Real: ...

# The peaks of the next kernel, by `Price.size_next` in Kernel/Trade.lean.
def lo_trade_next(j: Nat, axis: Nat) -> Real:
    return (2 * (lo_trade_peak(j, 2) ** 2 + lo_trade_peak(j, 2) * lo_trade_peak(j, 1) + lo_trade_leg(j) ** 2) if axis == 2 else
            lo_trade_peak(j, axis) ** 2 + 5 * lo_trade_leg(j) ** 2)

# The factor by which a trade multiplies the leg and the size.
def lo_trade_growth(j: Nat) -> Real:
    return lo_trade_peak(j, 0) + 3 * lo_trade_peak(j, 2) + 2 * lo_trade_peak(j, 1)

# The constant term of trade j.
def lo_trade_toll(j: Nat) -> Real:
    return (lo_trade_price(0) * lo_trade_size(0) ** 2 / (4 * lo_trade_leg(0) ** 2) + lo_trade_spin() / (2 * lo_trade_price(0)) if j == 0 else
            3 * lo_trade_size(j) ** 2 / (2 * lo_trade_price(j)))

# The denominator of the geometric series.
lo_trade_margin = 2 * (lo_trade_price(lo_trades()) - 3 * lo_trade_leg(lo_trades()))

assert (0 < lo_trades()
        and all(all(0 <= lo_trade_peak(j, axis) for axis in range(3)) and 0 < lo_trade_leg(j) and 0 <= lo_trade_size(j) and 0 < lo_trade_price(j)
                for j in range(lo_trades() + 1))
        and all(all(lo_trade_next(j, axis) <= lo_trade_peak(j + 1, axis) for axis in range(3))
                and lo_trade_growth(j) * lo_trade_leg(j) <= lo_trade_leg(j + 1) and lo_trade_growth(j) * lo_trade_size(j) <= lo_trade_size(j + 1)
                and lo_trade_price(j) / 2 + lo_trade_slope(j + 1) / (2 * lo_trade_price(j)) <= lo_trade_slope(j)
                and lo_trade_toll(j) + lo_trade_cost(j + 1) / (2 * lo_trade_price(j)) <= lo_trade_cost(j) for j in range(lo_trades()))
        and all(lo_trade_peak(lo_trades(), axis) <= lo_trade_leg(lo_trades()) for axis in range(3)) and 0 < lo_trade_margin
        and lo_trade_price(lo_trades()) ** 2 / lo_trade_margin <= lo_trade_slope(lo_trades())
        and 3 * lo_trade_size(lo_trades()) ** 2 / lo_trade_margin <= lo_trade_cost(lo_trades()))


# ---------- Jellium/Lower/Cubic/Check.py
# The residual: we compute its coefficients in fixed point, and bound its mean. Layout.py describes the passes and their
# stages. Each stage has the same code, but reads the table before it, so we have to write them all out.
# Cubic/Samples.lean, Products.lean and Verdict.lean follow this function from top to bottom.

# This is 1 if the residual is as small as claimed. Its tables take gigabytes, which are freed on return.
def lo_verdict() -> Nat:
    # Pass 0 turns the last two momenta of each factor into their sum and difference.
    @table(lo_turned, lo_size(0, 0))
    def a0(f: Nat, i: Nat) -> Nat:
        x = lo_slot(0, 0, i)
        return lo_unpaired(f, lo_j(x), lo_l(x), lo_r(x), lo_u(x), lo_h(x) - lo_r(x), lo_v(x))
    @table(lo_turned, lo_size(0, 1))
    def a1(f: Nat, i: Nat) -> Nat:
        job = lo_job(0, 0, i)
        return lo_sum(lo_count(job), sum(lo_times(lo_rounded(lo_left(job) + k), a0(f, lo_right(job) + k * lo_step(job)))
                                         for k in range(lo_count(job))))
    @table(lo_turned, lo_size(0, 2))
    def a2(f: Nat, i: Nat) -> Nat:
        job = lo_job(0, 1, i)
        return lo_sum(lo_count(job), sum(lo_times(lo_rounded(lo_left(job) + k), a1(f, lo_right(job) + k * lo_step(job)))
                                         for k in range(lo_count(job))))
    @table(lo_turned, lo_size(0, 3))
    def a3(f: Nat, i: Nat) -> Nat:
        job = lo_job(0, 2, i)
        return lo_sum(lo_count(job), sum(lo_times(lo_rounded(lo_left(job) + k), a2(f, lo_right(job) + k * lo_step(job)))
                                         for k in range(lo_count(job))))
    @table(lo_turned, lo_size(0, 4))
    def a4(f: Nat, i: Nat) -> Nat:
        job = lo_job(0, 3, i)
        … (26 more lines like those above)
                                         for k in range(lo_count(job))))
    def paired(f: Nat, n0: Nat, l0: Nat, n1: Nat, l1: Nat, n2: Nat, l2: Nat) -> Nat:
        return a9(f, lo_place(0, 9, n0, l0, n1, l1, n2, l2)) if n0 + n1 + n2 < lo_room(lo_pass_order(0), l0, l1, l2) else lo_zero()

    # Pass 1 makes the missing momentum of each cubic square its last vector.
    def ladder(r: Nat, n0: Nat, l0: Nat, n1: Nat, l1: Nat, n2: Nat, l2: Nat) -> Nat:
        return paired(lo_first(2) + r, n2, l2, n1, l1, n0, l0)
    @table(lo_rank(), lo_size(1, 0))
    def b0(f: Nat, i: Nat) -> Nat:
        x = lo_slot(1, 0, i)
        return ladder(f, lo_j(x), lo_l(x), lo_r(x), lo_u(x), lo_h(x) - lo_r(x), lo_v(x))
    @table(lo_rank(), lo_size(1, 1))
    def b1(f: Nat, i: Nat) -> Nat:
        job = lo_job(1, 0, i)
        return lo_sum(lo_count(job), sum(lo_times(lo_rounded(lo_left(job) + k), b0(f, lo_right(job) + k * lo_step(job)))
                                         for k in range(lo_count(job))))
    @table(lo_rank(), lo_size(1, 2))
    def b2(f: Nat, i: Nat) -> Nat:
        job = lo_job(1, 1, i)
        return lo_sum(lo_count(job), sum(lo_times(lo_rounded(lo_left(job) + k), b1(f, lo_right(job) + k * lo_step(job)))
                                         for k in range(lo_count(job))))
    @table(lo_rank(), lo_size(1, 3))
    def b3(f: Nat, i: Nat) -> Nat:
        job = lo_job(1, 2, i)
        return lo_sum(lo_count(job), sum(lo_times(lo_rounded(lo_left(job) + k), b2(f, lo_right(job) + k * lo_step(job)))
                                         for k in range(lo_count(job))))
    @table(lo_rank(), lo_size(1, 4))
    def b4(f: Nat, i: Nat) -> Nat:
        … (27 more lines like those above)
                                         for k in range(lo_count(job))))
    def leg(f: Nat, n0: Nat, l0: Nat, n1: Nat, l1: Nat, n2: Nat, l2: Nat) -> Nat:
        return b9(f, lo_place(1, 9, n0, l0, n1, l1, n2, l2)) if n0 + n1 + n2 < lo_room(lo_pass_order(1), l0, l1, l2) else lo_zero()

    # There we multiply by the linear terms, and pass 2 leads back.
    def times_d(n0: Nat, l0: Nat, n1: Nat, l1: Nat, n2: Nat, l2: Nat) -> Nat:
        count = lo_room(lo_order(), l0, l1, l2) - (n0 + n2)
        return lo_sum(lo_rank(), sum(lo_sum(count, sum(lo_times(lo_rounded(lo_row(6, r, l1, n1) + k), leg(r, n0, l0, n2, l2, k, l1))
                                                       for k in range(count))) for r in range(lo_rank())))
    @table(lo_size(2, 0))
    def c0(i: Nat) -> Nat:
        x = lo_slot(2, 0, i)
        return times_d(lo_j(x), lo_l(x), lo_r(x), lo_u(x), lo_h(x) - lo_r(x), lo_v(x))
    @table(lo_size(2, 1))
    def c1(i: Nat) -> Nat:
        job = lo_job(2, 0, i)
        return lo_sum(lo_count(job), sum(lo_times(lo_rounded(lo_left(job) + k), c0(lo_right(job) + k * lo_step(job)))
                                         for k in range(lo_count(job))))
    @table(lo_size(2, 2))
    def c2(i: Nat) -> Nat:
        job = lo_job(2, 1, i)
        return lo_sum(lo_count(job), sum(lo_times(lo_rounded(lo_left(job) + k), c1(lo_right(job) + k * lo_step(job)))
                                         for k in range(lo_count(job))))
    @table(lo_size(2, 3))
    def c3(i: Nat) -> Nat:
        job = lo_job(2, 2, i)
        return lo_sum(lo_count(job), sum(lo_times(lo_rounded(lo_left(job) + k), c2(lo_right(job) + k * lo_step(job)))
                                         for k in range(lo_count(job))))
    @table(lo_size(2, 4))
    def c4(i: Nat) -> Nat:
        … (27 more lines like those above)
                                         for k in range(lo_count(job))))
    def cubic(n0: Nat, l0: Nat, n1: Nat, l1: Nat, n2: Nat, l2: Nat) -> Nat:
        return c9(lo_place(2, 9, n0, l0, n1, l1, n2, l2)) if n0 + n1 + n2 < lo_room(lo_pass_order(2), l0, l1, l2) else lo_zero()

    # Pass 4 finds the matrices of the factors, with the momentum of their channel at the nodes on the axis.
    def factor(f: Nat, n0: Nat, l0: Nat, n1: Nat, l1: Nat, n2: Nat, l2: Nat) -> Nat:
        return (paired(f, n1, l1, n2, l2, n0, l0) if f < lo_first(2) else paired(f, n1, l1, n0, l0, n2, l2) if f < lo_turned else
                lo_given(f - 2 * lo_rank(), n0, l0, n1, l1, n2, l2))
    def sampled(f: Nat, j: Nat, l0: Nat, n1: Nat, l1: Nat, n2: Nat, l2: Nat) -> Nat:
        count = lo_room(lo_order(), l0, l1, l2) - (n1 + n2)
        row = lo_row(7, 0, l0, j)
        return lo_sum(count, sum(lo_times(lo_rounded(row + k), factor(f, k, l0, n1, l1, n2, l2)) for k in range(count)))
    @table(lo_all, lo_size(4, 0))
    def e0(f: Nat, i: Nat) -> Nat:
        x = lo_slot(4, 0, i)
        return sampled(f, lo_j(x), lo_l(x), lo_r(x), lo_u(x), lo_h(x) - lo_r(x), lo_v(x))
    @table(lo_all, lo_size(4, 1))
    def e1(f: Nat, i: Nat) -> Nat:
        job = lo_job(4, 0, i)
        return lo_sum(lo_count(job), sum(lo_times(lo_rounded(lo_left(job) + k), e0(f, lo_right(job) + k * lo_step(job)))
                                         for k in range(lo_count(job))))

    # Pass 5 does the same for the terms that are linear in the kernels.
    def sampled_cubic(j: Nat, l0: Nat, n1: Nat, l1: Nat, n2: Nat, l2: Nat) -> Nat:
        count = lo_room(lo_linear_order, l0, l1, l2) - (n1 + n2)
        row = lo_row(8, 0, l0, j)
        return lo_sum(count, sum(lo_times(lo_rounded(row + k), cubic(n2, l2, k, l0, n1, l1)) for k in range(count)))
    # The repulsion's states replace the labels of the pair kernel r.
    def repelled(r: Nat, j: Nat, l0: Nat, n1: Nat, l1: Nat, n2: Nat, l2: Nat) -> Nat:
        count = lo_room(lo_order(), l0, l1, l2) - n2
        row = lo_row(10 + r, j, l1, n1)
        return lo_sum(count, sum(lo_times(lo_rounded(row + k), e0(lo_turned + r, lo_place(4, 0, j, l0, k, l1, n2, l2))) for k in range(count)))
    def linear(j: Nat, l0: Nat, n1: Nat, l1: Nat, n2: Nat, l2: Nat) -> Nat:
        return lo_sum(2, sampled_cubic(j, l0, n1, l1, n2, l2)
                      + lo_sum(lo_pair_rank(), sum(repelled(r, j, l0, n1, l1, n2, l2) for r in range(lo_pair_rank()))))
    @table(lo_size(5, 0))
    def g0(i: Nat) -> Nat:
        x = lo_slot(5, 0, i)
        return linear(lo_j(x), lo_l(x), lo_r(x), lo_u(x), lo_h(x) - lo_r(x), lo_v(x))
    @table(lo_size(5, 1))
    def g1(i: Nat) -> Nat:
        job = lo_job(5, 0, i)
        return lo_sum(lo_count(job), sum(lo_times(lo_rounded(lo_left(job) + k), g0(lo_right(job) + k * lo_step(job)))
                                         for k in range(lo_count(job))))

    # The products of these matrices are the kernels of the three channels. Pass 3 turns them to the transfers.
    def product(c: Nat, m: Nat, u: Nat, v: Nat, n2: Nat, n1: Nat, j: Nat) -> Nat:
        first = lo_first(c)
        factors = lo_factors(c)
        left_step = lo_top + 1 - m - (u + 1) // 2
        right_step = lo_top + 1 - m - (v + 1) // 2
        # The sum over the factors, and over the contracted orbitals of degree m + e.
        def part(e: Nat) -> Nat:
            left = lo_factor_row(m, u, n1, e) + j
            right = lo_factor_row(m, v, n2, e) + j
            return lo_sum(factors, sum(lo_sum(e // 2 + 1, sum(lo_times(e1(first + f, left + n * left_step), e1(first + f, right + n * right_step))
                                                              for n in range(e // 2 + 1))) for f in range(factors)))
        count = lo_top + 1 - (2 * m + v)
        return lo_sum(2, lo_sum(count, sum(part(e) for e in range(count)))
                      + (lo_sum(2, g1(lo_address(5, 1, m, u, v, n2, n1, j)) + g1(lo_address(5, 1, m, v, u, n1, n2, j))) if c == 2 else lo_zero()))
    @table(3, lo_size(3, 1))
    def d1(c: Nat, i: Nat) -> Nat:
        x = lo_slot(3, 1, i)
        return product(c, lo_h(x), lo_u(x), lo_v(x), lo_r(x), lo_k(x), lo_j(x))
    @table(3, lo_size(3, 2))
    def d2(f: Nat, i: Nat) -> Nat:
        job = lo_job(3, 1, i)
        return lo_sum(lo_count(job), sum(lo_times(lo_rounded(lo_left(job) + k), d1(f, lo_right(job) + k * lo_step(job)))
                                         for k in range(lo_count(job))))
    @table(3, lo_size(3, 3))
    def d3(f: Nat, i: Nat) -> Nat:
        job = lo_job(3, 2, i)
        return lo_sum(lo_count(job), sum(lo_times(lo_rounded(lo_left(job) + k), d2(f, lo_right(job) + k * lo_step(job)))
                                         for k in range(lo_count(job))))
    @table(3, lo_size(3, 4))
    def d4(f: Nat, i: Nat) -> Nat:
        job = lo_job(3, 3, i)
        return lo_sum(lo_count(job), sum(lo_times(lo_rounded(lo_left(job) + k), d3(f, lo_right(job) + k * lo_step(job)))
                                         for k in range(lo_count(job))))
    @table(3, lo_size(3, 5))
    def d5(f: Nat, i: Nat) -> Nat:
        … (23 more lines like those above)

    # Interpolation gives a quarter of their coefficients. These are crossed, and added with the weights 2, 1, -1 and -2.
    def channel(c: Nat, n0: Nat, l0: Nat, n1: Nat, l1: Nat, n2: Nat, l2: Nat) -> Nat:
        count = lo_top + 1 - (n1 + n2) - (l1 + l2) // 2
        row = lo_row(9, l0 // 2, count, n0)
        place = lo_place(3, 9, 0, l0, n1, l1, n2, l2)
        return lo_sum(count, sum(lo_times(lo_rounded(row + j), d9(c, place + j)) for j in range(count)))
    def crossed(n0: Nat, l0: Nat, n1: Nat, l1: Nat, n2: Nat, l2: Nat) -> Nat:
        return (lo_sum(2, lo_sum(2, lo_times(4 * lo_one(), channel(0, n1, l1, n0, l0, n2, l2)) + lo_times(3 * lo_one(), channel(0, n2, l2, n0, l0, n1, l1)))
                       + lo_sum(2, lo_times(1 * lo_one(), channel(1, n2, l2, n0, l0, n1, l1)) + lo_times(0 * lo_one(), channel(2, n0, l0, n1, l1, n2, l2))))
                if n0 + n1 + n2 < lo_room(lo_top, l0, l1, l2) else lo_zero())
    @table(lo_size(3, 9))
    def result(i: Nat) -> Nat:
        x = lo_slot(3, 9, i)
        return crossed(lo_j(x), lo_l(x), lo_r(x), lo_u(x), lo_h(x) - lo_r(x), lo_v(x))
    # The coefficients of the residual, and the Euclidean norm of their errors.
    def value(n0: Nat, l0: Nat, n1: Nat, l1: Nat, n2: Nat, l2: Nat) -> Real:
        return 2 * lo_value(result(lo_place(3, 9, n0, l0, n1, l1, n2, l2)))
    def channel_error(c: Nat) -> Real:
        return lo_gain(9) * lo_through(3, 8, sum(
            (2 * sqrt(sum(lo_square(e1(lo_first(c) + f, i)) for i in range(lo_size(4, 1))) / 2 ** 40) + lo_factor_error) * lo_factor_error
            for f in range(lo_factors(c))) + (2 * lo_linear_error if c == 2 else 0)
            + sqrt(lo_size(3, 1)) * (sum(lo_factors(c) * (e // 2 + 1) for e in range(lo_top + 1)) / lo_one()))
    error = 2 * (3 * channel_error(0) + channel_error(1) + 2 * channel_error(2) + sqrt(lo_size(3, 9)) * (6 * lo_row_error(9) + 4 / lo_one()))

    # The bound on the mean of the residual: see Residual/Main.lean.
    @table(lo_res_count)
    def stored(p: Nat) -> Real:
        return value(lo_res_n(p, 0), lo_res_l(p, 0), lo_res_n(p, 1), lo_res_l(p, 1), lo_res_n(p, 2), lo_res_l(p, 2))

    # The lower triangle of the reduced density matrix of one axis.
    @table(3, lo_res_halves, lo_res_nodes, lo_res_nodes)
    def triangle(axis: Nat, h: Nat, n: Nat, m: Nat) -> Real:
        return sum(stored(lo_res_turn(axis, n, h, n1, h1, n2, h2)) * stored(lo_res_turn(axis, m, h, n1, h1, n2, h2))
                   for h2 in range(lo_res_halves) for h1 in range(lo_res_halves)
                   for n2 in range(lo_res_room(h, h1, h2) - n) for n1 in range(lo_res_room(h, h1, h2) - n - n2)) if m <= n else 0

    # A bound on the norm in the other two vectors, when that of the axis lies in cell c.
    def marginal(axis: Nat, c: Nat) -> Real:
        return (sqrt(sum(lo_res_mid(c, h, n) * sum(triangle(axis, h, max(n, m), min(n, m)) * lo_res_mid(c, h, m) for m in range(lo_res_nodes - 2 * h))
                         for h in range(lo_res_halves) for n in range(lo_res_nodes - 2 * h)))
                + sqrt(sum(lo_res_err(c, h, n) * sum(abs(triangle(axis, h, max(n, m), min(n, m))) * lo_res_err(c, h, m) for m in range(lo_res_nodes - 2 * h))
                           for h in range(lo_res_halves) for n in range(lo_res_nodes - 2 * h))) + lo_res_reach(c) * lo_error())

    # A bound on the norm of the residual, less t times its exchange.
    def exchanged(t: Real) -> Real:
        return sqrt(sum((stored(lo_res_turn(0, n, h, n1, h1, n2, h2)) - t * stored(lo_res_turn(0, n, h, n2, h2, n1, h1))) ** 2
                        for h in range(lo_res_halves) for n in range(lo_res_nodes - 2 * h) for h2 in range(lo_res_halves) for h1 in range(lo_res_halves)
                        for n2 in range(lo_res_room(h, h1, h2) - n) for n1 in range(lo_res_room(h, h1, h2) - n - n2))) + (1 + abs(t)) * lo_error()

    # An uncorrelated state sees only forward scattering: twice the residual without direct transfer, less that without
    # exchange transfer.
    @table(lo_res_nodes, lo_res_nodes, lo_res_nodes)
    def forward(l: Nat, n1: Nat, n2: Nat) -> Real:
        return sum(lo_res_origin(n) * (2 * stored(lo_res_turn(2, n, 0, n1, l // 2, n2, l // 2)) - stored(lo_res_turn(1, n, 0, n1, l // 2, n2, l // 2)))
                   for n in range(lo_res_nodes - l - n1 - n2 if l % 2 == 0 else 0))

    forward_norm = sqrt(sum(forward(l, n1, n2) ** 2 for l in range(lo_res_nodes) for n2 in range(lo_res_nodes) for n1 in range(lo_res_nodes)) / 8)

    # Its matrix between the s orbitals i and j of the two electrons is a combination of these numbers, for e = i + j.
    @table(lo_res_nodes, lo_res_nodes)
    def moment(e: Nat, d: Nat) -> Real:
        r = e - d
        def term(l: Nat, n: Nat, p: Nat) -> Real:
            return (factorial(d) / (real(2) ** n * factorial(n) * lo_odd(l + n)) * choose(r, p) / real(2) ** r
                    * (lo_norm(n + p, l) * lo_norm(n + (r - p), l) * sqrt(2 * real(l) + 1) * forward(l, n + p, n + (r - p))))
        return sum(term(d - 2 * n, n, p) for n in range(d // 2 + 1) for p in range(r + 1))

    # Adding its norm times the integral of n^2 makes the uncorrelated mean convex in n. This is half its slope at the
    # reference.
    @table(lo_res_nodes)
    def half_slope(j: Nat) -> Real:
        return sum(lo_res_reference(i) * (sum(lo_res_krawtchouk(i, j, d) * moment(i + j, d) for d in range(i + j + 1)) / (lo_norm(i, 0) * lo_norm(j, 0)))
                   for i in range(lo_res_nodes - j)) / sqrt(2) ** 3 + forward_norm * lo_res_reference(j)

    # The constant term of that tangent, and the cost of replacing its slope by the field.
    field_cost = (sum(lo_res_reference(n) * half_slope(n) for n in range(lo_res_nodes)) / sqrt(2) ** 3
                  + sqrt(lo_ball * (sum((2 * half_slope(n) - lo_field(n)) ** 2 for n in range(lo_res_nodes)) / sqrt(2) ** 3)))

    # No result is invalid, the norms are those with which the trades start, and the stiffness and the cost are as
    # claimed. The divisor 8 is the Jacobian of the three axes.
    return 1 if (all(result(i) < lo_invalid() for i in range(lo_size(3, 9))) and show(error) <= lo_error()
                 and all(marginal(axis, c) ** 2 / 8 <= lo_trade_peak(0, axis) ** 2 for c in range(lo_res_last() + 1) for axis in range(3))
                 and exchanged(0) ** 2 / 8 <= lo_trade_size(0) ** 2 and lo_trade_size(0) ** 2 + exchanged(1) ** 2 / 16 <= lo_trade_spin()
                 and lo_stiffness() + forward_norm + lo_res_forward_reach * (3 * lo_error()) <= lo_trade_slope(0)
                 and lo_trade_slope(0) * lo_ball + lo_trade_cost(0) + field_cost <= lo_cost()) else 0

assert lo_verdict() == 1
```

The certificate's arrays, by value or by size: lo_grid_order = [16, 16, 24, 17]; lo_grid_last = [136, 147, 150, 364]; lo_grid: 4 × 366; lo_flow_sides = 16; lo_flow_weights = 32; lo_flow_terms = 44; lo_flow_screening = 0.007196807675899819; lo_flow_a: 32; lo_flow_b: 44; lo_flow_kappa: 17; lo_flow_u: 17 × 44; lo_flow_f0: 16 × 2 × 32; lo_flow_f1: 16 × 2 × 32; lo_flow_f3: 16 × 32; lo_order = 20; lo_momentum = 0.1970788746880163; lo_unit = 489.9540602798563; lo_chi: 21 × 41 × 41; lo_waves = 12; lo_wave: 12; lo_wave_decay: 12; lo_split_v: 32; lo_split_terms = 63; lo_split_rate: 63; lo_split_digits: 63 × 2; lo_rank = 3; lo_pair_rank = 2; lo_digits: 6 × 230230; lo_d_order = 15; lo_d: 3 × 21; lo_plateau: 22 × 21; lo_node: 41; lo_node_weight: 41; lo_matrix_norm: 12; lo_tolerance = [2, 2, 2, 2, 2, 2, 2, 2, 2, 8192, 2, 2]; lo_error = 1.7804137542473515e-07; lo_field: 41; lo_stiffness = 6.0052951525984365e-06; lo_cost = 0.0007537142725316756; lo_res_last = 235; lo_res_edges: 235; lo_res_reference: 41; lo_trades = 4; lo_trade_peak: 5 × 3; lo_trade_leg = [1.660932713073094e-06, 1.506691941604432e-11, 1.4116687830199634e-21, 1.1872267655462897e-41, 8.48995630685566e-82]; lo_trade_size = [6.972811991652693e-06, 6.325289131495071e-11, 5.926369527800481e-21, 4.984132687889265e-41, 3.561620405357984e-81]; lo_trade_spin = 9.065942104333529e-11; lo_trade_price = [7.962383913252706e-06, 1.0173580647299029e-10, 9.366435980400327e-21, 7.9091241151864e-41, 5.646283071671107e-81]; lo_trade_slope = [9.807954861163614e-06, 9.278984643463057e-11, 8.529925400325164e-21, 7.205987738428718e-41, 5.143185852188856e-81]; lo_trade_cost = [4.763159452591322e-05, 1.0917630770744233e-10, 1.0211494645582861e-20, 8.592505438368222e-41, 6.139364799326751e-81]; lo_band_chemical = 0.009241193563997864; lo_band_zone: 365; lo_band_shift: 5 × 12 × 21.

The calls to `show` printed:

```text
[1.537512899363097957543405e-7 +/- 3.62e-32]
```

## Proof

Comments that start with `-->` or `/->` are Lean's own output: what is new in the first goal and its hypotheses before the next tactic, apart from very long entries. In them, … is a subterm that hasn't changed since that goal or hypothesis was last shown.

```lean
-- Left out here: 122 repetitive declarations (Decays, Converges, converges, …, instIsNegInvariantSpaceVolume).
section Jellium.Math.Analysis.Lintegral
open MeasureTheory
open scoped ENNReal
namespace Jellium
variable {X : Type*} [MeasurableSpace X] {μ : Measure X} {f g h : X → ℝ≥0∞}

/-- The Cauchy-Schwarz inequality. -/
theorem lintegral_sq_le_mul (hle : ∀ x, h x ^ 2 ≤ f x * g x) (hf : Measurable f := by fun_prop)
    (hg : Measurable g := by fun_prop) : (∫⁻ x, h x ∂μ) ^ 2 ≤ (∫⁻ x, f x ∂μ) * ∫⁻ x, g x ∂μ := by
  have key := ENNReal.lintegral_mul_norm_pow_le (μ := μ) (p := 2⁻¹) (q := 2⁻¹) hf.aemeasurable
    hg.aemeasurable (by simp) (by simp) (by norm_num)
  --> key : ∫⁻ (a : X), f a ^ 2⁻¹ * g a ^ 2⁻¹ ∂μ ≤ (∫⁻ (a : X), f a ∂μ) ^ 2⁻¹ * (∫⁻ (a : X), g a ∂μ) ^ 2⁻¹
  simp only [← ENNReal.mul_rpow_of_nonneg _ _ (inv_nonneg.2 zero_le_two)] at key
  --> key : ∫⁻ (a : X), (f a * g a) ^ 2⁻¹ ∂μ ≤ ((∫⁻ (a : X), f a ∂μ) * ∫⁻ (a : X), g a ∂μ) ^ 2⁻¹
  simp only [← ENNReal.rpow_two, ← ENNReal.le_rpow_inv_iff two_pos] at hle ⊢
  --> hle : ∀ (x : X), h x ≤ (f x * g x) ^ 2⁻¹
  --> ⊢ ∫⁻ (x : X), h x ∂μ ≤ ((∫⁻ (x : X), f x ∂μ) * ∫⁻ (x : X), g x ∂μ) ^ 2⁻¹
  exact (lintegral_mono hle).trans key

/-- The triangle inequality in `L²`, for functions that are known through their squares. -/
theorem lintegral_le_add_sq {x y C : ℝ≥0∞}
    (hle : ∀ z a b, f z ≤ a ^ 2 → g z ≤ b ^ 2 → h z ≤ (a + b) ^ 2) (hx : ∫⁻ z, f z ∂μ ≤ x ^ 2 * C)
    (hy : ∫⁻ z, g z ∂μ ≤ y ^ 2 * C) (hf : Measurable f := by fun_prop)
    (hg : Measurable g := by fun_prop) : ∫⁻ z, h z ∂μ ≤ (x + y) ^ 2 * C := by
  have hsq (a : ℝ≥0∞) : (a ^ (2 : ℝ)⁻¹) ^ 2 = a := ENNReal.rpow_inv_natCast_pow two_ne_zero a
  have hcross : ∫⁻ z, f z ^ (2 : ℝ)⁻¹ * g z ^ (2 : ℝ)⁻¹ ∂μ ≤ x * y * C :=
    (ENNReal.pow_le_pow_left_iff two_ne_zero).1 <|
      (lintegral_sq_le_mul (fun z => by rw [mul_pow, hsq, hsq]) hf hg).trans <|
      (mul_le_mul' hx hy).trans_eq (by ring)
  refine (lintegral_mono fun z => hle z _ _ (hsq _).ge (hsq _).ge).trans ?_
  --> ⊢ ∫⁻ (a : X), (f a ^ 2⁻¹ + g a ^ 2⁻¹) ^ 2 ∂μ ≤ (x + y) ^ 2 * C
  simp only [add_sq, hsq, mul_assoc]
  --> ⊢ ∫⁻ (a : X), f a + 2 * (f a ^ 2⁻¹ * g a ^ 2⁻¹) + g a ∂μ ≤ (x ^ 2 + 2 * (x * y) + y ^ 2) * C
  grw [lintegral_add_right _ hg, lintegral_add_left hf, lintegral_const_mul' _ _ (by simp), hx, hy,
    hcross]
  --> ⊢ x ^ 2 * C + 2 * (x * y * C) + y ^ 2 * C ≤ (x ^ 2 + 2 * (x * y) + y ^ 2) * C
  exact le_of_eq (by ring)

/-- The triangle inequality in `L²`, without the common factor `C`. -/
theorem lintegral_le_add_sq' {x y : ℝ≥0∞}
    (hle : ∀ z a b, f z ≤ a ^ 2 → g z ≤ b ^ 2 → h z ≤ (a + b) ^ 2) (hx : ∫⁻ z, f z ∂μ ≤ x ^ 2)
    (hy : ∫⁻ z, g z ∂μ ≤ y ^ 2) (hf : Measurable f := by fun_prop)
    (hg : Measurable g := by fun_prop) : ∫⁻ z, h z ∂μ ≤ (x + y) ^ 2 := by
  rw [← mul_one (_ ^ 2)] at hx hy ⊢
  --> hx : ∫⁻ (z : X), f z ∂μ ≤ x ^ 2 * 1;  hy : ∫⁻ (z : X), g z ∂μ ≤ y ^ 2 * 1
  --> ⊢ ∫⁻ (z : X), h z ∂μ ≤ (x + y) ^ 2 * 1
  exact lintegral_le_add_sq hle hx hy

theorem add_sq_le_add_sq {p q : ℝ≥0∞} (a b) (hp : p ^ 2 ≤ a ^ 2) (hq : q ^ 2 ≤ b ^ 2) :
    (p + q) ^ 2 ≤ (a + b) ^ 2 := by
  rw [ENNReal.pow_le_pow_left_iff two_ne_zero] at *
  --> hp : p ≤ a;  hq : q ≤ b  ⊢ p + q ≤ a + b
  exact add_le_add hp hq

-- Left out here: 835 repetitive declarations (abs_exp_neg_sub_sum_le, IsOrthogonal, transpose, …, cumulant_exchangeSum).
end Jellium
end Jellium.Math.Analysis.Lintegral
section Jellium.Lower.Kernel.Norms
open MeasureTheory
open scoped ENNReal
namespace Jellium

/-- A nonnegative function of four momenta. Only those that add up to zero matter. -/
abbrev Vertex := Space → Space → Space → Space → ℝ≥0∞

namespace Vertex

variable {V W : Vertex} {x y z r s m l x' y' z' r' s' m' l' k : ℝ≥0∞}

/-! ### The norms -/

/-- The squared norm of a vertex with two momenta fixed. -/
noncomputable def row (V : Vertex) (a b : Space) : ℝ≥0∞ := ∫⁻ c, V a b c (-(a + b) - c) ^ 2

/-- The squared norm of a vertex with one momentum fixed. -/
noncomputable def marginal (V : Vertex) (a : Space) : ℝ≥0∞ := ∫⁻ b, row V a b

/-- `V ≤ k * W` wherever the momenta add up to zero. -/
def LEMul (V : Vertex) (k : ℝ≥0∞) (W : Vertex) : Prop :=
  ∀ a b c d, a + b + c + d = 0 → V a b c d ≤ k * W a b c d

/-- As an operator from the last two momenta to the first two, `V` has norm at most `y`. -/
def OpLE (V : Vertex) (y : ℝ≥0∞) : Prop :=
  ∀ (Q : Space) (f : Space → ℝ≥0∞),
    Measurable f → ∫⁻ a, (∫⁻ c, V a (Q - a) c (-Q - c) * f c) ^ 2 ≤ y ^ 2 * ∫⁻ c, f c ^ 2

/-- Bounds in the channel that pairs the first two momenta. -/
structure Channel (V : Vertex) (y r : ℝ≥0∞) : Prop where
  /-- `y` bounds the operator norm, at every total momentum. -/
  op : OpLE V y
  /-- `r` bounds the norm in `L²`, with both momenta of the pair fixed. -/
  row_le a b : row V a b ≤ r ^ 2

/-- `x`, `y`, `z` bound the operator norms in the three channels, and `s`, `r`, `m`, `l` the norms
in `L²` with three, two, one and no momenta fixed. -/
structure Size (V : Vertex) (x y z s r m l : ℝ≥0∞) : Prop where
  /-- The channel that pairs the first momentum with the second. -/
  second : Channel V x r
  /-- The channel that pairs the first momentum with the third. -/
  third : Channel (fun a c b d => V a b c d) y r
  /-- The channel that pairs the first momentum with the fourth. -/
  fourth : Channel (fun a d b c => V a b c d) z r
  measurable : Measurable ↿V
  le a b c d : a + b + c + d = 0 → V a b c d ≤ s
  marginal_le a : marginal V a ≤ m ^ 2
  total_le : ∫⁻ a, marginal V a ≤ l ^ 2

theorem measurable_row (h : Measurable ↿V) : Measurable ↿(row V) := by unfold row; /-> ⊢ Measurable ↿fun a b => ∫⁻ (c : Space), V a b c (-(a + b) - c) ^ 2 -/ fun_prop

/-! ### Permuting the legs -/

theorem row_flip (V : Vertex) : row (fun a b c d => V a b d c) = row V := funext₂ fun a b => by
  --> ⊢ row (fun a b c d => V a b d c) a b = V.row a b
  rw [row, ← lintegral_sub_left_eq_self _ (-(a + b))]
  --> ⊢ ∫⁻ (x : Space), V a b (-(a + b) - (-(a + b) - x)) (-(a + b) - x) ^ 2 ∂volume = V.row a b
  simp only [sub_sub_cancel, row]

theorem marginal_flip (V : Vertex) : marginal (fun a b c d => V a b d c) = marginal V := by
  unfold marginal
  --> ⊢ (fun a => ∫⁻ (b : Space), row (fun a b c d => V a b d c) a b) = fun a => ∫⁻ (b : Space), V.row a b
  rw [row_flip]

theorem marginal_swap (h : Measurable ↿V) : marginal (fun a b c d => V a c b d) = marginal V :=
  funext fun a => (lintegral_lintegral_swap (Measurable.aemeasurable (by fun_prop))).trans <|
    lintegral_congr fun b => lintegral_congr fun c => congrArg (V a b c · ^ 2) (by abel)

theorem OpLE.flip (h : OpLE V y) : OpLE (fun a b c d => V a b d c) y := fun Q f hf => by
  --> ⊢ ∫⁻ (a : Space), (∫⁻ (c : Space), (fun a b c d => V a b d c) a (Q - a) c (-Q - c) * f c) ^ 2 ≤ y ^ 2 * ∫⁻ (c : Space), f c ^ 2
  rw [← lintegral_sub_left_eq_self (f · ^ 2) (-Q)]
  --> ⊢ … ≤ y ^ 2 * ∫⁻ (x : Space), f (-Q - x) ^ 2 ∂volume
  refine (lintegral_congr fun a => ?_).trans_le (h Q _ (by fun_prop))
  --> a : Space  ⊢ … = (∫⁻ (c : Space), V a (Q - a) c (-Q - c) * f (-Q - c)) ^ 2
  rw [← lintegral_sub_left_eq_self _ (-Q)]
  --> ⊢ (∫⁻ (x : Space), (fun a b c d => V a b d c) a (Q - a) (-Q - x) (-Q - (-Q - x)) * f (-Q - x) ∂volume) ^ 2 = …
  simp only [sub_sub_cancel]

theorem Channel.flip (h : Channel V y r) : Channel (fun a b c d => V a b d c) y r :=
  ⟨h.op.flip, row_flip V ▸ h.row_le⟩

/-- Exchanging the last two legs exchanges the last two channels. -/
theorem Size.flip (h : Size V x y z s r m l) : Size (fun a b c d => V a b d c) x z y s r m l :=
  have := h.measurable
  ⟨h.second.flip, h.fourth, h.third, by fun_prop, fun _ _ _ _ e => h.le _ _ _ _ (e ▸ by abel),
    marginal_flip V ▸ h.marginal_le, marginal_flip V ▸ h.total_le⟩

/-- Exchanging the middle legs exchanges the first two channels. -/
theorem Size.swap (h : Size V x y z s r m l) : Size (fun a b c d => V a c b d) y x z s r m l :=
  have hm := h.measurable
  ⟨h.third, h.second, h.fourth.flip, by fun_prop, fun _ _ _ _ e => h.le _ _ _ _ (e ▸ by abel),
    marginal_swap hm ▸ h.marginal_le, marginal_swap hm ▸ h.total_le⟩

namespace LEMul

variable (h : LEMul V k W) (hk : k ≠ ⊤)
include h hk

theorem row_le (a b) : row V a b ≤ k ^ 2 * row W a b :=
  (lintegral_mono fun c => by grw [h _ _ _ _ (by abel), mul_pow]).trans_eq
    (lintegral_const_mul' _ _ (by finiteness))

theorem marginal_le (a) : marginal V a ≤ k ^ 2 * marginal W a :=
  (lintegral_mono (h.row_le hk a)).trans_eq (lintegral_const_mul' _ _ (by finiteness))

theorem channel (hW : Channel W y r) : Channel V (k * y) (k * r) where
  op Q f hf := by
    --> ⊢ ∫⁻ (a : Space), (∫⁻ (c : Space), V a (Q - a) c (-Q - c) * f c) ^ 2 ≤ (k * y) ^ 2 * ∫⁻ (c : Space), f c ^ 2
    grw [mul_pow, mul_assoc, ← hW.op Q f hf, ← lintegral_const_mul' _ _ (by finiteness)]
    --> ⊢ … ≤ ∫⁻ (a : Space), k ^ 2 * (∫⁻ (c : Space), W a (Q - a) c (-Q - c) * f c) ^ 2
    simp only [← mul_pow, ← lintegral_const_mul' _ _ hk, ← mul_assoc]
    --> ⊢ … ≤ ∫⁻ (a : Space), (∫⁻ (a_1 : Space), k * W a (Q - a) a_1 (-Q - a_1) * f a_1) ^ 2
    gcongr
    --> a c : Space  ⊢ V a (Q - a) c (-Q - c) ≤ k * W a (Q - a) c (-Q - c)
    exact h _ _ _ _ (by abel)
  row_le a b := by grw [h.row_le hk, hW.row_le, mul_pow]

/-- All these norms are monotone and homogeneous. -/
theorem size (hm : Measurable ↿V) (hW : Size W x y z s r m l) :
    Size V (k * x) (k * y) (k * z) (k * s) (k * r) (k * m) (k * l) where
  second := h.channel hk hW.second
  third := channel (fun _ _ _ _ e => h _ _ _ _ (e ▸ by abel)) hk hW.third
  fourth := channel (fun _ _ _ _ e => h _ _ _ _ (e ▸ by abel)) hk hW.fourth
  measurable := hm
  le _ _ _ _ e := by grw [h _ _ _ _ e, hW.le _ _ _ _ e]
  marginal_le a := by grw [h.marginal_le hk, hW.marginal_le, mul_pow]
  total_le := by
    --> ⊢ ∫⁻ (a : Space), V.marginal a ≤ (k * l) ^ 2
    grw [lintegral_mono (h.marginal_le hk), lintegral_const_mul' _ _ (by finiteness), hW.total_le,
      mul_pow]

end LEMul

/-- A smaller vertex obeys the same bounds. -/
theorem Size.of_le (hW : Size W x y z s r m l) (hm : Measurable ↿V)
    (h : ∀ a b c d, a + b + c + d = 0 → V a b c d ≤ W a b c d) : Size V x y z s r m l := by
  simpa using LEMul.size (k := 1) (by simpa [LEMul] using h) (by simp) hm hW

theorem Channel.mono (h : Channel V y r) (hy : y ≤ y') (hr : r ≤ r') : Channel V y' r' :=
  ⟨fun Q f hf => by grw [h.op Q f hf, hy], fun a b => by grw [h.row_le, hr]⟩

theorem Size.mono (h : Size V x y z s r m l) (hx : x ≤ x') (hy : y ≤ y') (hz : z ≤ z') (hs : s ≤ s')
    (hr : r ≤ r') (hm : m ≤ m') (hl : l ≤ l') : Size V x' y' z' s' r' m' l' :=
  ⟨h.1.mono hx hr, h.2.mono hy hr, h.3.mono hz hr, h.4, fun _ _ _ _ e => (h.le _ _ _ _ e).trans hs,
    fun a => by grw [h.marginal_le, hm], by grw [h.total_le, hl]⟩

theorem Channel.add (h : Channel V y r) (h' : Channel W y' r') (hV : Measurable ↿V := by fun_prop)
    (hW : Measurable ↿W := by fun_prop) : Channel (V + W) (y + y') (r + r') where
  op Q f hf := lintegral_le_add_sq (fun a => by
    --> ⊢ ∀ (a_1 b : ℝ≥0∞), (∫⁻ (c : Space), V a (Q - a) c (-Q - c) * f c) ^ 2 ≤ a_1 ^ 2 → (∫⁻ (c : Space), W a (Q - a) c (-Q - c) * f c) ^ 2 ≤ b ^ 2 → (∫⁻ (c : Space), (V + W) a (Q - a) c (-Q - c) * f c) ^ 2 ≤ (a_1 + b) ^ 2
    simp only [Pi.add_apply, add_mul]
    --> ⊢ ∀ (a_1 b : ℝ≥0∞), … → … → (∫⁻ (c : Space), V a (Q - a) c (-Q - c) * f c + W a (Q - a) c (-Q - c) * f c) ^ 2 ≤ (a_1 + b) ^ 2
    rw [lintegral_add_left (by fun_prop)]
    --> ⊢ ∀ (a_1 b : ℝ≥0∞), … → … → ((∫⁻ (a_4 : Space), V a (Q - a) a_4 (-Q - a_4) * f a_4) + ∫⁻ (a_4 : Space), W a (Q - a) a_4 (-Q - a_4) * f a_4) ^ 2 ≤ (a_1 + b) ^ 2
    exact add_sq_le_add_sq) (h.op Q f hf) (h'.op Q f hf)
  row_le a b := lintegral_le_add_sq' (fun _ => add_sq_le_add_sq) (h.row_le a b) (h'.row_le a b)

/-- The triangle inequality for all these norms. -/
theorem Size.add (h : Size V x y z s r m l) (h' : Size W x' y' z' s' r' m' l') :
    Size (V + W) (x + x') (y + y') (z + z') (s + s') (r + r') (m + m') (l + l') :=
  have hV := h.measurable
  have hW := h'.measurable
  have key (a p q) (hp : marginal V a ≤ p ^ 2) (hq : marginal W a ≤ q ^ 2) :
      marginal (V + W) a ≤ (p + q) ^ 2 := by
    unfold marginal row at *
    --> hp : ∫⁻ (b : Space) (c : Space), V a b c (-(a + b) - c) ^ 2 ≤ p ^ 2
    --> hq : ∫⁻ (b : Space) (c : Space), W a b c (-(a + b) - c) ^ 2 ≤ q ^ 2
    --> ⊢ ∫⁻ (b : Space) (c : Space), (V + W) a b c (-(a + b) - c) ^ 2 ≤ (p + q) ^ 2
    exact lintegral_le_add_sq'
      (fun _ _ _ hp hq => lintegral_le_add_sq' (fun _ => add_sq_le_add_sq) hp hq) hp hq
  ⟨h.1.add h'.1, h.2.add h'.2, h.3.add h'.3, hV.add hW,
    fun _ _ _ _ e => add_le_add (h.le _ _ _ _ e) (h'.le _ _ _ _ e),
    fun a => key a _ _ (h.marginal_le a) (h'.marginal_le a),
    lintegral_le_add_sq' key h.total_le h'.total_le (measurable_row hV).lintegral_prod_right
      (measurable_row hW).lintegral_prod_right⟩

/-! ### Products -/

/-- The operator norm is at most the Hilbert-Schmidt norm. -/
theorem opLE_of_lintegral_le (h : ∀ Q, ∫⁻ a, ∫⁻ c, V a (Q - a) c (-Q - c) ^ 2 ≤ y ^ 2)
    (hV : Measurable ↿V := by fun_prop) : OpLE V y := fun Q f hf => by
  --> ⊢ ∫⁻ (a : Space), (∫⁻ (c : Space), V a (Q - a) c (-Q - c) * f c) ^ 2 ≤ y ^ 2 * ∫⁻ (c : Space), f c ^ 2
  grw [← h Q, ← lintegral_mul_const _ (by fun_prop)]
  --> ⊢ … ≤ ∫⁻ (a : Space), (∫⁻ (c : Space), V a (Q - a) c (-Q - c) ^ 2) * ∫⁻ (c : Space), f c ^ 2
  exact lintegral_mono fun a => lintegral_sq_le_mul fun c => (mul_pow ..).le

/-- **Schur's test.** If the square of a vertex lies below a product of two functions, each of which
joins an incoming to an outgoing leg, then their integrals bound its operator norm. -/
theorem channel_of_sq_le {A B : Space → Space → ℝ≥0∞} (hA : Measurable ↿A) (hB : Measurable ↿B)
    (h : ∀ a b c d, V a b c d ^ 2 ≤ A a c * B (-d) (-b)) (hAm : ∀ a, ∫⁻ c, A a c ≤ m ^ 2)
    (hBm : ∀ d, ∫⁻ b, B d b ≤ m ^ 2) (hr : ∀ d b, B d b ≤ r ^ 2) : Channel V (m ^ 2) (m * r) where
  op Q f hf := calc
    _ ≤ ∫⁻ a, m ^ 2 * ∫⁻ c, B (-(-Q - c)) (a - Q) * f c ^ 2 := lintegral_mono fun a => by
      --> ⊢ (∫⁻ (c : Space), V a (Q - a) c (-Q - c) * f c) ^ 2 ≤ m ^ 2 * ∫⁻ (c : Space), B (-(-Q - c)) (a - Q) * f c ^ 2
      grw [← hAm a]
      --> ⊢ … ≤ (∫⁻ (c : Space), A a c) * …
      exact lintegral_sq_le_mul fun c => by grw [mul_pow, h, mul_assoc, neg_sub Q]
    _ ≤ _ := by
      rw [lintegral_const_mul _ (by fun_prop),
        lintegral_lintegral_swap (Measurable.aemeasurable (by fun_prop)), sq (m ^ 2), mul_assoc,
        ← lintegral_const_mul _ (hf.pow_const 2)]
      --> ⊢ m ^ 2 * ∫⁻ (y : Space) (x : Space), B (-(-Q - y)) (x - Q) * f y ^ 2 ≤ m ^ 2 * ∫⁻ (a : Space), m ^ 2 * f a ^ 2 ∂volume
      gcongr with c
      --> c : Space  ⊢ ∫⁻ (x : Space), B (-(-Q - c)) (x - Q) * f c ^ 2 ≤ m ^ 2 * f c ^ 2
      grw [lintegral_mul_const _ (by fun_prop), lintegral_sub_right_eq_self, hBm]
  row_le a b := by
    --> ⊢ V.row a b ≤ (m * r) ^ 2
    grw [mul_pow, ← hAm a, ← lintegral_mul_const _ (by fun_prop)]
    --> ⊢ V.row a b ≤ ∫⁻ (a_1 : Space), A a a_1 * r ^ 2
    exact lintegral_mono fun c => by grw [h, hr]

/-- The product `V Wᵀ` in the channel that pairs the first two momenta. -/
noncomputable def channelProduct (V W : Vertex) : Vertex := fun a b c d =>
  ∫⁻ p, V a b p (-(a + b) - p) * W (-c) (-d) p (-(-c + -d) - p)

/-- What we need to know about each factor of a product. -/
structure Factor (V : Vertex) (y r m l : ℝ≥0∞) : Prop extends Channel V y r where
  measurable : Measurable ↿V
  /-- The transposed operator has the same bound. -/
  transpose : OpLE (fun a b c d => V c d a b) y
  /-- Either leg of the pair may be the one that the marginal holds fixed. -/
  row_comm a b : row V a b = row V b a
  marginal_le a : marginal V a ≤ m ^ 2
  total_le : ∫⁻ a, marginal V a ≤ l ^ 2

/-- In the channel in which two vertices are multiplied, so are their operator norms. -/
theorem Factor.opLE_channelProduct (h : Factor V x r m l) (h' : Factor W y r m l) :
    OpLE (channelProduct V W) (x * y) := fun Q f hf => by
  --> ⊢ ∫⁻ (a : Space), (∫⁻ (c : Space), V.channelProduct W a (Q - a) c (-Q - c) * f c) ^ 2 ≤ (x * y) ^ 2 * ∫⁻ (c : Space), f c ^ 2
  have hV := h.measurable
  --> hV : Measurable ↿V
  have hW := h'.measurable
  --> hW : Measurable ↿W
  grw [mul_pow, mul_assoc, ← lintegral_neg_eq_self (f · ^ 2), ← h'.transpose (-Q) _ (by fun_prop),
    ← h.op Q _ (by fun_prop)]
  --> ⊢ … ≤ ∫⁻ (a : Space), (∫⁻ (c : Space), V a (Q - a) c (-Q - c) * ∫⁻ (c_1 : Space), (fun a b c d => W c d a b) c (-Q - c) c_1 (- -Q - c_1) * f (-c_1)) ^ 2
  refine (lintegral_congr fun a => congrArg (· ^ 2) ?_).le
  --> a : Space  ⊢ ∫⁻ (c : Space), … = ∫⁻ (c : Space), …
  rw [← lintegral_neg_eq_self]
  --> ⊢ ∫⁻ (x : Space), V.channelProduct W a (Q - a) (-x) (-Q - -x) * f (-x) = …
  refine (lintegral_congr fun c => (lintegral_mul_const _ (by fun_prop)).symm).trans ?_
  --> ⊢ ∫⁻ (a_1 : Space), ∫⁻ (a_2 : Space), V a (Q - a) a_2 (-(a + (Q - a)) - a_2) * W (- -a_1) (-(-Q - -a_1)) a_2 (-(- -a_1 + -(-Q - -a_1)) - a_2) * f (-a_1) ∂volume = …
  rw [lintegral_lintegral_swap (Measurable.aemeasurable (by fun_prop))]
  --> ⊢ ∫⁻ (y : Space), ∫⁻ (x : Space), V a (Q - a) y (-(a + (Q - a)) - y) * W (- -x) (-(-Q - -x)) y (-(- -x + -(-Q - -x)) - y) * f (-x) ∂volume = …
  refine lintegral_congr fun p =>
    .trans (lintegral_congr fun c => ?_) (lintegral_const_mul _ (by fun_prop))
  --> p c : Space
  --> ⊢ V a (Q - a) p (-(a + (Q - a)) - p) * W (- -c) (-(-Q - -c)) p (-(- -c + -(-Q - -c)) - p) * f (-c) = V a (Q - a) p (-Q - p) * ((fun a b c d => W c d a b) p (-Q - p) c (- -Q - c) * f (-c))
  rw [mul_assoc]
  --> ⊢ V a (Q - a) p (-(a + (Q - a)) - p) * (… * f (-c)) = …
  abel_nf

/-- Each row of `V Wᵀ` is `W` applied to a row of `V`. -/
theorem OpLE.row_channelProduct_le (h : OpLE W y) (hV : Measurable ↿V) (a b) :
    row (channelProduct V W) a b ≤ y ^ 2 * row V a b := by
  refine le_of_eq_of_le ?_ (h (a + b) _ (by fun_prop))
  --> ⊢ (V.channelProduct W).row a b = ∫⁻ (a_1 : Space), (∫⁻ (c : Space), W a_1 (a + b - a_1) c (-(a + b) - c) * V a b c (-(a + b) - c)) ^ 2
  rw [row, ← lintegral_neg_eq_self]
  --> ⊢ ∫⁻ (x : Space), V.channelProduct W a b (-x) (-(a + b) - -x) ^ 2 = …
  simp only [channelProduct, mul_comm (V ..)]
  --> ⊢ ∫⁻ (x : Space), (∫⁻ (p : Space), W (- -x) (-(-(a + b) - -x)) p (-(- -x + -(-(a + b) - -x)) - p) * V a b p (-(a + b) - p)) ^ 2 = …
  congr! 7 <;> abel

/-- **The size of a product.** Its operator norm is at most `x * y` in its own channel, and at most
`m ^ 2` in the two others. Here `z` is just a common bound on `y` and `m`. -/
theorem Factor.size_channelProduct (h : Factor V x r m l) (h' : Factor W y r m l) (hy : y ≤ z)
    (hm : m ≤ z) :
    Size (channelProduct V W) (x * y) (m ^ 2) (m ^ 2) (r ^ 2) (z * r) (y * m) (y * l) := by
  have hV := h.measurable
  --> hV : Measurable ↿V
  have hW := h'.measurable
  -- Apply the Cauchy-Schwarz inequality to the inner momentum.
  --> hW : Measurable ↿W
  have hsq (a b c d) : channelProduct V W a b c d ^ 2 ≤ row V a b * row W (-c) (-d) :=
    lintegral_sq_le_mul fun _ => (mul_pow ..).le
  -- In the two other channels, each of these factors joins an incoming to an outgoing leg. So
  -- Schur's test applies.
  have hcross {Y : Vertex} (hY) :=
    (channel_of_sq_le (V := Y) (measurable_row hV) (measurable_row hW) hY h.marginal_le
      h'.marginal_le h'.row_le).mono le_rfl (mul_le_mul_left hm r)
  -- The norms in `L²` are those of `V`, times the operator norm of `W`.
  --> hcross : ∀ {Y : Vertex}, (∀ (a b c d : Space), Y a b c d ^ 2 ≤ V.row a c * W.row (-d) (-b)) → Y.Channel (m ^ 2) (z * r)
  have hmarg (a) : marginal (channelProduct V W) a ≤ y ^ 2 * marginal V a :=
    (lintegral_mono (h'.op.row_channelProduct_le hV a)).trans_eq
      (lintegral_const_mul _ (by unfold row; /-> a : Space  ⊢ Measurable fun b => ∫⁻ (c : Space), V a b c (-(a + b) - c) ^ 2 -/ fun_prop))
  refine ⟨⟨h.opLE_channelProduct h', fun a b => ?_⟩, hcross fun _ _ _ _ => ?_,
    hcross fun _ _ _ _ => hsq ..,
    by unfold channelProduct; fun_prop, fun a b c d _ => ?_, fun a => ?_, ?_⟩
  --> a b : Space  ⊢ (V.channelProduct W).row a b ≤ (z * r) ^ 2
  · grw [h'.op.row_channelProduct_le hV, h.row_le, hy, mul_pow]
  --> x✝³ x✝² x✝¹ x✝ : Space  ⊢ V.channelProduct W x✝³ x✝¹ x✝² x✝ ^ 2 ≤ V.row x✝³ x✝¹ * W.row (-x✝) (-x✝²)
  · grw [hsq, h'.row_comm]
  --> a b c d : Space;  x✝ : a + b + c + d = 0  ⊢ V.channelProduct W a b c d ≤ r ^ 2
  · grw [← ENNReal.pow_le_pow_left_iff two_ne_zero, hsq, h.row_le, h'.row_le, ← sq]
  --> a : Space  ⊢ (V.channelProduct W).marginal a ≤ (y * m) ^ 2
  · grw [hmarg, h.marginal_le, mul_pow]
  --> ⊢ ∫⁻ (a : Space), (V.channelProduct W).marginal a ≤ (y * l) ^ 2
  · grw [lintegral_mono hmarg, lintegral_const_mul _ (by unfold marginal row; fun_prop), h.total_le,
      mul_pow]

end Vertex

end Jellium

end Jellium.Lower.Kernel.Norms

section Jellium.Lower.Kernel.Sharing

/-!
# Sharing a vertex among its legs

`T2` trades a vertex for its square, at a price `D k` that is paid by one of its legs. We share the
vertex among its four legs in proportion to `D`. Each factor of the square is then damped where `D`
is large, so a large marginal can be paid for at just the momenta where it is large.

To pay means that the bound loses `∫ D n (1 - n) / 2`, where `n` is the momentum distribution
(`Gas.trade`). With a constant price, the product would be small only if the marginal were small at
every momentum.

The main statement is `Price.Affords.size_products`. Its letters are those of `Norms.lean`.
-/

open MeasureTheory
open scoped ENNReal

namespace Jellium

/-- A function of four momenta that is unchanged by exchanging them in pairs, and by inversion. -/
structure IsSymmetric {α : Type*} (w : Space → Space → Space → Space → α) : Prop where
  /-- Exchanging the two electrons. -/
  swap a b c d : w b a d c = w a b c d
  /-- Exchanging their initial and final momenta. -/
  comm a b c d : w c d a b = w a b c d
  /-- Reversing all momenta. -/
  even a b c d : w (-a) (-b) (-c) (-d) = w a b c d

theorem IsSymmetric.rev {α : Type*} {w : Space → Space → Space → Space → α} (h : IsSymmetric w)
    (a b c d) : w d c b a = w a b c d := (h.swap ..).trans (h.comm ..)

/-- A price for each momentum, of at least `δ`. -/
structure Price where
  /-- The price. -/
  D : Space → ℝ
  /-- Its lower bound. -/
  δ : ℝ
  pos : 0 < δ
  le k : δ ≤ D k
  even k : D (-k) = D k
  measurable : Measurable D
  bounded : ∃ C, ∀ k, D k ≤ C

namespace Price

open Vertex

attribute [fun_prop] measurable

variable (P : Price) {V W : Vertex} {x y z r m l x' y' z' u : ℝ≥0∞}

theorem D_pos (k : Space) : 0 < P.D k := P.pos.trans_le (P.le k)

/-- Four times the share `D a / (D a + D b + D c + D d)` of the first leg, divided by the square
root of its price. For a constant price this is `1 / √δ`. -/
noncomputable def share (a b c d : Space) : ℝ := 4 * √(P.D a) / (P.D a + P.D b + P.D c + P.D d)

theorem share_nonneg (a b c d) : 0 ≤ P.share a b c d :=
  div_nonneg (by positivity) (by linarith [P.D_pos a, P.D_pos b, P.D_pos c, P.D_pos d])

/-- The damping of a pair of legs. It is 1 if both have the least price, and smaller otherwise. -/
noncomputable def damping (a b : Space) : ℝ := √(2 * P.δ / (P.D a + P.D b))

/-- In a product, either of the two inner legs `p` and `q` may be the one that pays. Both cases
together are damped by the prices of the outer legs alone. -/
theorem share_mul_le (a b c d p q : Space) :
    P.δ / 2 * (P.share q p a b * P.share q p c d + P.share p q b a * P.share p q d c) ≤
      P.damping a b * P.damping c d := by
  have hδ := P.pos
  --> hδ : 0 < P.δ
  have hp := P.D_pos p
  --> hp : 0 < P.D p
  have hq := P.D_pos q
  --> hq : 0 < P.D q
  let Z := P.δ / 2 * (P.D p + P.D q)
  -- By the inequality of the means, the worst case is that the inner legs cost as much as the outer
  -- ones.
  have h (a b) : 4 * √Z / (P.D p + P.D q + P.D a + P.D b) ≤ P.damping a b := by
    have ha := P.D_pos a
    --> ha : 0 < P.D a
    have hb := P.D_pos b
    --> hb : 0 < P.D b
    refine Real.le_sqrt_of_sq_le ?_
    --> ⊢ (4 * √Z / (P.D p + P.D q + P.D a + P.D b)) ^ 2 ≤ 2 * P.δ / (P.D a + P.D b)
    rw [div_pow, mul_pow, Real.sq_sqrt (by positivity),
      div_le_div_iff₀ (by positivity) (by positivity)]
    --> ⊢ 4 ^ 2 * Z * (P.D a + P.D b) ≤ 2 * P.δ * (P.D p + P.D q + P.D a + P.D b) ^ 2
    linear_combination 2 * P.δ * sq_nonneg (P.D p + P.D q - P.D a - P.D b)
  refine le_of_eq_of_le ?_
    (mul_le_mul (h a b) (h c d) (by positivity [P.D_pos c, P.D_pos d]) (Real.sqrt_nonneg _))
  --> ⊢ … = 4 * √Z / (P.D p + P.D q + P.D a + P.D b) * (4 * √Z / (P.D p + P.D q + P.D c + P.D d))
  simp (disch := positivity) only [share, div_mul_div_comm, mul_mul_mul_comm 4 √_,
    Real.mul_self_sqrt]
  --> ⊢ P.δ / 2 * (4 * 4 * P.D q / ((P.D q + P.D p + P.D a + P.D b) * (P.D q + P.D p + P.D c + P.D d)) + 4 * 4 * P.D p / ((P.D p + P.D q + P.D b + P.D a) * (P.D p + P.D q + P.D d + P.D c))) = 4 * 4 * Z / ((P.D p + P.D q + P.D a + P.D b) * (P.D p + P.D q + P.D c + P.D d))
  ring

/-- A vertex whose first two legs are damped. -/
noncomputable def damp (V : Vertex) : Vertex := fun a b c d => .ofReal (P.damping a b) * V a b c d

/-- The part of a vertex that is paid by its last leg, as a function of the other three. -/
noncomputable def part (V : Vertex) (a b p : Space) : ℝ≥0∞ :=
  .ofReal (P.share (-(a + b) - p) p a b) * V a b p (-(a + b) - p)

/-- The product of the parts of two vertices that one of their common legs pays for. -/
noncomputable def product (V W : Vertex) : Vertex :=
  fun a b c d => ∫⁻ p, P.part V a b p * P.part W (-c) (-d) p

/-- A symmetric vertex whose marginal, relative to the price, is at most `m ^ 2`. -/
structure Affords (V : Vertex) (x y z r m l : ℝ≥0∞) : Prop where
  size : Size V x y z ⊤ r ⊤ l
  symm : IsSymmetric V
  /-- The factor is the largest squared damping of a pair that contains the leg `a`. -/
  marginal_le a : .ofReal (2 * P.δ / (P.D a + P.δ)) * marginal V a ≤ m ^ 2

namespace Affords

variable {P} (h : P.Affords V x y z r m l)
include h

theorem flip : P.Affords (fun a b c d => V a b d c) x z y r m l :=
  ⟨h.size.flip,
    ⟨fun _ _ _ _ => h.symm.swap .., fun _ _ _ _ => h.symm.rev .., fun _ _ _ _ => h.symm.even ..⟩,
    marginal_flip V ▸ h.marginal_le⟩

theorem swap : P.Affords (fun a b c d => V a c b d) y x z r m l :=
  ⟨h.size.swap,
    ⟨fun _ _ _ _ => h.symm.comm .., fun _ _ _ _ => h.symm.swap .., fun _ _ _ _ => h.symm.even ..⟩,
    marginal_swap h.size.measurable ▸ h.marginal_le⟩

/-- Damping brings the marginal of a vertex down to `m ^ 2`, and raises none of its other norms. -/
theorem factor : Factor (P.damp V) x r m l := by
  have hδ := P.pos
  --> hδ : 0 < P.δ
  have hV := h.size.measurable
  --> hV : Measurable ↿V
  have hle (a b c d) : P.damp V a b c d ≤ V a b c d :=
    mul_le_of_le_one_left' <| ENNReal.ofReal_le_one.2 <| Real.sqrt_le_one.2 <|
      div_le_one_of_le₀ (by linarith [P.le a, P.le b]) (by linarith [P.le a, P.le b])
  have hm : Measurable ↿(P.damp V) := by unfold damp damping; /-> ⊢ Measurable ↿fun a b c d => ENNReal.ofReal √(2 * P.δ / (P.D a + P.D b)) * V a b c d -/ fun_prop
  have hsize := h.size.of_le hm fun _ _ _ _ _ => hle ..
  --> hsize : (P.damp V).Size x y z ∞ r ∞ l
  have hrow (a b) : row (P.damp V) a b = .ofReal (2 * P.δ / (P.D a + P.D b)) * row V a b := by
    simp only [row, damp, damping, mul_pow, ← ENNReal.ofReal_pow (Real.sqrt_nonneg _)]
    --> ⊢ ∫⁻ (c : Space), ENNReal.ofReal (√(2 * P.δ / (P.D a + P.D b)) ^ 2) * V a b c (-(a + b) - c) ^ 2 = … * ∫⁻ (c : Space), V a b c (-(a + b) - c) ^ 2
    rw [Real.sq_sqrt (by positivity [P.D_pos a, P.D_pos b]), lintegral_const_mul' _ _ (by simp)]
  refine ⟨hsize.second, hm,
    (h.size.of_le (by fun_prop) fun _ _ _ _ _ => (hle ..).trans_eq (h.symm.comm ..)).second.op,
    fun a b => ?_, fun a => ?_, hsize.total_le⟩
  --> a b : Space  ⊢ (P.damp V).row a b = (P.damp V).row b a
  · rw [hrow, hrow, ← congrFun₂ (row_flip V) a b]
    --> ⊢ ENNReal.ofReal (2 * P.δ / (P.D a + P.D b)) * row (fun a b c d => V a b d c) a b = ENNReal.ofReal (2 * P.δ / (P.D b + P.D a)) * V.row b a
    simp only [row, h.symm.swap a b, add_comm]
  --> a : Space  ⊢ (P.damp V).marginal a ≤ m ^ 2
  · grw [← h.marginal_le a, marginal, marginal, ← lintegral_const_mul' _ _ (by simp)]
    --> ⊢ ∫⁻ (b : Space), (P.damp V).row a b ≤ ∫⁻ (a_1 : Space), ENNReal.ofReal (2 * P.δ / (P.D a + P.δ)) * V.row a a_1
    have := P.D_pos a
    --> this : 0 < P.D a
    exact lintegral_mono fun b => by grw [hrow, ← P.le b]

variable (h' : P.Affords W x' y' z' r m l)
include h'

/-- Transposing a product exchanges its factors. -/
theorem product_comm (a b c d) : P.product V W c d a b = P.product W V a b c d := by
  have hneg {V} (hV : IsSymmetric V) (a b p) : P.part V a b (-p) = P.part V (-a) (-b) p := by
    rw [part, part, ← hV.even, show -(a + b) - -p = -(-(-a + -b) - p) by abel]
    --> ⊢ ENNReal.ofReal (P.share (-(-(-a + -b) - p)) (-p) a b) * V (-a) (-b) (- -p) (- -(-(-a + -b) - p)) = ENNReal.ofReal (P.share (-(-a + -b) - p) p (-a) (-b)) * V (-a) (-b) p (-(-a + -b) - p)
    simp only [share, P.even, neg_neg]
  rw [product, ← lintegral_neg_eq_self]
  --> ⊢ ∫⁻ (x : Space), P.part V c d (-x) * P.part W (-a) (-b) (-x) = P.product W V a b c d
  simp only [hneg h.symm, hneg h'.symm, neg_neg, product, mul_comm]

/-- After averaging over the exchange of the electrons, a product of shares lies below the plain
product of the damped vertices. -/
theorem product_add_le {a b c d} (e : a + b + c + d = 0) :
    .ofReal (P.δ / 2) * (P.product V W a b c d + P.product V W b a d c) ≤
      channelProduct (P.damp V) (P.damp W) a b c d := by
  have hQ : -c + -d = a + b := by linear_combination (norm := abel) -e
  unfold product
  --> ⊢ ENNReal.ofReal (P.δ / 2) * ((∫⁻ (p : Space), P.part V a b p * P.part W (-c) (-d) p) + ∫⁻ (p : Space), P.part V b a p * P.part W (-d) (-c) p) ≤ …
  nth_rw 2 [← lintegral_sub_left_eq_self _ (-(a + b))]
  --> ⊢ ENNReal.ofReal (P.δ / 2) * (… + ∫⁻ (x : Space), P.part V b a (-(a + b) - x) * P.part W (-d) (-c) (-(a + b) - x) ∂volume) ≤ …
  grw [le_lintegral_add, lintegral_const_mul_le]
  --> ⊢ ∫⁻ (a_1 : Space), ENNReal.ofReal (P.δ / 2) * (P.part V a b a_1 * P.part W (-c) (-d) a_1 + P.part V b a (-(a + b) - a_1) * P.part W (-d) (-c) (-(a + b) - a_1)) ≤ …
  refine lintegral_mono fun p => ?_
  --> p : Space
  --> ⊢ ENNReal.ofReal (P.δ / 2) * (P.part V a b p * P.part W (-c) (-d) p + P.part V b a (-(a + b) - p) * P.part W (-d) (-c) (-(a + b) - p)) ≤ P.damp V a b p (-(a + b) - p) * P.damp W (-c) (-d) p (-(-c + -d) - p)
  have key := ENNReal.ofReal_le_ofReal (P.share_mul_le a b (-c) (-d) p (-(a + b) - p))
  --> key : ENNReal.ofReal (P.δ / 2 * (P.share (-(a + b) - p) p a b * P.share (-(a + b) - p) p (-c) (-d) + P.share p (-(a + b) - p) b a * P.share p (-(a + b) - p) (-d) (-c))) ≤ ENNReal.ofReal (P.damping a b * P.damping (-c) (-d))
  have h0 := P.share_nonneg
  --> h0 : ∀ (a b c d : Space), 0 ≤ P.share a b c d
  rw [ENNReal.ofReal_mul (half_pos P.pos).le,
    ENNReal.ofReal_mul (p := P.damping a b) (Real.sqrt_nonneg _),
    ENNReal.ofReal_add (mul_nonneg (h0 ..) (h0 ..)) (mul_nonneg (h0 ..) (h0 ..))] at key
  --> key : ENNReal.ofReal (P.δ / 2) * (ENNReal.ofReal (P.share (-(a + b) - p) p a b * P.share (-(a + b) - p) p (-c) (-d)) + ENNReal.ofReal (P.share p (-(a + b) - p) b a * P.share p (-(a + b) - p) (-d) (-c))) ≤ ENNReal.ofReal (P.damping a b) * ENNReal.ofReal (P.damping (-c) (-d))
  grw [damp, damp, mul_mul_mul_comm, ← key]
  --> ⊢ … ≤ ENNReal.ofReal (P.δ / 2) * (ENNReal.ofReal (P.share (-(a + b) - p) p a b * P.share (-(a + b) - p) p (-c) (-d)) + ENNReal.ofReal (P.share p (-(a + b) - p) b a * P.share p (-(a + b) - p) (-d) (-c))) * (V a b p (-(a + b) - p) * W (-c) (-d) p (-(-c + -d) - p))
  simp only [part, add_comm b a, add_comm (-d), hQ, sub_sub_cancel, h.symm.swap a b,
    h'.symm.swap (-c) (-d), ENNReal.ofReal_mul (h0 _ _ _ _)]
  exact le_of_eq (by ring)

/-- The size of a product, summed over the four ways to exchange the electrons and to transpose.
Here `u` is a common bound on `x`, `x'` and `m`. -/
theorem size_product (hx : x ≤ u) (hx' : x' ≤ u) (hm : m ≤ u) :
    Size (fun a b c d => .ofReal (P.δ / 2) * exchangeSum (P.product V W) a b c d) (2 * x * x')
      (2 * m ^ 2) (2 * m ^ 2) (2 * r ^ 2) (2 * u * r) ((x + x') * m) ((x + x') * l) := by
  have hV := h.size.measurable
  --> hV : Measurable ↿V
  have hW := h'.size.measurable
  --> hW : Measurable ↿W
  have hP : Measurable ↿(P.product V W) := by unfold product part share; /-> ⊢ Measurable ↿fun a b c d => ∫⁻ (p : Space), ENNReal.ofReal (4 * √(P.D (-(a + b) - p)) / (P.D (-(a + b) - p) + P.D p + P.D a + P.D b)) * V a b p (-(a + b) - p) * (ENNReal.ofReal (4 * √(P.D (-(-c + -d) - p)) / (P.D (-(-c + -d) - p) + P.D p + P.D (-c) + P.D (-d))) * W (-c) (-d) p (-(-c + -d) - p)) -/ fun_prop
  have key := (h.factor.size_channelProduct h'.factor hx' hm).add
    (h'.factor.size_channelProduct h.factor hx hm)
  --> key : ((P.damp V).channelProduct (P.damp W) + (P.damp W).channelProduct (P.damp V)).Size (x * x' + x' * x) (m ^ 2 + m ^ 2) (m ^ 2 + m ^ 2) (r ^ 2 + r ^ 2) (u * r + u * r) (x' * m + x * m) (x' * l + x * l)
  refine (key.of_le (by unfold exchangeSum; generalize P.product V W = Y at hP; /-> Y : Vertex;  hP : Measurable ↿Y  ⊢ Measurable ↿fun a b c d => ENNReal.ofReal (P.δ / 2) * (Y a b c d + Y b a d c + (Y c d a b + Y d c b a)) -/ fun_prop)
    fun a b c d e => ?_).mono ?_ ?_ ?_ ?_ ?_ ?_ ?_
  --> a b c d : Space;  e : a + b + c + d = 0
  --> ⊢ … ≤ ((P.damp V).channelProduct (P.damp W) + (P.damp W).channelProduct (P.damp V)) a b c d
  · rw [exchangeSum, mul_add, h.product_comm h' a b c d, h.product_comm h' b a d c]
    --> ⊢ ENNReal.ofReal (P.δ / 2) * (P.product V W a b c d + P.product V W b a d c) + ENNReal.ofReal (P.δ / 2) * (P.product W V a b c d + P.product W V b a d c) ≤ …
    exact add_le_add (h.product_add_le h' e) (h'.product_add_le h e)
  --> ⊢ x * x' + x' * x ≤ 2 * x * x'
  all_goals exact le_of_eq (by ring)

end Affords

/-- The products that `T2` makes of a vertex: one in the channel of pairs, four in the direct
channel and one in the exchange channel. They are the terms of `channelProducts`, for two states of
spin. -/
noncomputable def products (V : Vertex) : Vertex := fun a b c d =>
  let pair : Vertex := fun a b c d => V a b d c
  let direct : Vertex := fun a b c d => V a d b c
  let exchange : Vertex := fun a b c d => V a d c b
  P.product pair pair a b c d + (2 * P.product direct direct a c d b +
      P.product exchange direct a c d b + P.product direct exchange a c d b) +
    P.product exchange exchange a d c b

/-- **The size of the products in `T2`**, or of any vertex `W` below their symmetrised sum. In each
channel, the products in that channel contribute products of operator norms, and each of the others
contributes `m ^ 2`. -/
theorem Affords.size_products {P : Price} (h : P.Affords V x y z r m l) (hx : x ≤ u) (hy : y ≤ u)
    (hz : z ≤ u) (hm : m ≤ u) (hW : Measurable ↿W)
    (hle : ∀ a b c d, W a b c d ≤ .ofReal (P.δ / 4) * exchangeSum (P.products V) a b c d) :
    Size W (x ^ 2 + 5 * m ^ 2) (2 * (y ^ 2 + y * z + m ^ 2)) (z ^ 2 + 5 * m ^ 2) (6 * r ^ 2)
      (6 * u * r) ((x + 3 * y + 2 * z) * m) ((x + 3 * y + 2 * z) * l) := by
  -- Permute the legs, so that the direct or the exchange channel comes first.
  have hD := h.swap.flip
  --> hD : P.Affords (fun a b c d => V a d b c) y z x r m l
  have hX := h.flip.swap.flip
  --> hX : P.Affords (fun a b c d => V a d c b) z y x r m l
  have hDD := hD.size_product hD hy hy hm
  -- Bound each product in its own channel, permute its legs back, and add.
  --> hDD : Size (fun a b c d => ENNReal.ofReal (P.δ / 2) * exchangeSum (P.product (fun a b c d => V a d b c) fun a b c d => V a d b c) a b c d) (2 * y * y) (2 * m ^ 2) (2 * m ^ 2) (2 * r ^ 2) (2 * u * r) ((y + y) * m) ((y + y) * l)
  have key := ((h.flip.size_product h.flip hx hx hm).add
    (((hDD.add hDD).add (hX.size_product hD hz hy hm)).add
      (hD.size_product hX hy hz hm)).flip.swap).add
    (hX.size_product hX hz hz hm).flip.swap.flip
  refine (LEMul.size (k := 2⁻¹) (fun a b c d _ => (hle ..).trans_eq ?_) (by simp) hW key).mono
    ?_ ?_ ?_ ?_ ?_ ?_ ?_
  --> a b c d : Space;  x✝ : a + b + c + d = 0  ⊢ (long)
  · rw [show P.δ / 4 = 2⁻¹ * (P.δ / 2) by ring, ENNReal.ofReal_mul (by simp),
      ENNReal.ofReal_inv_of_pos two_pos, ENNReal.ofReal_ofNat]
    simp only [exchangeSum, products, Pi.add_apply]
    ring
  --> ⊢ 2⁻¹ * (2 * x * x + (2 * m ^ 2 + 2 * m ^ 2 + 2 * m ^ 2 + 2 * m ^ 2) + 2 * m ^ 2) ≤ x ^ 2 + 5 * m ^ 2
  all_goals exact (ENNReal.inv_mul_le_iff (by simp) (by simp)).2 (le_of_eq (by ring))

end Price

end Jellium

end Jellium.Lower.Kernel.Sharing

section Jellium.Lower.Kernel.Trade

/-!
# Trading a kernel for its square

One use of `T2` bounds the cumulant of a symmetric kernel `w` by that of `P.next w`, which is
quadratic in `w` (`Gas.trade`). We also find the size of `P.next w` (`Price.size_next`).

The two-body terms of that condition are `2 d t + t ∗ t`, where `∗` stands for `channelProducts`.
The simplest choice is `d = √δ` and `t = w / √δ`, which gives

    -Λ w ≤ δ / 2 * ∫ n (1 - n) + (3 ‖w‖² + Λ (w ∗ w)) / (2 δ)

for the cumulant `Λ`. We let the price `d ^ 2 = P.D` depend on the momentum, as `Sharing.lean`
explains.
-/

open MeasureTheory
open scoped ENNReal

namespace Jellium

variable {w : TwoBody}

/-- The absolute value of a kernel, with all momenta outgoing. -/
noncomputable def vertex (w : TwoBody) : Vertex := fun a b c d => ‖w a b (-c) (-d)‖ₑ

/-- The absolute value inherits the symmetries of the kernel. -/
theorem IsSymmetric.vertex (h : IsSymmetric w) : IsSymmetric (vertex w) where
  swap _ _ _ _ := congrArg _ (h.swap ..)
  comm a b c d := congrArg enorm (by rw [← h.even, neg_neg, neg_neg, h.comm])
  even _ _ _ _ := congrArg _ (h.even ..)

theorem measurable_vertex (h : Measurable ↿w) : Measurable ↿(vertex w) := by unfold vertex; /-> ⊢ Measurable ↿fun a b c d => ‖w a b (-c) (-d)‖ₑ -/ fun_prop

/-- An integral over the shell is nonnegative if its integrand is, once it is summed over the eight
ways to exchange the outgoing momenta, the incoming momenta and the two pairs. -/
theorem HasIntegral.nonneg_of_exchangeSum {x : ℝ} (h : HasIntegral (onShell w) x)
    (h0 : ∀ a b c d, 0 ≤ exchangeSum w a b c d + exchangeSum w a b d c) : 0 ≤ x := by
  have h := h.add
    (h.comp (fun k => (k.2.1 + k.2.2 - k.1, k.2.2, k.2.1)) fun k => by simp [add_comm])
  --> h : HasIntegral (fun x => onShell w x + onShell w (x.2.1 + x.2.2 - x.1, x.2.2, x.2.1)) (x + x)
  have h := h.add (h.comp (fun k => (k.2.2, k.2.1 + k.2.2 - k.1, k.1)) fun k => by simp)
  --> h : HasIntegral (fun x => … + (onShell w (x.2.2, x.2.1 + x.2.2 - x.1, x.1) + onShell w ((x.2.2, x.2.1 + x.2.2 - x.1, x.1).2.1 + (x.2.2, x.2.1 + x.2.2 - x.1, x.1).2.2 - (x.2.2, x.2.1 + x.2.2 - x.1, x.1).1, (x.2.2, x.2.1 + x.2.2 - x.1, x.1).2.2, (x.2.2, x.2.1 + x.2.2 - x.1, x.1).2.1))) (x + x + (x + x))
  have key := (h.add (h.comp fun k => (k.1, k.2.2, k.2.1))).nonneg fun (b, c, d) => by
    --> x✝ : Triple;  b c d : Space  ⊢ (long)
    simpa [exchangeSum, onShell, add_comm d c] using h0 (c + d - b) b c d
  --> key : 0 ≤ x + x + (x + x) + (x + x + (x + x))
  linarith

namespace Price

variable (P : Price)

/-- The cubic kernel `t` of `T2`. We choose it so that `√D * t` becomes `w` when it is averaged over
the four legs. -/
noncomputable def cubic (w : TwoBody) : Triple → ℝ :=
  onShell fun a b c d => P.share a b c d * w a b c d

/-- The kernel that is left after one use of `T2`. For a constant price it is the symmetric part of
`-w ∗ w`, whatever that price. -/
noncomputable def next (w : TwoBody) : TwoBody := fun a b c d =>
  -(P.δ / 4) * exchangeSum (channelProducts 2 (P.cubic w)) a b c d

/-- The shares of the four legs add up to 1. -/
theorem exchangeSum_share (a b c d) :
    exchangeSum (fun a b c d => √(P.D a) * P.share a b c d) a b c d = 4 := by
  simp only [exchangeSum, share, mul_div, mul_left_comm _ (4 : ℝ),
    Real.mul_self_sqrt (P.D_pos _).le]
  --> ⊢ 4 * P.D a / (P.D a + P.D b + P.D c + P.D d) + 4 * P.D b / (P.D b + P.D a + P.D d + P.D c) + (4 * P.D c / (P.D c + P.D d + P.D a + P.D b) + 4 * P.D d / (P.D d + P.D c + P.D b + P.D a)) = 4
  linear_combination 4 * div_self (a := P.D a + P.D b + P.D c + P.D d)
    (by linarith [P.D_pos a, P.D_pos b, P.D_pos c, P.D_pos d])

theorem share_sq_le (a b c d) : P.share a b c d ^ 2 ≤ √(P.D a) * P.share a b c d / P.δ := by
  rw [sq, mul_div_right_comm, ← mul_div_mul_left _ P.δ four_ne_zero]
  --> ⊢ P.share a b c d * P.share a b c d ≤ 4 * √(P.D a) / (4 * P.δ) * P.share a b c d
  exact mul_le_mul_of_nonneg_right (div_le_div_of_nonneg_left (by positivity) (by linarith [P.pos])
    (by linarith [P.le a, P.le b, P.le c, P.le d])) (P.share_nonneg ..)

theorem exchangeSum_share_sq_le (a b c d) :
    exchangeSum (fun a b c d => P.share a b c d ^ 2) a b c d ≤ 4 / P.δ := by
  simp only [← P.exchangeSum_share a b c d, exchangeSum, add_div]
  --> ⊢ P.share a b c d ^ 2 + P.share b a d c ^ 2 + (P.share c d a b ^ 2 + P.share d c b a ^ 2) ≤ √(P.D a) * P.share a b c d / P.δ + √(P.D b) * P.share b a d c / P.δ + (√(P.D c) * P.share c d a b / P.δ + √(P.D d) * P.share d c b a / P.δ)
  gcongr ?_ + ?_ + (?_ + ?_) <;> apply share_sq_le

theorem decays_cubic (h : IsKernel w) : Decays (P.cubic w) :=
  h.bdd_mul (g := onShell P.share)
    (fun _ => Real.abs_le_sqrt <|
      le_trans (le_add_of_le_of_nonneg (le_add_of_nonneg_right (sq_nonneg _)) (by positivity))
        (P.exchangeSum_share_sq_le ..))
    (by unfold onShell share; /-> ⊢ Measurable fun k => 4 * √(P.D (k.2.1 + k.2.2 - k.1)) / (P.D (k.2.1 + k.2.2 - k.1) + P.D k.1 + P.D k.2.1 + P.D k.2.2) -/ fun_prop)

theorem isKernel_next (h : IsKernel w) : IsKernel (P.next w) :=
  (isKernel_exchangeSum (P.decays_cubic h).channelProducts).const_mul _

theorem measurable_next (h : IsKernel w) : Measurable ↿(P.next w) := by
  obtain ⟨hP, hX⟩ := (P.decays_cubic h).productDensity 2
  --> hP : Decays fun x => productDensity 2 (P.cubic w) x.1.1 x.1.2.1 x.1.2.2.1 x.1.2.2.2 x.2
  --> hX : ∀ (a b c d : Space), channelProducts 2 (P.cubic w) a b c d = ∫ (p : Space), productDensity 2 (P.cubic w) a b c d p
  have : Measurable ↿(channelProducts 2 (P.cubic w)) := by
    simpa only [← hX] using! hP.integral.measurable
  unfold next exchangeSum
  --> ⊢ Measurable ↿fun a b c d => -(P.δ / 4) * (channelProducts 2 (P.cubic w) a b c d + channelProducts 2 (P.cubic w) b a d c + (channelProducts 2 (P.cubic w) c d a b + channelProducts 2 (P.cubic w) d c b a))
  generalize channelProducts 2 (P.cubic w) = X at this
  --> X : TwoBody;  this : Measurable ↿X
  --> ⊢ Measurable ↿fun a b c d => -(P.δ / 4) * (X a b c d + X b a d c + (X c d a b + X d c b a))
  fun_prop

theorem channelProducts_even (h : IsSymmetric w) (a b c d) :
    channelProducts 2 (P.cubic w) (-a) (-b) (-c) (-d) = channelProducts 2 (P.cubic w) a b c d := by
  have ht (b c d) : P.cubic w (-b, -c, -d) = P.cubic w (b, c, d) := by
    simp only [cubic, onShell, ← neg_add, ← neg_sub', share, P.even, h.even]
  unfold channelProducts
  refine congr($(?_) + (2 * $(?_) - $(?_) - $(?_)) - $(?_)) <;>
    exact (integral_neg_eq_self ..).symm.trans (by simp only [ht])

theorem isSymmetric_next (h : IsSymmetric w) : IsSymmetric (P.next w) := by
  constructor <;> intros <;> simp only [next, exchangeSum, P.channelProducts_even h] <;> ring

/-- By the triangle inequality, the two-body part of a cubic square lies below six products of the
modulus of its vertex. -/
theorem vertex_channelProducts_le (h : IsSymmetric w) (a b c d) :
    vertex (channelProducts 2 (P.cubic w)) a b c d ≤ P.products (vertex w) a b c d := by
  have ht {a b c d} (e : c + d - b = a) :
      ‖P.cubic w (b, c, d)‖ₑ = .ofReal (P.share a b c d) * ‖w a b c d‖ₑ := by
    rw [← e, ← Real.enorm_of_nonneg (P.share_nonneg ..), ← enorm_mul]
    --> ⊢ ‖P.cubic w (b, c, d)‖ₑ = ‖P.share (c + d - b) b c d * w (c + d - b) b c d‖ₑ
    rfl
  -- The contracted momentum `p` can be any of the three arguments of the cubic kernel. These give
  -- the vertex in its three channels.
  have h1 (a b p) : ‖P.cubic w (-p, a, b)‖ₑ = P.part (fun a b c d => vertex w a b d c) a b p := by
    rw [ht (a := -(-(a + b) - p)) (by abel), h.comm]
    --> ⊢ ENNReal.ofReal (P.share (-(-(a + b) - p)) (-p) a b) * ‖w a b (-(-(a + b) - p)) (-p)‖ₑ = …
    simp only [part, share, P.even, vertex]
  have h2 (a c p) : ‖P.cubic w (a, -p, c)‖ₑ =
      P.part (fun a b c d => vertex w a d b c) a (-c) p := by
    rw [ht (a := -(a + -c) - p) (by abel), h.swap]
    --> ⊢ ENNReal.ofReal (P.share (-(a + -c) - p) a (-p) c) * ‖w a (-(a + -c) - p) c (-p)‖ₑ = …
    simp only [part, share, P.even, vertex, neg_neg, add_right_comm _ _ (P.D p)]
  have h3 (a c p) : ‖P.cubic w (a, c, -p)‖ₑ =
      P.part (fun a b c d => vertex w a d c b) a (-c) p := by
    rw [ht (a := -(a + -c) - p) (by abel), h.swap]
    --> ⊢ ENNReal.ofReal (P.share (-(a + -c) - p) a c (-p)) * ‖w a (-(a + -c) - p) (-p) c‖ₑ = …
    simp only [part, share, P.even, vertex, neg_neg, add_right_comm _ _ (P.D p)]
  grw [vertex, channelProducts, enorm_sub_le, enorm_add_le, enorm_sub_le, enorm_sub_le, enorm_mul,
    show ‖(2 : ℝ)‖ₑ = 2 from Real.enorm_natCast 2]
  --> ⊢ ‖∫ (p : Space), P.cubic w (p, a, b) * P.cubic w (p, -c, -d)‖ₑ + (2 * ‖∫ (p : Space), P.cubic w (-d, p, b) * P.cubic w (a, p, -c)‖ₑ + ‖∫ (p : Space), P.cubic w (-d, p, b) * P.cubic w (a, -c, p)‖ₑ + ‖∫ (p : Space), P.cubic w (-d, b, p) * P.cubic w (a, p, -c)‖ₑ) + ‖∫ (p : Space), P.cubic w (-c, b, p) * P.cubic w (a, -d, p)‖ₑ ≤ P.products (vertex w) a b c d
  dsimp only [products]
  gcongr <;> refine (enorm_integral_le_lintegral_enorm _).trans_eq
      ((lintegral_neg_eq_self _).symm.trans (lintegral_congr fun p => ?_)) <;>
    simp only [enorm_mul, h1 _ _ p, h2 _ _ p, h3 _ _ p, neg_neg, mul_comm]

/-- The norms of the next kernel are quadratic in those of `w`. Here `u` is a common bound on `x`,
`y`, `z` and `m`. -/
theorem size_next {x y z r m l u} (hs : IsSymmetric w) (hw : IsKernel w)
    (h : P.Affords (vertex w) x y z r m l) (hx : x ≤ u) (hy : y ≤ u) (hz : z ≤ u) (hm : m ≤ u) :
    (vertex (P.next w)).Size (x ^ 2 + 5 * m ^ 2) (2 * (y ^ 2 + y * z + m ^ 2)) (z ^ 2 + 5 * m ^ 2)
      (6 * r ^ 2) (6 * u * r) ((x + 3 * y + 2 * z) * m) ((x + 3 * y + 2 * z) * l) := by
  refine h.size_products hx hy hz hm (measurable_vertex (P.measurable_next hw)) fun a b c d => ?_
  --> a b c d : Space
  --> ⊢ vertex (P.next w) a b c d ≤ ENNReal.ofReal (P.δ / 4) * exchangeSum (P.products (vertex w)) a b c d
  rw [vertex, next, enorm_mul, enorm_neg, Real.enorm_of_nonneg (by linarith [P.pos]), exchangeSum,
    ← P.channelProducts_even hs (-c), ← P.channelProducts_even hs (-d), neg_neg, neg_neg]
  --> ⊢ ENNReal.ofReal (P.δ / 4) * ‖channelProducts 2 (P.cubic w) a b (-c) (-d) + channelProducts 2 (P.cubic w) b a (-d) (-c) + (channelProducts 2 (P.cubic w) c d (-a) (-b) + channelProducts 2 (P.cubic w) d c (-b) (-a))‖ₑ ≤ …
  grw [enorm_add_le, enorm_add_le, enorm_add_le, exchangeSum]
  --> ⊢ ENNReal.ofReal (P.δ / 4) * (‖…‖ₑ + ‖…‖ₑ + (‖…‖ₑ + ‖…‖ₑ)) ≤ ENNReal.ofReal (P.δ / 4) * (P.products (vertex w) a b c d + P.products (vertex w) b a d c + (P.products (vertex w) c d a b + P.products (vertex w) d c b a))
  gcongr <;> exact P.vertex_channelProducts_le hs ..

/-- The four legs act as resistors in parallel, so sharing costs no more than if all had the least
price `δ`. -/
theorem integral_cubic_le (hs : IsSymmetric w) (hw : IsKernel w) :
    ∫ k, P.cubic w k * spinTrace 2 (P.cubic w) k ≤
      P.δ⁻¹ * ∫ k, onShell w k * spinTrace 2 (onShell w) k := by
  have ht := P.decays_cubic hw
  --> ht : Decays (P.cubic w)
  have h := ((hw.mul (hw.spinTrace (ν := 2))).hasIntegral.const_mul P.δ⁻¹).sub
    (ht.mul (ht.spinTrace (ν := 2))).hasIntegral
  --> h : HasIntegral (fun x => P.δ⁻¹ * (onShell w x * spinTrace 2 (onShell w) x) - P.cubic w x * spinTrace 2 (P.cubic w) x) ((P.δ⁻¹ * ∫ (x : Triple), onShell w x * spinTrace 2 (onShell w) x) - ∫ (x : Triple), P.cubic w x * spinTrace 2 (P.cubic w) x)
  refine sub_nonneg.1 (HasIntegral.nonneg_of_exchangeSum
    (w := fun a b c d => (P.δ⁻¹ - P.share a b c d ^ 2) * (w a b c d * (2 * w a b c d - w a b d c)))
    ?_ fun a b c d => ?_)
  --> ⊢ HasIntegral (onShell fun a b c d => (P.δ⁻¹ - P.share a b c d ^ 2) * (w a b c d * (2 * w a b c d - w a b d c))) ((P.δ⁻¹ * …) - ∫ (k : Triple), P.cubic w k * spinTrace 2 (P.cubic w) k)
  · convert h using 2 with k
    --> k : Triple  ⊢ onShell (fun a b c d => …) k = P.δ⁻¹ * (onShell w k * spinTrace 2 (onShell w) k) - …
    simp only [onShell, cubic, spinTrace, share, add_comm k.2.2]
    ring
  --> a b c d : Space
  --> ⊢ 0 ≤ exchangeSum (fun a b c d => (P.δ⁻¹ - P.share a b c d ^ 2) * (w a b c d * (2 * w a b c d - w a b d c))) a b c d + exchangeSum (fun a b c d => (P.δ⁻¹ - P.share a b c d ^ 2) * (w a b c d * (2 * w a b c d - w a b d c))) a b d c
  · have key := P.exchangeSum_share_sq_le a b c d
    --> key : exchangeSum (fun a b c d => P.share a b c d ^ 2) a b c d ≤ 4 / P.δ
    simp only [exchangeSum, hs.swap a b, hs.comm a b, hs.rev a b, share] at key ⊢
    --> key : (4 * √(P.D a) / (P.D a + P.D b + P.D c + P.D d)) ^ 2 + (4 * √(P.D b) / (P.D b + P.D a + P.D d + P.D c)) ^ 2 + ((4 * √(P.D c) / (P.D c + P.D d + P.D a + P.D b)) ^ 2 + (4 * √(P.D d) / (P.D d + P.D c + P.D b + P.D a)) ^ 2) ≤ 4 / P.δ
    --> ⊢ (long)
    linear_combination (w a b c d ^ 2 + w a b d c ^ 2 + (w a b c d - w a b d c) ^ 2) * key

end Price

/-- **One use of `T2`.** It bounds the cumulant of `w` by the price of the fluctuations `n (1 - n)`,
the squared norm of `w`, and the cumulant of a kernel that is quadratic in `w`. -/
theorem Gas.trade {F : ℝ} (G : Gas 2 F) (P : Price) (hs : IsSymmetric w) (hw : IsKernel w) :
    -G.cumulant w ≤ (∫ k, P.D k * G.variance k) / 2 +
      ((∫ k, onShell w k * spinTrace 2 (onShell w) k) + -G.cumulant (P.next w)) / (2 * P.δ) := by
  obtain ⟨C, hC⟩ := P.bounded
  --> C : ℝ;  hC : ∀ (k : Space), P.D k ≤ C
  have hd (k) : |√(P.D k)| ≤ √C := by grw [abs_of_nonneg (Real.sqrt_nonneg _), hC]
  have ht := P.decays_cubic hw
  -- Apply the condition with `d = √D`.
  --> ht : Decays (P.cubic w)
  have key := G.cumulant_T2 ht ⟨by fun_prop, _, hd⟩
  -- The cumulant sees only the symmetric part of `d t`, which is `w`.
  --> key : 0 ≤ (((∫ (k : Space), √(P.D k) ^ 2 * G.variance k) + ∫ (k : Triple), P.cubic w k * spinTrace 2 (P.cubic w) k) + 2 * G.cumulant fun k₁ k₂ k₃ k₄ => √(P.D k₁) * P.cubic w (k₂, k₃, k₄)) + G.cumulant (channelProducts 2 (P.cubic w))
  have hlinear := G.cumulant_exchangeSum (w := fun a b c d => √(P.D a) * P.cubic w (b, c, d))
    (ht.bdd_mul fun k => hd (k.2.1 + k.2.2 - k.1))
  --> hlinear : G.cumulant (exchangeSum fun a b c d => √(P.D a) * P.cubic w (b, c, d)) = 4 * G.cumulant fun a b c d => √(P.D a) * P.cubic w (b, c, d)
  rw [G.cumulant_congr (w := fun a b c d => 4 * w a b c d), cumulant_const_mul] at hlinear
  --> hlinear : 4 * G.cumulant w = 4 * G.cumulant fun a b c d => √(P.D a) * P.cubic w (b, c, d)
  · simp only [Real.sq_sqrt (P.D_pos _).le] at key
    --> key : 0 ≤ (((∫ (k : Space), P.D k * G.variance k) + …) + …) + …
    unfold Price.next
    --> ⊢ -G.cumulant w ≤ … + (… + -G.cumulant fun a b c d => -(P.δ / 4) * exchangeSum (channelProducts 2 (P.cubic w)) a b c d) / (2 * P.δ)
    rw [cumulant_const_mul, G.cumulant_exchangeSum ht.channelProducts]
    --> ⊢ -G.cumulant w ≤ … + (… + -(-(P.δ / 4) * (4 * G.cumulant (channelProducts 2 (P.cubic w))))) / (2 * P.δ)
    linear_combination key / 2 - hlinear / 4 + P.integral_cubic_le hs hw / 2 -
      G.cumulant (channelProducts 2 (P.cubic w)) / 2 * div_self P.pos.ne'
  --> ⊢ ∀ (a b c d : Space), a + b = c + d → exchangeSum (fun a b c d => √(P.D a) * P.cubic w (b, c, d)) a b c d = 4 * w a b c d
  · intro a b c d e
    --> a b c d : Space;  e : a + b = c + d
    have h {a b c d} (e : a + b = c + d) : P.cubic w (b, c, d) = P.share a b c d * w a b c d := by
      simp [Price.cubic, onShell, ← e]
    have e' : b + a = d + c := by rw [add_comm, e, add_comm]
    simp only [← P.exchangeSum_share a b c d, exchangeSum, h e, h e', h e.symm, h e'.symm,
      hs.swap a b, hs.comm a b, hs.rev a b]
    --> ⊢ √(P.D a) * (P.share a b c d * w a b c d) + √(P.D b) * (P.share b a d c * w a b c d) + (√(P.D c) * (P.share c d a b * w a b c d) + √(P.D d) * (P.share d c b a * w a b c d)) = (√(P.D a) * P.share a b c d + √(P.D b) * P.share b a d c + (√(P.D c) * P.share c d a b + √(P.D d) * P.share d c b a)) * w a b c d
    ring

end Jellium

end Jellium.Lower.Kernel.Trade

section Jellium.Lower.Kernel.Residual

/-!
# The cost of a small two-body remainder

A numerical certificate cancels the two-body terms only approximately. What is left is a small
kernel `w`, and we need a bound on its mean that is proportional to its norm, with no assumption of
locality.

`T2` trades `w` for its square, whose norms are controlled by the squares of the norms of `w`. So it
can be used again and again, and the costs form a geometric series (`Gas.residualLE_geometric`). The
constant is better if the first few steps are made one at a time (`Gas.abs_cumulant_le` and
`Gas.ResidualLE.step`).

The norm in `L²` alone can't suffice, because a superconductor or a density wave has correlations
that are concentrated on a single total momentum of one channel.

So the bounds also depend on the operator norms `x`, `y` and `z` of `Norms.lean`. The gas has two
states of spin here.
-/

open MeasureTheory Filter Topology
open scoped ENNReal NNReal

namespace Jellium

variable {w : TwoBody}

/-- The squared norm at one fixed momentum decays with that momentum, and is the same whether we
integrate in `ℝ` or in `ℝ≥0∞`. -/
theorem Decays.sq_integrals {f : Triple → ℝ} (h : Decays f) :
    Decays (fun k => ∫ p, ∫ q, f (k, p, q) ^ 2) ∧
    ∀ k, ∫⁻ p, ∫⁻ q, ‖f (k, p, q)‖ₑ ^ 2 = .ofReal (∫ p, ∫ q, f (k, p, q) ^ 2) := by
  have h2 := (h.mul h).comp fun k : (Space × Space) × Space => (k.1.1, k.1.2, k.2)
  --> h2 : Decays fun x => f (x.1.1, x.1.2, x.2) * f (x.1.1, x.1.2, x.2)
  simp only [← sq] at h2
  --> h2 : Decays fun x => f (x.1.1, x.1.2, x.2) ^ 2
  refine ⟨h2.integral.integral, fun k => ?_⟩
  --> k : Space
  rw [ofReal_integral_eq_lintegral_ofReal (h2.integral.slice k).integrable
    (.of_forall fun _ => by positivity)]
  --> ⊢ … = ∫⁻ (x : Space), ENNReal.ofReal (∫ (p : Space), f (((k, x), p).1.1, ((k, x), p).1.2, ((k, x), p).2) ^ 2) ∂volume
  refine lintegral_congr fun p => ?_
  --> p : Space
  --> ⊢ ∫⁻ (q : Space), ‖f (k, p, q)‖ₑ ^ 2 = ENNReal.ofReal (∫ (p_1 : Space), f (((k, p), p_1).1.1, ((k, p), p_1).1.2, ((k, p), p_1).2) ^ 2)
  rw [ofReal_integral_eq_lintegral_ofReal (h2.slice (k, p)).integrable
    (.of_forall fun _ => sq_nonneg _)]
  --> ⊢ ∫⁻ (q : Space), ‖f (k, p, q)‖ₑ ^ 2 = ∫⁻ (x : Space), ENNReal.ofReal (f (((k, p), x).1.1, ((k, p), x).1.2, ((k, p), x).2) ^ 2) ∂volume
  simp only [← enorm_pow, Real.enorm_of_nonneg (sq_nonneg _)]

/-- The integral of `w ^ 2` over the shell, with one momentum fixed. -/
noncomputable def legNorm (w : TwoBody) (k : Space) : ℝ := ∫ p, ∫ q, w (p + q - k) k p q ^ 2

theorem legNorm_nonneg (w : TwoBody) (k : Space) : 0 ≤ legNorm w k := by unfold legNorm; /-> ⊢ 0 ≤ ∫ (p : Space) (q : Space), w (p + q - k) k p q ^ 2 -/ positivity

theorem decays_legNorm (hw : IsKernel w) : Decays (legNorm w) := hw.sq_integrals.1

/-- By symmetry, it doesn't matter which of the four momenta of a kernel is held fixed. -/
theorem marginal_vertex (hs : IsSymmetric w) (hw : IsKernel w) (hm : Measurable ↿(vertex w)) (k) :
    (vertex w).marginal k = .ofReal (legNorm w k) := by
  refine .trans ?_ (hw.sq_integrals.2 k)
  --> ⊢ (vertex w).marginal k = ∫⁻ (p : Space) (q : Space), ‖onShell w (k, p, q)‖ₑ ^ 2
  rw [← Vertex.marginal_flip, ← Vertex.marginal_swap (by generalize vertex w = V at hm; /-> V : Vertex;  hm : Measurable ↿V  ⊢ Measurable ↿fun a b c d => V a b d c -/ fun_prop),
    ← Vertex.marginal_flip]
  --> ⊢ Vertex.marginal (fun a b c d => vertex w a d c b) k = ∫⁻ (p : Space) (q : Space), ‖onShell w (k, p, q)‖ₑ ^ 2
  refine (lintegral_neg_eq_self _).symm.trans (lintegral_congr fun p =>
    (lintegral_neg_eq_self _).symm.trans (lintegral_congr fun q => ?_))
  --> p q : Space
  --> ⊢ (fun a b c d => vertex w a d c b) k (-p) (-q) (-(k + -p) - -q) ^ 2 = ‖onShell w (k, p, q)‖ₑ ^ 2
  simp only [vertex, neg_neg, onShell, hs.swap k _ q p]
  --> ⊢ ‖w k (-(k + -p) - -q) q p‖ₑ ^ 2 = ‖w k (p + q - k) q p‖ₑ ^ 2
  congr 3
  --> ⊢ -(k + -p) - -q = p + q - k
  abel

/-- The norm of the vertex is that of the kernel. -/
theorem lintegral_marginal_vertex_le_iff (hs : IsSymmetric w) (hw : IsKernel w)
    (hm : Measurable ↿(vertex w)) (l : ℝ≥0) :
    ∫⁻ k, (vertex w).marginal k ≤ l ^ 2 ↔ ∫ k, legNorm w k ≤ l ^ 2 := by
  simp only [marginal_vertex hs hw hm,
    ← ofReal_integral_eq_lintegral_ofReal
      (decays_legNorm hw).integrable (ae_of_all volume (legNorm_nonneg w))]
  --> ⊢ ENNReal.ofReal (∫ (x : Space), legNorm w x ∂volume) ≤ ↑l ^ 2 ↔ ∫ (x : Space), legNorm w x ≤ ↑l ^ 2
  exact ENNReal.ofReal_le_coe (b := l ^ 2)

/-- The sum over spins has norm at most 3. -/
theorem integral_spinTrace_le (hw : IsKernel w) :
    ∫ k, onShell w k * spinTrace 2 (onShell w) k ≤ 3 * ∫ k, legNorm w k := by
  have h := ((hw.mul hw).const_mul 3).iterated.sub (hw.mul (hw.spinTrace (ν := 2))).hasIntegral
  --> h : HasIntegral (fun x => 3 * (onShell w x * onShell w x) - onShell w x * spinTrace 2 (onShell w) x) ((∫ (a : Space) (b : Space) (c : Space), 3 * (onShell w (a, b, c) * onShell w (a, b, c))) - ∫ (x : Triple), onShell w x * spinTrace 2 (onShell w) x)
  have key := (h.add (h.comp fun k => (k.1, k.2.2, k.2.1))).nonneg fun (a, b, c) => by
    --> x✝ : Triple;  a b c : Space
    --> ⊢ 0 ≤ 3 * (onShell w (a, b, c) * onShell w (a, b, c)) - onShell w (a, b, c) * spinTrace 2 (onShell w) (a, b, c) + (3 * (onShell w ((a, b, c).1, (a, b, c).2.2, (a, b, c).2.1) * onShell w ((a, b, c).1, (a, b, c).2.2, (a, b, c).2.1)) - onShell w ((a, b, c).1, (a, b, c).2.2, (a, b, c).2.1) * spinTrace 2 (onShell w) ((a, b, c).1, (a, b, c).2.2, (a, b, c).2.1))
    simp only [spinTrace]
    --> ⊢ 0 ≤ … - onShell w (a, b, c) * (2 * onShell w (a, b, c) - onShell w (a, c, b)) + (3 * (onShell w (a, c, b) * onShell w (a, c, b)) - onShell w (a, c, b) * (2 * onShell w (a, c, b) - onShell w (a, b, c)))
    linarith [sq_nonneg (onShell w (a, b, c) + onShell w (a, c, b))]
  --> key : 0 ≤ ((∫ (a : Space) (b : Space) (c : Space), 3 * (onShell w (a, b, c) * onShell w (a, b, c))) - ∫ (x : Triple), onShell w x * spinTrace 2 (onShell w) x) + ((∫ (a : Space) (b : Space) (c : Space), 3 * (onShell w (a, b, c) * onShell w (a, b, c))) - ∫ (x : Triple), onShell w x * spinTrace 2 (onShell w) x)
  simp only [integral_const_mul, ← sq] at key
  --> key : 0 ≤ ((3 * ∫ (a : Space) (a_1 : Space) (a_2 : Space), onShell w (a, a_1, a_2) ^ 2) - …) + ((3 * ∫ (a : Space) (a_1 : Space) (a_2 : Space), onShell w (a, a_1, a_2) ^ 2) - …)
  exact sub_nonneg.1 (nonneg_add_self_iff.1 key)

/-- The same price at every momentum. -/
def Price.const {δ : ℝ} (hδ : 0 < δ) : Price :=
  ⟨fun _ => δ, δ, hδ, fun _ => le_rfl, fun _ => rfl, measurable_const, δ, fun _ => le_rfl⟩

/-- A constant price damps nothing. -/
theorem Price.const_affords {δ : ℝ} (hδ : 0 < δ) {x y z s r m l} (hs : IsSymmetric w)
    (h : (vertex w).Size x y z s r m l) : (const hδ).Affords (vertex w) x y z r m l :=
  ⟨h.mono le_rfl le_rfl le_rfl le_top le_rfl le_top le_rfl, hs.vertex,
    by simpa [const, ← two_mul, hδ.ne'] using h.marginal_le⟩

/-! ### Kernels that can be traded forever -/

/-- A class of bounded kernels of bounded support, which is closed under `T2`. The momenta are at
most `L`, the operator norms and the norms with one momentum fixed are at most `y`, and the whole
norm is at most `l`. The numbers `L` and `R` only ensure that a remainder tends to zero, and don't
enter the bound. -/
structure IsTame (w : TwoBody) (L : ℝ) (R y l : ℝ≥0) : Prop where
  symm : IsSymmetric w
  support a b c d : L < ‖a‖ ∨ L < ‖b‖ ∨ L < ‖c‖ ∨ L < ‖d‖ → w a b c d = 0
  isKernel : IsKernel w
  size : (vertex w).Size y y y (y * R ^ 2) (y * R) y l

/-- One trade makes six products, each at most `y` times as large as the kernel. So after dividing
by `6 y` we are back in the same class, and can trade again. -/
theorem IsTame.next {L R y l δ} (h : IsTame w L R y l) (hy : 0 < y) (hδ : 0 < δ) :
    IsTame (fun a b c d => ((6 * y)⁻¹ : ℝ≥0) * (Price.const hδ).next w a b c d) L R y l := by
  have hsize := Price.size_next _ h.symm h.isKernel (Price.const_affords hδ h.symm h.size)
    le_rfl le_rfl le_rfl le_rfl
  --> hsize : (vertex ((Price.const hδ).next w)).Size (↑y ^ 2 + 5 * ↑y ^ 2) (2 * (↑y ^ 2 + ↑y * ↑y + ↑y ^ 2)) (↑y ^ 2 + 5 * ↑y ^ 2) (6 * (↑y * ↑R) ^ 2) (6 * ↑y * (↑y * ↑R)) ((↑y + 3 * ↑y + 2 * ↑y) * ↑y) ((↑y + 3 * ↑y + 2 * ↑y) * ↑l)
  generalize Price.const hδ = P at *
  --> P : Price
  --> hsize : (vertex (P.next w)).Size (↑y ^ 2 + 5 * ↑y ^ 2) (2 * (↑y ^ 2 + ↑y * ↑y + ↑y ^ 2)) (↑y ^ 2 + 5 * ↑y ^ 2) (6 * (↑y * ↑R) ^ 2) (6 * ↑y * (↑y * ↑R)) ((↑y + 3 * ↑y + 2 * ↑y) * ↑y) ((↑y + 3 * ↑y + 2 * ↑y) * ↑l)
  --> ⊢ IsTame (fun a b c d => ↑(6 * y)⁻¹ * P.next w a b c d) L R y l
  have hs := P.isSymmetric_next h.symm
  --> hs : IsSymmetric (P.next w)
  refine ⟨⟨fun _ _ _ _ => by rw [hs.swap], fun _ _ _ _ => by rw [hs.comm],
      fun _ _ _ _ => by rw [hs.even]⟩,
    fun a b c d hL => ?_, (P.isKernel_next h.isKernel).const_mul _, ?_⟩
  -- Each outer leg of a product is a leg of one of its factors, so the support doesn't grow.
  --> a b c d : Space;  hL : L < ‖a‖ ∨ L < ‖b‖ ∨ L < ‖c‖ ∨ L < ‖d‖  ⊢ ↑(6 * y)⁻¹ * P.next w a b c d = 0
  · have ht {k} (hk : L < ‖k‖) (p q) :
        P.cubic w (k, p, q) = 0 ∧ P.cubic w (p, k, q) = 0 ∧ P.cubic w (p, q, k) = 0 := by
      simp [Price.cubic, onShell, h.support, hk]
    obtain hk | hk | hk | hk := hL <;> simp only [Price.next, exchangeSum, channelProducts, ht hk,
      mul_zero, zero_mul, integral_zero, sub_zero, add_zero]
  --> ⊢ (vertex fun a b c d => ↑(6 * y)⁻¹ * P.next w a b c d).Size (↑y) (↑y) (↑y) (↑y * ↑R ^ 2) (↑y * ↑R) ↑y ↑l
  · apply (Vertex.LEMul.size (k := ((6 * y)⁻¹ : ℝ≥0))
      (fun _ _ _ _ _ => by simp only [vertex, enorm_mul, NNReal.enorm_eq, le_refl])
      ENNReal.coe_ne_top
      (measurable_vertex (by exact (P.measurable_next h.isKernel).const_mul _)) hsize).mono
    --> ⊢ ↑(6 * y)⁻¹ * (↑y ^ 2 + 5 * ↑y ^ 2) ≤ ↑y
    all_goals
      norm_cast
      exact (inv_mul_le_iff₀ (by positivity)).2 (le_of_eq (by ring))

/-- The kernels of one class share an exponential bound. -/
theorem IsTame.abs_le {L R y l} (h : IsTame w L R y l) (k : Triple) :
    |onShell w k| ≤ y * R ^ 2 * Real.exp L * Real.exp (-1 * ‖k‖) := by
  refine abs_le_exp_of_support ?_ fun hk => ?_
  --> ⊢ |onShell w k| ≤ ↑y * ↑R ^ 2
  · have key := h.size.le (k.2.1 + k.2.2 - k.1) k.1 (-k.2.1) (-k.2.2) (by abel)
    --> key : vertex w (k.2.1 + k.2.2 - k.1) k.1 (-k.2.1) (-k.2.2) ≤ ↑y * ↑R ^ 2
    rw [vertex, neg_neg, neg_neg] at key
    --> key : ‖w (k.2.1 + k.2.2 - k.1) k.1 k.2.1 k.2.2‖ₑ ≤ ↑y * ↑R ^ 2
    exact enorm_le_coe (r := y * R ^ 2).1 key
  --> hk : onShell w k ≠ 0  ⊢ ‖k‖ ≤ L
  · simpa only [norm_prod_le_iff, not_or, not_lt] using (not_or.1 (mt (h.support _ _ _ _) hk)).2

/-- Cutting a kernel off makes it tame. -/
theorem exists_isTame {y l : ℝ≥0} (hs : IsSymmetric w) (hw : IsKernel w) (hy : 0 < y)
    (h : (vertex w).Size y y y ⊤ ⊤ y l) (L : ℝ) :
    ∃ R, IsTame (fun a b c d => if ‖a‖ + ‖b‖ + (‖c‖ + ‖d‖) ≤ L then w a b c d else 0) L R y l := by
  set v : TwoBody := fun a b c d => if ‖a‖ + ‖b‖ + (‖c‖ + ‖d‖) ≤ L then w a b c d else 0
  --> ⊢ ∃ R, IsTame v L R y l
  have hzero (a b c d) (hL : L < ‖a‖ ∨ L < ‖b‖ ∨ L < ‖c‖ ∨ L < ‖d‖) : v a b c d = 0 :=
    ite_eq_right (by have := @norm_nonneg Space _; /-> a b c d : Space;  hL : L < ‖a‖ ∨ L < ‖b‖ ∨ L < ‖c‖ ∨ L < ‖d‖;  this : ∀ (a : Space), 0 ≤ ‖a‖  ⊢ ¬‖a‖ + ‖b‖ + (‖c‖ + ‖d‖) ≤ L -/ grind)
  have hv : IsKernel v := by
    simpa only [boole_mul] using! hw.bdd_mul (D := 1)
      (g := onShell fun a b c d => if ‖a‖ + ‖b‖ + (‖c‖ + ‖d‖) ≤ L then 1 else 0) (by grind)
      (.ite (measurableSet_le (by fun_prop) measurable_const) measurable_const measurable_const)
  -- The cutoff can only lower the norms that were finite.
  have hsize := h.of_le (V := vertex v) (by
      --> ⊢ Measurable ↿(vertex v)
      unfold vertex
      --> ⊢ Measurable ↿fun a b c d => ‖v a b (-c) (-d)‖ₑ
      simp only [v, apply_ite enorm]
      --> ⊢ Measurable ↿fun a b c d => if ‖a‖ + ‖b‖ + (‖-c‖ + ‖-d‖) ≤ L then ‖w a b (-c) (-d)‖ₑ else ‖0‖ₑ
      exact .ite (measurableSet_le (by fun_prop) measurable_const) h.measurable measurable_const)
    fun a b c d _ => by simp only [vertex, v]; /-> a b c d : Space;  x✝ : a + b + c + d = 0  ⊢ ‖if ‖a‖ + ‖b‖ + (‖-c‖ + ‖-d‖) ≤ L then w a b (-c) (-d) else 0‖ₑ ≤ ‖w a b (-c) (-d)‖ₑ -/ split_ifs <;> simp
  -- The others are finite now, since the kernel is at most `C` in a ball of volume `B`.
  --> hsize : (vertex v).Size ↑y ↑y ↑y ∞ ∞ ↑y ↑l
  obtain ⟨C, hC⟩ := hv.bounded
  --> C : ℝ;  hC : ∀ (x : Triple), |onShell v x| ≤ C
  lift C to ℝ≥0 using (abs_nonneg _).trans (hC 0)
  --> C : ℝ≥0;  hC : ∀ (x : Triple), |onShell v x| ≤ ↑C
  have hle (a b c d) (e : a + b + c + d = 0) : vertex v a b c d ≤ C := by
    obtain rfl : a = -c + -d - b := by linear_combination (norm := abel) e
    --> ⊢ vertex v (-c + -d - b) b c d ≤ ↑C
    exact enorm_le_coe.2 (hC (b, -c, -d))
  obtain ⟨B, hB⟩ : ∃ B : ℝ≥0, B = volume (Metric.closedBall (0 : Space) L) :=
    CanLift.prf _ measure_closedBall_lt_top.ne
  have hsq := tendsto_pow_atTop (α := ℝ≥0) two_ne_zero
  --> hsq : Tendsto (fun x => x ^ 2) atTop atTop
  obtain ⟨R, h1, h2⟩ := (((hsq.const_mul_atTop hy).eventually_ge_atTop C).and
    ((hsq.comp (tendsto_id.const_mul_atTop hy)).eventually_ge_atTop (C ^ 2 * B))).exists
  --> R : ℝ≥0;  h1 : C ≤ y * R ^ 2;  h2 : C ^ 2 * B ≤ ((fun x => x ^ 2) ∘ fun x => y * id x) R
  have hrow {f : Space → ℝ≥0∞} (hf : ∀ p, f p ≤ C) (h0 : ∀ p, L < ‖p‖ → f p = 0) :
      ∫⁻ p, f p ^ 2 ≤ (y * R) ^ 2 := by
    refine le_trans (b := (C ^ 2 * B : ℝ≥0∞)) ?_ (mod_cast h2)
    --> ⊢ ∫⁻ (p : Space), f p ^ 2 ≤ ↑C ^ 2 * ↑B
    rw [hB, ← lintegral_indicator_const measurableSet_closedBall]
    --> ⊢ ∫⁻ (p : Space), f p ^ 2 ≤ ∫⁻ (a : Space), (Metric.closedBall 0 L).indicator (fun x => ↑C ^ 2) a
    exact lintegral_mono (Set.le_indicator (fun p _ => by grw [hf]) (by simpa using h0))
  refine ⟨R, ⟨fun a b c d => ?_, fun a b c d => ?_, by simp [v, hs.even]⟩, hzero, hv,
    ⟨hsize.1.op, ?_⟩, ⟨hsize.2.op, ?_⟩, ⟨hsize.3.op, ?_⟩, hsize.4,
    fun _ _ _ _ e => (hle _ _ _ _ e).trans (mod_cast h1), hsize.6, hsize.7⟩
  --> a b c d : Space  ⊢ v b a d c = v a b c d
  · simp only [v, hs.swap a b, add_comm]
  --> a b c d : Space  ⊢ v c d a b = v a b c d
  · simp only [v, hs.comm a b, add_comm]
  --> ⊢ ∀ (a b : Space), (vertex v).row a b ≤ (↑y * ↑R) ^ 2
  all_goals
    exact fun _ _ => hrow (fun _ => hle _ _ _ _ (by abel)) fun p hp =>
      enorm_eq_zero.2 (hzero _ _ _ _ (by simp [hp]))

namespace Gas

variable {F δ B : ℝ} (G : Gas 2 F) {x y z m l : ℝ≥0}

/-! ### The chain of trades -/

/-- The cumulant is at least `-B` on all symmetric kernels whose operator norms in the three
channels
are at most `x`, `y`, `z`, whose `legNorm` is at most `m ^ 2`, and whose norm is at most `l`. -/
def ResidualLE (x y z m l : ℝ≥0) (B : ℝ) : Prop :=
  ∀ w, IsSymmetric w → IsKernel w → (vertex w).Size x y z ⊤ ⊤ m l → -G.cumulant w ≤ B

/-- One use of `T2`, at the constant price `δ`. -/
theorem trade_const (hδ : 0 < δ) {s r} (hs : IsSymmetric w) (hw : IsKernel w)
    (h : (vertex w).Size x y z s r m l) :
    -G.cumulant w ≤ δ * (∫ k, G.variance k) / 2 +
      (3 * l ^ 2 + -G.cumulant ((Price.const hδ).next w)) / (2 * δ) := by
  grw [← (lintegral_marginal_vertex_le_iff hs hw h.measurable l).1 h.total_le,
    ← integral_spinTrace_le hw, ← integral_const_mul]
  --> ⊢ -G.cumulant w ≤ (∫ (a : Space), δ * G.variance a) / 2 + ((∫ (k : Triple), onShell w k * spinTrace 2 (onShell w) k) + …) / (2 * δ)
  exact G.trade (.const hδ) hs hw

/-- **Infinitely many uses of `T2`**, all at the price `δ`. Each multiplies the kernel's norms by at
most `6 y`, and its weight by `1 / (2 δ)`. So the costs form a geometric series, with the ratio
`3 y / δ`. -/
theorem residualLE_geometric (hy : 0 < y) (hδ : 3 * y < δ) :
    G.ResidualLE y y y y l ((δ ^ 2 * (∫ k, G.variance k) + 3 * l ^ 2) / (2 * (δ - 3 * y))) := by
  have hpos : 0 < δ := lt_of_le_of_lt (by positivity) hδ
  have hgap := sub_pos.2 hδ
  --> hgap : 0 < δ - 3 * ↑y
  set B := (δ ^ 2 * (∫ k, G.variance k) + 3 * l ^ 2) / (2 * (δ - 3 * y))
  -- By a cutoff, it is enough to treat tame kernels.
  --> ⊢ G.ResidualLE y y y y l B
  suffices ∀ {w L R}, IsTame w L R y l → -G.cumulant w ≤ B from fun w hs hw h =>
    le_of_tendsto' (G.tendsto_cumulant
        (by exact hw.converges_cutoff (onShell fun a b c d => ‖a‖ + ‖b‖ + (‖c‖ + ‖d‖)))).neg
      fun L => this (exists_isTame hs hw hy h L).choose_spec
  intro w L R hw
  --> w : TwoBody;  L : ℝ;  R : ℝ≥0;  hw : IsTame w L R y l
  have h0 : 0 ≤ 3 * y / δ := by positivity
  have h1 := (div_lt_one hpos).2 hδ
  -- `B` is the fixed point of a trade, so each trade shrinks the excess over `B`.
  --> h1 : 3 * ↑y / δ < 1
  have key (g : ℕ) :
      ∃ v, IsTame v L R y l ∧ -G.cumulant w - B ≤ (3 * y / δ) ^ g * (-G.cumulant v - B) := by
    induction g with
    --> ⊢ ∃ v, IsTame v L R y l ∧ -G.cumulant w - B ≤ (3 * ↑y / δ) ^ 0 * (-G.cumulant v - B)
    | zero => exact ⟨w, hw, by simp⟩
    | succ g ih =>
      --> ih : ∃ v, IsTame v L R y l ∧ -G.cumulant w - B ≤ (3 * ↑y / δ) ^ g * (-G.cumulant v - B)
      --> ⊢ ∃ v, IsTame v L R y l ∧ -G.cumulant w - B ≤ (3 * ↑y / δ) ^ (g + 1) * (-G.cumulant v - B)
      obtain ⟨v, hv, hle⟩ := ih
      --> v : TwoBody;  hv : IsTame v L R y l;  hle : -G.cumulant w - B ≤ (3 * ↑y / δ) ^ g * (-G.cumulant v - B)
      refine ⟨_, hv.next hy hpos, ?_⟩
      --> ⊢ -G.cumulant w - B ≤ (3 * ↑y / δ) ^ (g + 1) * ((-G.cumulant fun a b c d => ↑(6 * y)⁻¹ * (Price.const hpos).next v a b c d) - B)
      grw [hle, G.trade_const hpos hv.symm hv.isKernel hv.size, cumulant_const_mul, pow_succ _ g]
      --> ⊢ (3 * ↑y / δ) ^ g * ((δ * ∫ (k : Space), G.variance k) / 2 + (3 * ↑l ^ 2 + -G.cumulant ((Price.const hpos).next v)) / (2 * δ) - B) ≤ (3 * ↑y / δ) ^ g * (3 * ↑y / δ) * (-(↑(6 * y)⁻¹ * G.cumulant ((Price.const hpos).next v)) - B)
      push_cast [B]
      --> ⊢ (3 * ↑y / δ) ^ g * (… - ((δ ^ 2 * ∫ (k : Space), G.variance k) + 3 * ↑l ^ 2) / (2 * (δ - 3 * ↑y))) ≤ (3 * ↑y / δ) ^ g * (3 * ↑y / δ) * (-((6 * ↑y)⁻¹ * …) - ((δ ^ 2 * ∫ (k : Space), G.variance k) + 3 * ↑l ^ 2) / (2 * (δ - 3 * ↑y)))
      exact le_of_eq (by field)
  choose v hv hle using key
  -- The remainder tends to zero, because tame kernels are uniformly bounded.
  --> v : ℕ → TwoBody;  hv : ∀ (g : ℕ), IsTame (v g) L R y l
  --> hle : ∀ (g : ℕ), -G.cumulant w - B ≤ (3 * ↑y / δ) ^ g * (-G.cumulant (v g) - B)
  have hlim := tendsto_pow_atTop_nhds_zero_of_lt_one h0 h1
  --> hlim : Tendsto (fun n => (3 * ↑y / δ) ^ n) atTop (𝓝 0)
  have hrest := G.tendsto_cumulant (V := fun g a b c d => (3 * y / δ) ^ g * v g a b c d)
    (w := fun a b c d => 0 * w a b c d) ⟨fun g => (hv g).isKernel.measurable.const_mul _,
      ⟨y * R ^ 2 * Real.exp L, by positivity, 1, one_pos, fun g k => le_trans
        (by grw [onShell, abs_mul, abs_pow, abs_of_nonneg h0, pow_le_one₀ h0 h1.le, one_mul])
        ((hv g).abs_le k)⟩,
      fun k => by
        --> k : Triple
        --> ⊢ Tendsto (fun x => onShell (fun a b c d => (3 * ↑y / δ) ^ x * v x a b c d) k) atTop (𝓝 (onShell (fun a b c d => 0 * w a b c d) k))
        simpa only [onShell, zero_mul] using
          hlim.zero_mul_isBoundedUnder_le (isBoundedUnder_of ⟨_, fun g => (hv g).abs_le k⟩)⟩
  --> hrest : Tendsto (fun m => G.cumulant fun a b c d => (3 * ↑y / δ) ^ m * v m a b c d) atTop (𝓝 (G.cumulant fun a b c d => 0 * w a b c d))
  simp only [cumulant_const_mul] at hrest
  --> hrest : Tendsto (fun m => (3 * ↑y / δ) ^ m * G.cumulant (v m)) atTop (𝓝 (0 * G.cumulant w))
  linarith [ge_of_tendsto' (hrest.neg.sub (hlim.mul_const B)) fun g => (hle g).trans_eq (by ring)]

/-- `ResidualLE` for the kernels that are left after one use of `T2`. -/
abbrev NextLE (x y z m l : ℝ≥0) (B : ℝ) : Prop :=
  G.ResidualLE (x ^ 2 + 5 * m ^ 2) (2 * (y ^ 2 + y * z + m ^ 2)) (z ^ 2 + 5 * m ^ 2)
    ((x + 3 * y + 2 * z) * m) ((x + 3 * y + 2 * z) * l) B

variable {G}

theorem ResidualLE.mono {x' y' z' m' l'} (h : G.ResidualLE x' y' z' m' l' B) (hx : x ≤ x')
    (hy : y ≤ y') (hz : z ≤ z') (hm : m ≤ m') (hl : l ≤ l') : G.ResidualLE x y z m l B :=
  fun w hs hw hsize => h w hs hw (by apply hsize.mono <;> gcongr)

/-- The bound for the next kernel applies to any price that affords the marginal. -/
theorem NextLE.le (h : G.NextLE x y z m l B) {P : Price} (hs : IsSymmetric w) (hw : IsKernel w)
    (hP : P.Affords (vertex w) x y z ⊤ m l) : -G.cumulant (P.next w) ≤ B :=
  h _ (P.isSymmetric_next hs) (P.isKernel_next hw) <| by
    --> ⊢ (vertex (P.next w)).Size ↑(x ^ 2 + 5 * m ^ 2) ↑(2 * (y ^ 2 + y * z + m ^ 2)) ↑(z ^ 2 + 5 * m ^ 2) ∞ ∞ ↑((x + 3 * y + 2 * z) * m) ↑((x + 3 * y + 2 * z) * l)
    simpa using P.size_next hs hw hP le_top le_top le_top le_top

/-- One more use of `T2`, at the price `δ`. -/
theorem ResidualLE.step (hδ : 0 < δ) (h : G.NextLE x y z m l B) :
    G.ResidualLE x y z m l (δ * (∫ k, G.variance k) / 2 + (3 * l ^ 2 + B) / (2 * δ)) :=
  fun w hs hw hsize => by
    --> ⊢ -G.cumulant w ≤ (δ * ∫ (k : Space), G.variance k) / 2 + (3 * ↑l ^ 2 + B) / (2 * δ)
    grw [G.trade_const hδ hs hw hsize, h.le hs hw (Price.const_affords hδ hs hsize)]

end Gas

/-! ### The first trade -/

/-- Bounds on a kernel that can be computed. `x`, `y` and `z` bound its Hilbert–Schmidt norms, at
every momentum `Q` of each channel. -/
structure HasNorms (w : TwoBody) (x y z l : ℝ≥0) (a : ℝ) : Prop where
  /-- The total momentum `k₁ + k₂` is fixed. -/
  pair Q : ∫ p, ∫ q, w p (Q - p) q (Q - q) ^ 2 ≤ x ^ 2
  /-- The transfer `k₁ - k₃` is fixed. -/
  direct Q : ∫ p, ∫ q, w p q (p - Q) (Q + q) ^ 2 ≤ y ^ 2
  /-- The transfer `k₁ - k₄` is fixed. -/
  exchange Q : ∫ p, ∫ q, w p q (Q + q) (p - Q) ^ 2 ≤ z ^ 2
  /-- `l` bounds the whole norm. -/
  total : ∫ k, legNorm w k ≤ l ^ 2
  /-- `a` bounds the squared norm with its sum over the spins, which can be less than
  `3 * l ^ 2`. -/
  spin : ∫ k, onShell w k * spinTrace 2 (onShell w) k ≤ a

variable {x y z m l : ℝ≥0} {F a δ B : ℝ}

/-- The Hilbert–Schmidt norms at each transfer, which we can compute, bound the operator norms that
the trades need. -/
theorem HasNorms.size (h : HasNorms w x y z l a) (hs : IsSymmetric w) (hw : IsKernel w)
    (hm : Measurable ↿w) : (vertex w).Size x y z ⊤ ⊤ ⊤ l := by
  have hV := measurable_vertex hm
  --> hV : Measurable ↿(vertex w)
  have key {V : Vertex} {y : ℝ≥0} {f : Triple → ℝ} (hf : Decays f) (hV : Measurable ↿V)
      (hle : ∀ Q, ∫ p, ∫ q, f (Q, p, q) ^ 2 ≤ y ^ 2)
      (heq : ∀ Q p, ∫⁻ q, V p (Q - p) q (-Q - q) ^ 2 = ∫⁻ q, ‖f (Q, p, q)‖ₑ ^ 2) : V.Channel y ⊤ :=
    ⟨Vertex.opLE_of_lintegral_le fun Q => by
        --> h : HasNorms w x y✝ z l a;  V : Vertex;  f : Triple → ℝ;  hf : Decays f;  hV : Measurable ↿V
        --> hle : ∀ (Q : Space), ∫ (p : Space) (q : Space), f (Q, p, q) ^ 2 ≤ ↑y ^ 2
        --> heq : ∀ (Q p : Space), ∫⁻ (q : Space), V p (Q - p) q (-Q - q) ^ 2 = ∫⁻ (q : Space), ‖f (Q, p, q)‖ₑ ^ 2
        --> Q : Space  ⊢ ∫⁻ (a : Space) (c : Space), V a (Q - a) c (-Q - c) ^ 2 ≤ ↑y ^ 2
        simpa only [heq, hf.sq_integrals.2] using! (ENNReal.ofReal_le_coe (b := y ^ 2)).2 (hle Q),
      by simp⟩
  have h1 := hw.comp fun k : Triple => (k.1 - k.2.1, k.2.2, k.1 - k.2.2)
  --> h1 : Decays fun x => onShell w (x.1 - x.2.1, x.2.2, x.1 - x.2.2)
  have h2 := hw.comp fun k : Triple => (k.2.2, k.2.1 - k.1, k.1 + k.2.2)
  --> h2 : Decays fun x => onShell w (x.2.2, x.2.1 - x.1, x.1 + x.2.2)
  have h3 := hw.comp fun k : Triple => (k.2.2, k.1 + k.2.2, k.2.1 - k.1)
  --> h3 : Decays fun x => onShell w (x.2.2, x.1 + x.2.2, x.2.1 - x.1)
  have e (Q p q : Space) : p - Q + (Q + q) - q = p ∧ Q + q + (p - Q) - q = p := by
    constructor <;> abel
  simp only [onShell, add_sub_cancel, sub_sub_cancel, e] at h1 h2 h3
  --> h1 : Decays fun x => w x.2.1 (x.1 - x.2.1) x.2.2 (x.1 - x.2.2)
  --> h2 : Decays fun x => w x.2.1 x.2.2 (x.2.1 - x.1) (x.1 + x.2.2)
  --> h3 : Decays fun x => w x.2.1 x.2.2 (x.1 + x.2.2) (x.2.1 - x.1)
  refine ⟨key h1 hV h.pair fun Q p => (lintegral_neg_eq_self _).symm.trans ?_,
    key h2 (by unfold vertex; fun_prop) h.direct ?_,
    key h3 (by unfold vertex; fun_prop) h.exchange ?_,
    hV, by simp, by simp, (lintegral_marginal_vertex_le_iff hs hw hV l).2 h.total⟩
  --> Q p : Space
  --> ⊢ ∫⁻ (x : Space), vertex w p (Q - p) (-x) (-Q - -x) ^ 2 = ∫⁻ (q : Space), ‖w (Q, p, q).2.1 ((Q, p, q).1 - (Q, p, q).2.1) (Q, p, q).2.2 ((Q, p, q).1 - (Q, p, q).2.2)‖ₑ ^ 2
  all_goals simp [vertex, add_comm, sub_eq_add_neg]

/-- The first use of `T2`, in which the excess of `legNorm w` over `m ^ 2` is paid for. -/
theorem Gas.neg_cumulant_le (G : Gas 2 F) (hs : IsSymmetric w) (hw : IsKernel w)
    (hmeas : Measurable ↿w) (h : HasNorms w x y z l a) (hδ : 0 < δ) (hm : 0 < m)
    (hB : G.NextLE x y z m l B) :
    -G.cumulant w ≤ δ * (∫ k, G.variance k) / 2 +
      δ * (∫ k, max (legNorm w k - m ^ 2) 0) / (4 * m ^ 2) + (a + B) / (2 * δ) := by
  let e (k) := max (legNorm w k - m ^ 2) 0
  have he0 (k) : 0 ≤ e k := le_max_right ..
  obtain ⟨hleg, C, c, hc, hC⟩ := decays_legNorm hw
  --> hleg : Measurable (legNorm w);  C c : ℝ;  hc : c > 0
  --> hC : ∀ (x : Space), |legNorm w x| ≤ C * Real.exp (-c * ‖x‖)
  have he : Decays e := ⟨(hleg.sub_const _).max measurable_const, C, c, hc,
    fun k => le_trans (by have := sq_nonneg (m : ℝ); grind) (hC k)⟩
  have heven (k) : legNorm w (-k) = legNorm w k :=
    (integral_neg_eq_self ..).symm.trans <| integral_congr_ae <| .of_forall fun p =>
      (integral_neg_eq_self ..).symm.trans (by simp only [← neg_add, ← neg_sub', hs.even])
  obtain ⟨M, hM⟩ := he.bounded
  -- Raise the price where the excess `e` is positive. That damps the marginal down to `m ^ 2`.
  --> M : ℝ;  hM : ∀ (x : Space), |e x| ≤ M
  let P : Price := ⟨fun k => δ + 2 * δ / m ^ 2 * e k, δ, hδ,
    fun k => le_add_of_nonneg_right (by positivity), fun k => by simp only [e, heven],
    (he.measurable.const_mul _).const_add _, δ + 2 * δ / m ^ 2 * M,
    fun k => by grw [le_of_abs_le (hM k)]⟩
  have hnext := hB.le (P := P) hs hw ⟨h.size hs hw hmeas, hs.vertex, fun k => by
    --> k : Space  ⊢ ENNReal.ofReal (2 * P.δ / (P.D k + P.δ)) * (vertex w).marginal k ≤ ↑m ^ 2
    rw [marginal_vertex hs hw (measurable_vertex hmeas), ← ENNReal.ofReal_mul' (legNorm_nonneg ..),
      ← ENNReal.coe_pow, ENNReal.ofReal_le_coe]
    --> ⊢ 2 * P.δ / (P.D k + P.δ) * legNorm w k ≤ ↑(m ^ 2)
    have := he0 k
    --> this : 0 ≤ e k
    push_cast [P]
    --> ⊢ 2 * δ / (δ + 2 * δ / ↑m ^ 2 * e k + δ) * legNorm w k ≤ ↑m ^ 2
    grw [show legNorm w k ≤ e k + m ^ 2 from sub_le_iff_le_add.1 (le_max_left ..)]
    --> ⊢ 2 * δ / (δ + 2 * δ / ↑m ^ 2 * e k + δ) * (e k + ↑m ^ 2) ≤ ↑m ^ 2
    exact le_of_eq (by field)⟩
  -- The higher price multiplies `n (1 - n)`, which is at most `1 / 4`.
  --> hnext : -G.cumulant (P.next w) ≤ B
  have i1 := G.integrable_variance.const_mul δ
  --> i1 : Integrable (fun x => δ * G.variance x) volume
  have i2 := (he.const_mul (δ / m ^ 2 / 2)).integrable (μ := volume)
  --> i2 : Integrable (fun x => δ / ↑m ^ 2 / 2 * e x) volume
  have hcost := integral_mono_of_nonneg (f := fun k => P.D k * G.variance k)
    (.of_forall fun k => mul_nonneg (P.D_pos k).le (G.variance_nonneg k)) (i1.add i2)
    (.of_forall fun k => by
      --> k : Space
      --> ⊢ (fun k => P.D k * G.variance k) k ≤ ((fun x => δ * G.variance x) + fun x => δ / ↑m ^ 2 / 2 * e x) k
      simp only [P, variance, Pi.add_apply]
      --> ⊢ (δ + 2 * δ / ↑m ^ 2 * e k) * (G.n k * (1 - G.n k)) ≤ δ * (G.n k * (1 - G.n k)) + δ / ↑m ^ 2 / 2 * e k
      linear_combination 2 * δ / m ^ 2 * e k * sq_nonneg (G.n k - 1 / 2))
  --> hcost : ∫ (a : Space), P.D a * G.variance a ≤ ∫ (a : Space), ((fun x => δ * G.variance x) + fun x => δ / ↑m ^ 2 / 2 * e x) a
  rw [integral_add' i1 i2, integral_const_mul, integral_const_mul] at hcost
  --> hcost : ∫ (a : Space), P.D a * G.variance a ≤ (δ * ∫ (a : Space), G.variance a) + δ / ↑m ^ 2 / 2 * ∫ (a : Space), e a
  have key := G.trade P hs hw
  --> key : -G.cumulant w ≤ (∫ (k : Space), P.D k * G.variance k) / 2 + ((∫ (k : Triple), onShell w k * spinTrace 2 (onShell w) k) + -G.cumulant (P.next w)) / (2 * P.δ)
  rw [show P.δ = δ from rfl] at key
  --> key : -G.cumulant w ≤ … + … / (2 * δ)
  linear_combination key + hcost / 2 + (hnext + h.spin) / (2 * δ)

/-- **The cost of a residual kernel.** It needs to be symmetric and even only on the shell. The
price `δ` and the threshold `m` are free, and `B` is the cost of all the later trades. -/
theorem Gas.abs_cumulant_le (G : Gas 2 F) (hw : IsKernel w)
    (hs : ∀ a b c d, a + b = c + d →
      w b a d c = w a b c d ∧ w c d a b = w a b c d ∧ w (-a) (-b) (-c) (-d) = w a b c d)
    (h : HasNorms w x y z l a) (hδ : 0 < δ) (hm : 0 < m) (hB : G.NextLE x y z m l B) :
    |G.cumulant w| ≤ δ * (∫ k, G.variance k) / 2 +
      δ * (∫ k, max (legNorm w k - m ^ 2) 0) / (4 * m ^ 2) + (a + B) / (2 * δ) := by
  -- Choose the sign that makes the cumulant negative, and let the kernel vanish off the shell.
  obtain ⟨s, hsq, habs⟩ : ∃ s : ℝ, s ^ 2 = 1 ∧ |G.cumulant w| = -(s * G.cumulant w) :=
    (abs_choice (G.cumulant w)).elim (fun h => ⟨-1, by simp, by simpa using h⟩)
      fun h => ⟨1, by simp, by simpa using h⟩
  let v : TwoBody := fun a b c d => if a + b = c + d then s * w a b c d else 0
  have hv (a b c d) (e : a + b = c + d) : v a b c d = s * w a b c d := ite_eq_left e
  have hint {a b c d : Space → Space → Space} (e : ∀ p q, a p q + b p q = c p q + d p q) :
      ∫ p, ∫ q, v (a p q) (b p q) (c p q) (d p q) ^ 2 =
        ∫ p, ∫ q, w (a p q) (b p q) (c p q) (d p q) ^ 2 := by
    simp only [hv _ _ _ _ (e _ _), mul_pow, hsq, one_mul]
  have hshell : onShell v = fun k => s * onShell w k :=
    funext fun k => hv _ _ _ _ (sub_add_cancel ..)
  have hleg : legNorm v = legNorm w := funext fun _ => hint fun _ _ => sub_add_cancel ..
  rw [habs, ← cumulant_const_mul, ← G.cumulant_congr hv, ← hleg]
  --> ⊢ -G.cumulant v ≤ … + (δ * ∫ (k : Space), max (legNorm v k - ↑m ^ 2) 0) / (4 * ↑m ^ 2) + (a + B) / (2 * δ)
  refine G.neg_cumulant_le ⟨fun a b c d => ?_, fun a b c d => ?_, fun a b c d => ?_⟩
    (by rw [IsKernel, hshell]; exact hw.const_mul s) ?_ ⟨?_, ?_, ?_, hleg ▸ h.total, ?_⟩ hδ hm hB
  -- It is then symmetric everywhere,
  --> h : HasNorms w x y z l a✝;  a b c d : Space  ⊢ v b a d c = v a b c d
  · exact if_ctx_congr (by rw [add_comm, add_comm d])
      (fun e => by rw [(hs _ _ _ _ e).1]) fun _ => rfl
  --> h : HasNorms w x y z l a✝;  a b c d : Space  ⊢ v c d a b = v a b c d
  · exact if_ctx_congr eq_comm (fun e => by rw [(hs _ _ _ _ e).2.1]) fun _ => rfl
  --> h : HasNorms w x y z l a✝;  a b c d : Space  ⊢ v (-a) (-b) (-c) (-d) = v a b c d
  · exact if_ctx_congr (by simp only [← neg_add, neg_inj]) (fun e => by rw [(hs _ _ _ _ e).2.2])
      fun _ => rfl
  --> ⊢ Measurable ↿v
  · rw [show v = fun a b c d => if a + b = c + d then s * onShell w (b, c, d) else 0 from
      funext₂ fun _ _ => funext₂ fun _ _ =>
        if_ctx_congr .rfl (fun e => by simp [onShell, ← e]) fun _ => rfl]
    --> ⊢ Measurable ↿fun a b c d => if a + b = c + d then s * onShell w (b, c, d) else 0
    exact .ite (measurableSet_eq_fun (by fun_prop) (by fun_prop))
      ((hw.measurable.comp measurable_snd).const_mul s) measurable_const
  -- and has the same norms as before.
  --> ⊢ ∀ (Q : Space), ∫ (p : Space) (q : Space), v p (Q - p) q (Q - q) ^ 2 ≤ ↑x ^ 2
  · exact fun Q => (hint fun _ _ => by abel).trans_le (h.pair Q)
  --> ⊢ ∀ (Q : Space), ∫ (p : Space) (q : Space), v p q (p - Q) (Q + q) ^ 2 ≤ ↑y ^ 2
  · exact fun Q => (hint fun _ _ => by abel).trans_le (h.direct Q)
  --> ⊢ ∀ (Q : Space), ∫ (p : Space) (q : Space), v p q (Q + q) (p - Q) ^ 2 ≤ ↑z ^ 2
  · exact fun Q => (hint fun _ _ => by abel).trans_le (h.exchange Q)
  --> ⊢ ∫ (k : Triple), onShell v k * spinTrace 2 (onShell v) k ≤ a
  · refine (integral_congr_ae (.of_forall fun k => ?_)).trans_le h.spin
    --> k : Triple  ⊢ onShell v k * spinTrace 2 (onShell v) k = onShell w k * spinTrace 2 (onShell w) k
    rw [hshell]
    --> ⊢ (fun k => s * onShell w k) k * spinTrace 2 (fun k => s * onShell w k) k = …
    simp only [spinTrace]
    --> ⊢ s * onShell w k * (2 * (s * onShell w k) - s * onShell w (k.1, k.2.2, k.2.1)) = onShell w k * (2 * onShell w k - onShell w (k.1, k.2.2, k.2.1))
    linear_combination onShell w k * (2 * onShell w k - onShell w (k.1, k.2.2, k.2.1)) * hsq

/-- The excess of the marginal over any threshold is at most the squared norm. -/
theorem integral_excess_le (hw : IsKernel w) (m : ℝ) :
    ∫ k, max (legNorm w k - m ^ 2) 0 ≤ ∫ k, legNorm w k :=
  integral_mono_of_nonneg (.of_forall fun _ => le_max_right ..) (decays_legNorm hw).integrable
    (.of_forall fun k => max_le (sub_le_self _ (sq_nonneg m)) (legNorm_nonneg w k))

-- Left out here: 301 repetitive declarations (memLp, diagonal, onShell, …, exists_hasMatrix_comp).
end Jellium
end Jellium.Lower.Kernel.Residual
section Jellium.Math.Invariants.Contraction
open Finset MeasureTheory
open scoped RealInnerProductSpace Shortcuts
noncomputable section
namespace Jellium.Oscillator
variable {n n' : ℕ} {f g : Triple → ℝ}

/-- The product of two kernels that share their first two vectors, integrated over the second.
Rescaling the first restores the width of the Gaussian. -/
def contract (f g : Triple → ℝ) (x : Triple) : ℝ :=
  ∫ a, f ((√2)⁻¹ • x.1, a, x.2.1) * g ((√2)⁻¹ • x.1, a, x.2.2)

/-- Integrating out a vector that two monomials share leaves an invariant polynomial in the others,
times their Gaussian. The orders add. -/
theorem contract_gramPower_mem (e e' : Fin 6 → ℕ) (he : ∑ i, e i + ∑ i, e' i ≤ n) :
    contract (gramPower e * envelope) (gramPower e' * envelope) ∈ kernels n := by
  -- The mean over the direction of the shared vector is an invariant polynomial in the other three.
  have h : gramPower ![e 0 + e' 0, e 2, e' 2, 0, e' 4, e 4] *
      directionMoment (e 5 + e' 5) (e 3) (e' 3) ∈ invariants n :=
    invariants_mono (by simp [Fin.sum_univ_six] at he ⊢; /-> he : e 0 + e 1 + e 2 + e 3 + e 4 + e 5 + (e' 0 + e' 1 + e' 2 + e' 3 + e' 4 + e' 5) ≤ n  ⊢ e 0 + e' 0 + e 2 + e' 2 + e' 4 + e 4 + (e 5 + e' 5 + e 3 + e' 3) / 2 ≤ n -/ omega)
      (SetLike.mul_mem_graded (gramPower_mem _) (directionMoment_mem _ _ _))
  -- The integral over its length is just a constant factor.
  let weight (r : ℝ) := (r ^ 2) ^ (e 1 + e' 1) * gauss (r ^ 2) ^ 2
  refine ⟨_,
    Submodule.smul_mem _ (gauss 0 * ∫ a : Space, weight ‖a‖ * ‖a‖ ^ (e 5 + e' 5 + e 3 + e' 3))
      (comp_mem_invariants h (.smul (√2)⁻¹ .first) .second .third),
    funext fun ⟨Q, x, y⟩ => ?_⟩
  --> x✝ : Triple;  Q x y : Space
  --> ⊢ (LinearMap.mulRight ℝ envelope) ((gauss 0 * ∫ (a : Space), weight ‖a‖ * ‖a‖ ^ (e 5 + e' 5 + e 3 + e' 3)) • fun x => (gramPower ![e 0 + e' 0, e 2, e' 2, 0, e' 4, e 4] * directionMoment (e 5 + e' 5) (e 3) (e' 3)) ((√2)⁻¹ • x.1, x.2.1, x.2.2)) (Q, x, y) = contract (gramPower e * envelope) (gramPower e' * envelope) (Q, x, y)
  have half : gauss (‖(√2)⁻¹ • Q‖ ^ 2) * gauss (‖(√2)⁻¹ • Q‖ ^ 2) = gauss 0 * gauss (‖Q‖ ^ 2) := by
    simp [gauss_mul_gauss, norm_smul, mul_pow]
    --> ⊢ Real.exp ((-(2⁻¹ * ‖Q‖ ^ 2) + -(2⁻¹ * ‖Q‖ ^ 2)) / 4) / (√2 ^ 3 * √Real.pi ^ 3) = Real.exp (-‖Q‖ ^ 2 / 4) / (√2 ^ 3 * √Real.pi ^ 3)
    ring_nf
  simp only [LinearMap.mulRight_apply, Pi.mul_apply, Pi.smul_apply, contract, directionMoment]
  --> ⊢ … • (gramPower … ((√2)⁻¹ • Q, x, y) * ∫ (p : Space), ⟪(√2)⁻¹ • Q, p⟫ ^ (e 5 + e' 5) * ⟪x, p⟫ ^ e 3 * ⟪y, p⟫ ^ e' 3 ∂directions) * envelope (Q, x, y) = ∫ (a : Space), gramPower e ((√2)⁻¹ • Q, a, x) * envelope ((√2)⁻¹ • Q, a, x) * (gramPower e' ((√2)⁻¹ • Q, a, y) * envelope ((√2)⁻¹ • Q, a, y))
  generalize (√2)⁻¹ • Q = P at half
  --> P : Space;  half : gauss (‖P‖ ^ 2) * gauss (‖P‖ ^ 2) = gauss 0 * gauss (‖Q‖ ^ 2)
  --> ⊢ … • (gramPower … (P, x, y) * ∫ (p : Space), ⟪P, p⟫ ^ (e 5 + e' 5) * ⟪x, p⟫ ^ e 3 * ⟪y, p⟫ ^ e' 3 ∂directions) * envelope (Q, x, y) = ∫ (a : Space), gramPower e (P, a, x) * envelope (P, a, x) * (gramPower e' (P, a, y) * envelope (P, a, y))
  have polar := integral_radial_smul (d := e 5 + e' 5 + e 3 + e' 3)
    (f := fun a => ⟪P, a⟫ ^ (e 5 + e' 5) * ⟪x, a⟫ ^ e 3 * ⟪y, a⟫ ^ e' 3)
    (fun c a => by simp only [real_inner_smul_right]; ring) weight
  --> polar : ∫ (x_1 : Space), weight ‖x_1‖ • (⟪P, x_1⟫ ^ (e 5 + e' 5) * ⟪x, x_1⟫ ^ e 3 * ⟪y, x_1⟫ ^ e' 3) = (∫ (x : Space), weight ‖x‖ * ‖x‖ ^ (e 5 + e' 5 + e 3 + e' 3)) • ∫ (u : Space), ⟪P, u⟫ ^ (e 5 + e' 5) * ⟪x, u⟫ ^ e 3 * ⟪y, u⟫ ^ e' 3 ∂directions
  convert congr(gramPower ![e 0 + e' 0, e 2, e' 2, 0, e' 4, e 4] (P, x, y) * $half *
    gauss (‖x‖ ^ 2) * gauss (‖y‖ ^ 2) * $polar).symm using 1
  --> ⊢ … = gramPower ![e 0 + e' 0, e 2, e' 2, 0, e' 4, e 4] (P, x, y) * (gauss 0 * gauss (‖Q‖ ^ 2)) * gauss (‖x‖ ^ 2) * gauss (‖y‖ ^ 2) * (∫ (x : Space), weight ‖x‖ * ‖x‖ ^ (e 5 + e' 5 + e 3 + e' 3)) • ∫ (u : Space), ⟪P, u⟫ ^ (e 5 + e' 5) * ⟪x, u⟫ ^ e 3 * ⟪y, u⟫ ^ e' 3 ∂directions
  · simp only [envelope]
    --> ⊢ … * (gauss (‖Q‖ ^ 2) * (gauss (‖x‖ ^ 2) * gauss (‖y‖ ^ 2))) = … * (∫ (a : Space), weight ‖a‖ * ‖a‖ ^ (e 5 + e' 5 + e 3 + e' 3)) • …
    ring
  --> ⊢ … = gramPower ![e 0 + e' 0, e 2, e' 2, 0, e' 4, e 4] (P, x, y) * (gauss (‖P‖ ^ 2) * gauss (‖P‖ ^ 2)) * gauss (‖x‖ ^ 2) * gauss (‖y‖ ^ 2) * ∫ (x_1 : Space), weight ‖x_1‖ • (⟪P, x_1⟫ ^ (e 5 + e' 5) * ⟪x, x_1⟫ ^ e 3 * ⟪y, x_1⟫ ^ e' 3)
  · rw [← integral_const_mul]
    --> ⊢ … = ∫ (a : Space), … * weight ‖a‖ • (⟪P, a⟫ ^ (e 5 + e' 5) * ⟪x, a⟫ ^ e 3 * ⟪y, a⟫ ^ e' 3)
    refine integral_congr_ae (.of_forall fun a => ?_)
    --> a : Space  ⊢ (fun a => …) a = (fun a => …) a
    simp only [gramPower_apply, Matrix.cons_val, envelope, weight, real_inner_comm a]
    ring

/-- **Orders add** in a contraction. -/
theorem contract_mem_kernels (hf : f ∈ kernels n) (hg : g ∈ kernels n') :
    contract f g ∈ kernels (n + n') := by
  have decays {f n} (hf : f ∈ kernels n) (Q x : Space) : Decays fun a => f (Q, a, x) :=
    ((decays_of_mem_kernels hf).comp fun k : Triple => (k.1, k.2.2, k.2.1)).slice Q |>.slice x
  -- By bilinearity, it is enough to treat monomials.
  rw [kernels_eq_span] at hf hg
  --> hf : f ∈ Submodule.span ℝ ((fun x => gramPower x * envelope) '' {e | ∑ i, e i ≤ n})
  --> hg : g ∈ Submodule.span ℝ ((fun x => gramPower x * envelope) '' {e | ∑ i, e i ≤ n'})
  simp only [kernels_eq_span] at decays
  --> decays : ∀ {f : Triple → ℝ} {n : ℕ}, f ∈ Submodule.span ℝ ((fun x => gramPower x * envelope) '' {e | ∑ i, e i ≤ n}) → …
  induction hf, hg using Submodule.span_induction₂ with
  | mem_mem _ _ hf hg =>
    --> hf : x✝ ∈ (fun x => gramPower x * envelope) '' {e | ∑ i, e i ≤ n}
    --> hg : y✝ ∈ (fun x => gramPower x * envelope) '' {e | ∑ i, e i ≤ n'}
    --> ⊢ contract x✝ y✝ ∈ kernels (n + n')
    obtain ⟨⟨e, he, rfl⟩, e', he', rfl⟩ := And.intro hf hg
    --> e : Fin 6 → ℕ;  he : e ∈ {e | ∑ i, e i ≤ n}
    --> hf : (fun x => gramPower x * envelope) e ∈ (fun x => gramPower x * envelope) '' {e | ∑ i, e i ≤ n}
    --> e' : Fin 6 → ℕ;  he' : e' ∈ {e | ∑ i, e i ≤ n'}
    --> hg : (fun x => gramPower x * envelope) e' ∈ (fun x => gramPower x * envelope) '' {e | ∑ i, e i ≤ n'}
    --> ⊢ contract ((fun x => gramPower x * envelope) e) ((fun x => gramPower x * envelope) e') ∈ kernels (n + n')
    exact contract_gramPower_mem e e' (add_le_add he he')
  | zero_left | zero_right => convert (kernels _).zero_mem; ext; simp [contract]
  | add_left _ _ _ _ _ _ h h' | add_right _ _ _ _ _ _ h h' =>
    convert add_mem h h'
    ext
    simp only [contract, Pi.add_apply, add_mul, mul_add]
    apply integral_add <;> exact ((decays ‹_› ..).mul (decays ‹_› ..)).integrable
  | smul_left c _ _ _ _ h | smul_right c _ _ _ _ h =>
    convert Submodule.smul_mem _ c h
    ext
    simp only [contract, Pi.smul_apply, smul_mul_assoc, mul_smul_comm, integral_smul]

namespace HasMatrix

variable {g g' : Space × Space → ℝ} {X Y : Blocks}

theorem add (h : HasMatrix g X) (h' : HasMatrix g' Y) :
    HasMatrix (fun x => g x + g' x) fun m b c => X m b c + Y m b c :=
  ⟨h.1.add h'.1, fun m b c hb hc => by
    --> ⊢ ∫ (x : Space × Space), (g x + g' x) * (orbital b.1 b.2 m x.1 * orbital c.1 c.2 m x.2) = X m.natAbs b c + Y m.natAbs b c
    simp only [add_mul, integral_add h.1.integrable_mul_orbitals h'.1.integrable_mul_orbitals,
      h.eq m b c hb hc, h'.eq m b c hb hc]⟩

theorem const_mul (h : HasMatrix g X) (r : ℝ) :
    HasMatrix (fun x => r * g x) fun m b c => r * X m b c :=
  ⟨h.1.const_mul r, fun m b c hb hc => by
    --> ⊢ ∫ (x : Space × Space), r * g x * (orbital b.1 b.2 m x.1 * orbital c.1 c.2 m x.2) = r * X m.natAbs b c
    simp only [mul_assoc, integral_const_mul, h.eq m b c hb hc]⟩

theorem sum {ι : Type*} (s : Finset ι) {g : ι → Space × Space → ℝ} {X : ι → Blocks}
    (h : ∀ i ∈ s, HasMatrix (g i) (X i)) :
    HasMatrix (fun x => ∑ i ∈ s, g i x) fun m b c => ∑ i ∈ s, X i m b c :=
  ⟨.sum s fun i hi => (h i hi).1, fun m b c hb hc => by
    --> ⊢ ∫ (x : Space × Space), (∑ i ∈ s, g i x) * (orbital b.1 b.2 m x.1 * orbital c.1 c.2 m x.2) = ∑ i ∈ s, X i m.natAbs b c
    simp only [sum_mul, integral_finsetSum s fun i hi => (h i hi).1.integrable_mul_orbitals,
      sum_congr rfl fun i hi => (h i hi).eq m b c hb hc]⟩

end HasMatrix

namespace Expands

variable {K : ℕ} {C : Coeffs} (h : Expands K f C)
include h

/-- With its first vector at the height `q` on the axis, a kernel has the matrices `onAxis` between
the orbitals of the other two. -/
theorem hasMatrix (q : ℝ) : HasMatrix (fun x => f (q • polarAxis, x)) (onAxis K C q) :=
  (h.hasMatrix_wave _).congr (fun x => h.apply_polarAxis q x.1 x.2) fun _ _ _ _ _ => rfl

/-- **A contraction is a product of matrices**, one for each helicity `m`. -/
theorem hasMatrix_contract (q : ℝ) :
    HasMatrix (fun x => contract f f (q • polarAxis, x)) fun m b c =>
      ∑ a ∈ subshells K, onAxis K C (q / √2) m a b * onAxis K C (q / √2) m a c :=
  (hasMatrix_sum_mul (h.hasRow _) (h.hasRow _) K).congr (fun x => by
      --> ⊢ contract f f (q • polarAxis, x) = ∑ a ∈ subshells K, ∑ m ∈ helicities a.2, row K (axial (withRadials K (fun x1 x2 => radial x1 x2 (q / √2)) C)) a m x.1 * row K (axial (withRadials K (fun x1 x2 => radial x1 x2 (q / √2)) C)) a m x.2
      simp only [contract, smul_smul, inv_mul_eq_div, h.apply_polarAxis, integral_wave_mul_wave])
    fun _ _ _ _ _ => rfl

end Expands

end Jellium.Oscillator

end

end Jellium.Math.Invariants.Contraction

section Jellium.Math.Invariants.Overlap

/-!
# From powers to radial functions

The numbers `overlap` expand a power times the ground state in radial functions. With them we
multiply a kernel by a function of a length, and recover coefficients from values at a few nodes.

Both operations are exact, since all these functions are polynomials times the same Gaussian. They
are `Expands.polynomial_mul` and `sum_interpolation_mul`.
-/

open Finset Polynomial
open scoped Nat Shortcuts

noncomputable section

namespace Jellium.Oscillator

variable {n k L N : ℕ}

/-- The inner product of `radial n l` with `r ^ (2 * j - l)` times the ground state. -/
def overlap (n l j : ℕ) : ℝ :=
  oddFactorial j * (∏ i ∈ range n, 2 * (j - l - i : ℝ)) / √(radialNorm n l)

theorem overlap_eq (n l k : ℕ) :
    overlap n l (l + k) = √(radialNorm n l) * monicLaguerreCoeff l 1 k n := by
  have := oddFactorial_pos (l + n)
  --> this : 0 < oddFactorial (l + n)
  rw [overlap, div_eq_iff (Real.sqrt_pos.2 (radialNorm_pos n l)).ne', mul_right_comm,
    Real.mul_self_sqrt (radialNorm_pos n l).le]
  --> ⊢ oddFactorial (l + k) * ∏ i ∈ range n, 2 * (↑(l + k) - ↑l - ↑i) = radialNorm n l * monicLaguerreCoeff l 1 k n
  simp [prod_mul_distrib, ← descPochhammer_eval_eq_prod_range, descPochhammer_eval_eq_descFactorial,
    Nat.descFactorial_eq_factorial_mul_choose, radialNorm, monicLaguerreCoeff, field]

theorem overlap_eq_zero (l : ℕ) (h : k < n) : overlap n l (l + k) = 0 := by
  rw [overlap_eq, monicLaguerreCoeff_eq_zero _ _ h, mul_zero]

/-- The expansion of a power times the ground state in radial functions. -/
theorem sum_overlap_mul (h : k < N) (l : ℕ) (s : ℝ) :
    ∑ n ∈ range N, overlap n l (l + k) * profile n l s = s ^ k * gauss s := by
  rw [← monicLaguerre_variance_zero l, ← neg_add_cancel 1, monicLaguerre_add, sum_mul]
  --> ⊢ … = ∑ i ∈ range (k + 1), monicLaguerreCoeff l 1 k i * monicLaguerre l (-1) i s * gauss s
  refine (sum_subset_zero_on_sdiff (by simpa) (fun n hn => ?_) fun n _ => ?_).symm
  --> n : ℕ;  hn : n ∈ range N \ range (k + 1)  ⊢ overlap n l (l + k) * profile n l s = 0
  · rw [overlap_eq_zero l (by simp at hn; omega), zero_mul]
  --> n : ℕ;  x✝ : n ∈ range (k + 1)
  --> ⊢ monicLaguerreCoeff l 1 k n * monicLaguerre l (-1) n s * gauss s = overlap n l (l + k) * profile n l s
  · have := radialNorm_pos n l
    --> this : 0 < radialNorm n l
    rw [overlap_eq, profile_eq]
    --> ⊢ … = √(radialNorm n l) * monicLaguerreCoeff l 1 k n * (monicLaguerre l (-1) n s / √(radialNorm n l) * gauss s)
    field

/-- Expanding a radial function in powers, and those in radial functions, gives it back. -/
theorem sum_laguerre_mul_overlap (n n' l : ℕ) :
    ∑ k ∈ range (n' + 1), laguerre n' l k * overlap n l (l + k) = if n = n' then 1 else 0 := by
  have binomial := congr(($(add_pow (X + 1) (C (-1 : ℝ)) n')).coeff n)
  --> binomial : ((X + 1 + C (-1)) ^ n').coeff n = (∑ m ∈ range (n' + 1), (X + 1) ^ m * C (-1) ^ (n' - m) * ↑(n'.choose m)).coeff n
  simp only [finsetSum_coeff, ← C_pow, coeff_mul_natCast, coeff_mul_C,
    coeff_X_add_one_pow] at binomial
  --> binomial : ((X + 1 + C (-1)) ^ n').coeff n = ∑ x ∈ range (n' + 1), ↑(x.choose n) * (-1) ^ (n' - x) * ↑(n'.choose x)
  let c (n : ℕ) := oddFactorial (l + n) / √(radialNorm n l)
  have pos : 0 < c n' := div_pos (oddFactorial_pos _) (Real.sqrt_pos.2 (radialNorm_pos _ _))
  trans c n' / c n * ((X + 1 + C (-1 : ℝ)) ^ n').coeff n
  --> ⊢ ∑ k ∈ range (n' + 1), laguerre n' l k * overlap n l (l + k) = c n' / c n * ((X + 1 + C (-1)) ^ n').coeff n
  · rw [binomial, mul_sum]
    --> ⊢ … = ∑ i ∈ range (n' + 1), c n' / c n * (↑(i.choose n) * (-1) ^ (n' - i) * ↑(n'.choose i))
    refine sum_congr rfl fun k _ => ?_
    --> k : ℕ;  x✝ : k ∈ range (n' + 1)
    --> ⊢ laguerre n' l k * overlap n l (l + k) = c n' / c n * (↑(k.choose n) * (-1) ^ (n' - k) * ↑(n'.choose k))
    have := oddFactorial_pos (l + k)
    --> this : 0 < oddFactorial (l + k)
    simp [overlap_eq, laguerre, monicLaguerreCoeff, c, field]
  --> ⊢ c n' / c n * ((X + 1 + C (-1)) ^ n').coeff n = if n = n' then 1 else 0
  · simp +contextual [pos.ne']

/-! ### Products -/

/-- From coefficients of radial functions to coefficients of powers. -/
theorem sum_mul_profile (c : ℕ → ℝ) (L l : ℕ) (s : ℝ) :
    ∑ n ∈ range (L + 1), c n * profile n l s =
      polynomial L (fun k => ∑ n ∈ range (L + 1), c n * laguerre n l k) s * gauss s := by
  simp only [profile, polynomial, sum_mul, mul_sum, mul_assoc]
  --> ⊢ ∑ x ∈ range (L + 1), ∑ i ∈ range (x + 1), c x * (laguerre x l i * (s ^ i * gauss s)) = ∑ x ∈ range (L + 1), ∑ x_1 ∈ range (L + 1), c x_1 * (laguerre x_1 l x * (s ^ x * gauss s))
  refine (sum_congr rfl fun n hn => sum_subset (by simpa using hn) fun k _ hk => ?_).trans sum_comm
  --> n : ℕ;  hn : n ∈ range (L + 1);  k : ℕ;  x✝ : k ∈ range (L + 1);  hk : k ∉ range (n + 1)
  --> ⊢ c n * (laguerre n l k * (s ^ k * gauss s)) = 0
  simp [laguerre, monicLaguerreCoeff_eq_zero l _ (show n < k by simpa using hk)]

/-- The component along the radial function `n` of a product. Its factors are the polynomial `p`
times the ground state, both at `t * ‖x‖ ^ 2`, and the radial function `k` of `r • x`. -/
def productMatrix (L : ℕ) (p : ℕ → ℝ) (t r : ℝ) (l n k : ℕ) : ℝ :=
  r ^ l * (∑ i ∈ range (L + 1), ∑ j ∈ range (k + 1),
    p i * t ^ i * (laguerre k l j * (r ^ 2) ^ j) * overlap n l (l + (i + j))) * gauss 0

/-- Multiplying a kernel by a radial function of its first vector raises its order by the degree
`L`. The scales `t` and `r` must be such that the two Gaussians combine into that of the ground
state. -/
theorem Expands.polynomial_mul {K : ℕ} {f : Triple → ℝ} {C : Coeffs} (h : Expands K f C) (L : ℕ)
    (p : ℕ → ℝ) {t r : ℝ} (ht : t + r ^ 2 = 1) :
    Expands (K + L)
      (fun x => polynomial L p (t * ‖x.1‖ ^ 2) * gauss (t * ‖x.1‖ ^ 2) * f (r • x.1, x.2))
      fun a => withRadials K (fun k l => productMatrix L p t r l a.1 k) C a.2 := by
  refine h.radial_mul (d := fun s => polynomial L p (t * s) * gauss (t * s))
    (A := productMatrix L p t r) (fun l n k hn => ?_) fun l k s => ?_
  --> l n k : ℕ;  hn : k + L < n  ⊢ productMatrix L p t r l n k = 0
  · rw [productMatrix, sum_eq_zero fun i hi => sum_eq_zero fun j hj => by
      --> i : ℕ;  hi : i ∈ range (L + 1);  j : ℕ;  hj : j ∈ range (k + 1)
      --> ⊢ p i * t ^ i * (laguerre k l j * (r ^ 2) ^ j) * overlap n l (l + (i + j)) = 0
      rw [overlap_eq_zero l (by simp at hi hj; omega), mul_zero], mul_zero, zero_mul]
  --> l k : ℕ;  s : ℝ
  --> ⊢ polynomial L p (t * s) * gauss (t * s) * (r ^ l * profile k l (r ^ 2 * s)) = ∑ n ∈ range (k + L + 1), productMatrix L p t r l n k * profile n l s
  have gaussians : gauss (t * s) * gauss (r ^ 2 * s) = gauss 0 * gauss s := by
    rw [gauss_mul_gauss, gauss_mul_gauss, ← add_mul, ht, one_mul, zero_add]
  rw [profile, mul_comm]
  --> ⊢ r ^ l * (polynomial k (laguerre k l) (r ^ 2 * s) * gauss (r ^ 2 * s)) * (polynomial L p (t * s) * gauss (t * s)) = …
  simp only [productMatrix, polynomial, sum_mul _ _ (gauss _), mul_sum]
  --> ⊢ ∑ i ∈ range (L + 1), (∑ i ∈ range (k + 1), r ^ l * (laguerre k l i * (r ^ 2 * s) ^ i * gauss (r ^ 2 * s))) * (p i * (t * s) ^ i * gauss (t * s)) = ∑ x ∈ range (k + L + 1), (∑ x_1 ∈ range (L + 1), ∑ i ∈ range (k + 1), r ^ l * (p x_1 * t ^ x_1 * (laguerre k l i * (r ^ 2) ^ i) * overlap x l (l + (x_1 + i))) * gauss 0) * profile x l s
  simp only [sum_mul, sum_comm (s := range (k + L + 1))]
  --> ⊢ ∑ x ∈ range (L + 1), ∑ i ∈ range (k + 1), … * (p x * (t * s) ^ x * gauss (t * s)) = ∑ x ∈ range (L + 1), ∑ y ∈ range (k + 1), ∑ x_1 ∈ range (k + L + 1), r ^ l * (p x * t ^ x * (laguerre k l y * (r ^ 2) ^ y) * overlap x_1 l (l + (x + y))) * gauss 0 * profile x_1 l s
  refine sum_congr rfl fun i hi => sum_congr rfl fun j hj => ?_
  --> i : ℕ;  hi : i ∈ range (L + 1);  j : ℕ;  hj : j ∈ range (k + 1)
  --> ⊢ r ^ l * (laguerre k l j * (r ^ 2 * s) ^ j * gauss (r ^ 2 * s)) * (p i * (t * s) ^ i * gauss (t * s)) = ∑ x ∈ range (k + L + 1), r ^ l * (p i * t ^ i * (laguerre k l j * (r ^ 2) ^ j) * overlap x l (l + (i + j))) * gauss 0 * profile x l s
  simp only [mul_right_comm _ (gauss 0), ← sum_mul]
  --> ⊢ … = (∑ i_1 ∈ range (k + L + 1), r ^ l * (… * overlap i_1 l (l + (i + j))) * profile i_1 l s) * gauss 0
  simp only [mul_assoc, ← mul_sum]
  --> ⊢ r ^ l * (laguerre k l j * ((r ^ 2 * s) ^ j * (gauss (r ^ 2 * s) * (p i * ((t * s) ^ i * gauss (t * s)))))) = r ^ l * (p i * (t ^ i * (laguerre k l j * ((r ^ 2) ^ j * ((∑ i_1 ∈ range (k + L + 1), overlap i_1 l (l + (i + j)) * profile i_1 l s) * gauss 0)))))
  rw [sum_overlap_mul (by simp at hi hj; /-> hi : i ≤ L;  hj : j ≤ k  ⊢ i + j < k + L + 1 -/ omega)]
  --> ⊢ … = r ^ l * (p i * (t ^ i * (laguerre k l j * ((r ^ 2) ^ j * (s ^ (i + j) * gauss s * gauss 0)))))
  linear_combination r ^ l * p i * (t * s) ^ i * laguerre k l j * (r ^ 2 * s) ^ j * gaussians

/-! ### Interpolation -/

/-- The weight of the node `q j` in the coefficient of `radial n (2 * half)`. -/
def interpolation (q : ℕ → ℝ) (half count n j : ℕ) : ℝ :=
  (∑ k ∈ range count,
      (Lagrange.basis (range count) (q · ^ 2) j).coeff k * overlap n (2 * half) (half + k)) /
    gauss (q j ^ 2)

/-- Lagrange interpolation recovers the coefficients of the radial functions. -/
theorem sum_interpolation_mul {q : ℕ → ℝ} {half count n' : ℕ}
    (hq : Set.InjOn (q · ^ 2) (range count)) (h : half + n' < count) (n : ℕ) :
    ∑ j ∈ range count, interpolation q half count n j * radial n' (2 * half) (q j) =
      if n = n' then 1 else 0 := by
  simp only [← sum_laguerre_mul_overlap n n' (2 * half), radial, profile, polynomial, sum_mul,
    mul_sum]
  --> ⊢ ∑ x ∈ range count, ∑ i ∈ range (n' + 1), interpolation q half count n x * (q x ^ (2 * half) * (laguerre n' (2 * half) i * (q x ^ 2) ^ i * gauss (q x ^ 2))) = ∑ k ∈ range (n' + 1), laguerre n' (2 * half) k * overlap n (2 * half) (2 * half + k)
  refine sum_comm.trans (sum_congr rfl fun d hd => ?_)
  --> d : ℕ;  hd : d ∈ range (n' + 1)
  --> ⊢ ∑ x ∈ range count, interpolation q half count n x * (q x ^ (2 * half) * (laguerre n' (2 * half) d * (q x ^ 2) ^ d * gauss (q x ^ 2))) = laguerre n' (2 * half) d * overlap n (2 * half) (2 * half + d)
  replace hd : half + d < count := by grind
  trans laguerre n' (2 * half) d *
    ∑ k ∈ range count, (X ^ (half + d)).coeff k * overlap n (2 * half) (half + k)
  --> ⊢ … = laguerre n' (2 * half) d * ∑ k ∈ range count, (X ^ (half + d)).coeff k * overlap n (2 * half) (half + k)
  · rw [Lagrange.eq_interpolate (f := X ^ (half + d)) hq
      (by rwa [degree_X_pow, card_range, Nat.cast_lt])]
    --> ⊢ … = laguerre n' (2 * half) d * ∑ k ∈ range count, ((Lagrange.interpolate (range count) fun x => q x ^ 2) fun i => eval (q i ^ 2) (X ^ (half + d))).coeff k * overlap n (2 * half) (half + k)
    simp only [Lagrange.interpolate_apply, finsetSum_coeff, coeff_C_mul, eval_X_pow, interpolation,
      sum_div, sum_mul, mul_sum]
    --> ⊢ ∑ x ∈ range count, ∑ i ∈ range count, (Lagrange.basis (range count) (fun x => q x ^ 2) x).coeff i * overlap n (2 * half) (half + i) / gauss (q x ^ 2) * … = ∑ x ∈ range count, ∑ i ∈ range count, laguerre n' (2 * half) d * ((q i ^ 2) ^ (half + d) * (Lagrange.basis (range count) (fun x => q x ^ 2) i).coeff x * overlap n (2 * half) (half + x))
    refine sum_comm.trans (sum_congr rfl fun k _ => sum_congr rfl fun j _ => ?_)
    --> k : ℕ;  x✝¹ : k ∈ range count;  j : ℕ;  x✝ : j ∈ range count
    --> ⊢ (Lagrange.basis (range count) (fun x => q x ^ 2) j).coeff k * overlap n (2 * half) (half + k) / gauss (q j ^ 2) * (q j ^ (2 * half) * (laguerre n' (2 * half) d * (q j ^ 2) ^ d * gauss (q j ^ 2))) = laguerre n' (2 * half) d * ((q j ^ 2) ^ (half + d) * (Lagrange.basis (range count) (fun x => q x ^ 2) j).coeff k * overlap n (2 * half) (half + k))
    have := gauss_pos (q j ^ 2)
    --> this : 0 < gauss (q j ^ 2)
    field
  --> ⊢ laguerre n' (2 * half) d * ∑ k ∈ range count, (X ^ (half + d)).coeff k * overlap n (2 * half) (half + k) = …
  · simp [hd, two_mul, add_assoc]

-- Left out here: 12 repetitive declarations (measurePreserving_mix, integral_mix, integral_spherical_mul, …, mixes).
end Jellium.Oscillator
end
end Jellium.Math.Invariants.Overlap
section Jellium.Math.Invariants.Folding
open Finset
open scoped Shortcuts
noncomputable section
namespace Jellium.Oscillator
variable {c : ℝ} {X Y : Blocks}

/-- Exchanging the inputs of an even beam splitter gives a sign for each quantum that leaves by its
second output. -/
theorem beamSplitter_reflect (c : ℝ) {n i k : ℕ} (hi : i ≤ n) (hk : k ≤ n) :
    beamSplitter c c n i (n - k) = (-1) ^ (n - i) * beamSplitter c c n i k := by
  rw [beamSplitter, beamSplitter, Nat.sub_sub_self hk, mul_comm (k.factorial : ℝ), mul_left_comm,
    cauchyProduct, cauchyProduct, mul_sum _ _ ((-1) ^ _)]
  -- Both sides are sums of products of two binomial coefficients. Reverse the order of the terms
  -- that don't vanish.
  --> ⊢ √(↑(n - k).factorial * ↑k.factorial / (↑i.factorial * ↑(n - i).factorial)) * ∑ k_1 ∈ range (n - k + 1), binomial c c i k_1 * binomial c (-c) (n - i) (n - k - k_1) = √(↑(n - k).factorial * ↑k.factorial / (↑i.factorial * ↑(n - i).factorial)) * ∑ i_1 ∈ range (k + 1), (-1) ^ (n - i) * (binomial c c i i_1 * binomial c (-c) (n - i) (k - i_1))
  have support {j j' : ℕ} (h : ¬(j ≤ i ∧ j' ≤ n - i)) :
      binomial c c i j * binomial c (-c) (n - i) j' = 0 :=
    mul_eq_zero.2 <| (not_and_or.1 h).imp (binomial_eq_zero _ _ _ _ <| not_le.1 ·)
      (binomial_eq_zero _ _ _ _ <| not_le.1 ·)
  rw [← sum_filter_of_ne fun _ _ => not_imp_comm.1 support,
    ← sum_filter_of_ne (s := range (k + 1))
      fun _ _ h => not_imp_comm.1 support (right_ne_zero_of_mul h)]
  --> ⊢ … * ∑ x ∈ range (n - k + 1) with x ≤ i ∧ n - k - x ≤ n - i, binomial c c i x * binomial c (-c) (n - i) (n - k - x) = … * ∑ x ∈ range (k + 1) with x ≤ i ∧ k - x ≤ n - i, (-1) ^ (n - i) * (binomial c c i x * binomial c (-c) (n - i) (k - x))
  refine congrArg _ (sum_nbij' (i - ·) (i - ·) ?_ ?_ ?_ ?_ fun j hj => ?_)
  --> ⊢ ∀ a ∈ {x ∈ range (n - k + 1) | x ≤ i ∧ n - k - x ≤ n - i}, i - a ∈ {x ∈ range (k + 1) | x ≤ i ∧ k - x ≤ n - i}
  iterate 4 simp; omega
  --> j : ℕ;  hj : j ∈ {x ∈ range (n - k + 1) | x ≤ i ∧ n - k - x ≤ n - i}
  --> ⊢ binomial c c i j * binomial c (-c) (n - i) (n - k - j) = (-1) ^ (n - i) * (binomial c c i (i - j) * binomial c (-c) (n - i) (k - (i - j)))
  simp only [mem_filter, mem_range] at hj
  --> hj : j < n - k + 1 ∧ j ≤ i ∧ n - k - j ≤ n - i
  rw [show k - (i - j) = n - i - (n - k - j) by omega]
  --> ⊢ … = (-1) ^ (n - i) * (binomial c c i (i - j) * binomial c (-c) (n - i) (n - i - (n - k - j)))
  simp only [binomial, Nat.choose_symm, Nat.sub_sub_self, hj.2, ← pow_sub_mul_pow (-1 : ℝ) hj.2.2]
  --> ⊢ ↑(i.choose j) * c ^ j * c ^ (i - j) * (↑((n - i).choose (n - k - j)) * c ^ (n - k - j) * (-c) ^ (n - i - (n - k - j))) = (-1) ^ (n - i - (n - k - j)) * (-1) ^ (n - k - j) * (↑(i.choose j) * c ^ (i - j) * c ^ j * (↑((n - i).choose (n - k - j)) * c ^ (n - i - (n - k - j)) * (-c) ^ (n - k - j)))
  simp [neg_pow c, field, ← pow_mul]

variable (hX : ∀ m a b, X m a b = X m b a)
include hX

/-- A symmetric kernel is also symmetric in the cylindrical basis. -/
theorem toCylindrical_comm (m e₁ e₂ a₁ a₂ : ℕ) :
    toCylindrical X m e₁ e₂ a₁ a₂ = toCylindrical X m e₂ e₁ a₂ a₁ := by
  simp only [toCylindrical, halfCylindrical, mul_sum]
  --> ⊢ ∑ n₂ ∈ range (e₂ / 2 + 1), ∑ i ∈ range (e₁ / 2 + 1), bracket m e₂ n₂ a₂ * (bracket m e₁ i a₁ * X m (subshell m e₁ i) (subshell m e₂ n₂)) = ∑ n₂ ∈ range (e₁ / 2 + 1), ∑ i ∈ range (e₂ / 2 + 1), bracket m e₁ n₂ a₁ * (bracket m e₂ i a₂ * X m (subshell m e₂ i) (subshell m e₁ n₂))
  exact sum_comm.trans (sum_congr rfl fun _ _ => sum_congr rfl fun _ _ => by rw [mul_left_comm, hX])

/-- After the two transverse splitters, a symmetric kernel is still symmetric in its axial quanta,
up to a sign for each transverse quantum of its second vector. -/
theorem mixTransverse_comm {n i j : ℕ} (hi : i ≤ n) (hj : j ≤ n) (z₁ z₂ : ℕ) :
    mixTransverse c c X n z₂ z₁ i j =
      (-1) ^ (n - i + (n - j)) * mixTransverse c c X n z₁ z₂ i j := by
  simp only [mixTransverse, mul_sum]
  --> ⊢ ∑ x ∈ range (n + 1), ∑ i_1 ∈ range (n + 1), beamSplitter c c n j x * (beamSplitter c c n i i_1 * byQuanta X n z₂ z₁ i_1 x) = ∑ x ∈ range (n + 1), ∑ i_1 ∈ range (n + 1), (-1) ^ (n - i + (n - j)) * (beamSplitter c c n j x * (beamSplitter c c n i i_1 * byQuanta X n z₁ z₂ i_1 x))
  refine (sum_flip _).symm.trans (sum_congr rfl fun j' hj' => ?_)
  --> j' : ℕ;  hj' : j' ∈ range (n + 1)
  --> ⊢ ∑ i_1 ∈ range (n + 1), beamSplitter c c n j (n - j') * (beamSplitter c c n i i_1 * byQuanta X n z₂ z₁ i_1 (n - j')) = ∑ i_1 ∈ range (n + 1), (-1) ^ (n - i + (n - j)) * (beamSplitter c c n j j' * (beamSplitter c c n i i_1 * byQuanta X n z₁ z₂ i_1 j'))
  refine (sum_flip _).symm.trans (sum_congr rfl fun i' hi' => ?_)
  --> i' : ℕ;  hi' : i' ∈ range (n + 1)
  --> ⊢ beamSplitter c c n j (n - j') * (beamSplitter c c n i (n - i') * byQuanta X n z₂ z₁ (n - i') (n - j')) = (-1) ^ (n - i + (n - j)) * (beamSplitter c c n j j' * (beamSplitter c c n i i' * byQuanta X n z₁ z₂ i' j'))
  rw [mem_range_succ_iff] at hi' hj'
  --> hj' : j' ≤ n;  hi' : i' ≤ n
  have : byQuanta X n z₂ z₁ (n - i') (n - j') = byQuanta X n z₁ z₂ i' j' := by
    rw [byQuanta, byQuanta, toCylindrical_comm hX]
    --> ⊢ toCylindrical X (max (n - i') (n - j') - min (n - i') (n - j')) (2 * (n - max (n - i') (n - j')) + z₁) (2 * min (n - i') (n - j') + z₂) (n - max (n - i') (n - j')) (min (n - i') (n - j')) = toCylindrical X (max i' j' - min i' j') (2 * min i' j' + z₁) (2 * (n - max i' j') + z₂) (min i' j') (n - max i' j')
    congr 1 <;> omega
  rw [this, beamSplitter_reflect c hi hi', beamSplitter_reflect c hj hj']
  --> ⊢ (-1) ^ (n - j) * beamSplitter c c n j j' * ((-1) ^ (n - i) * beamSplitter c c n i i' * byQuanta X n z₁ z₂ i' j') = …
  ring

/-- If the second vector has an even number of quanta, then the terms come in equal pairs. -/
theorem Mixes.folded (h : Mixes c c X Y) {n z₁ z₂ i j : ℕ} (hi : i ≤ n) (hj : j ≤ n)
    (heven : (i + j + z₂) % 2 = 0) :
    byQuanta Y n z₁ z₂ i j = ∑ z ∈ range ((z₁ + z₂) / 2 + 1),
      degeneracy (z₁ + z₂ - 2 * z) * beamSplitter c c (z₁ + z₂) z₁ z *
        mixTransverse c c X n z (z₁ + z₂ - z) i j := by
  rw [h n z₁ z₂ i hi j hj, ← sum_fiberwise_of_maps_to (g := fun z => min z (z₁ + z₂ - z))
    (t := range ((z₁ + z₂) / 2 + 1)) (by simp; /-> ⊢ ∀ i ≤ z₁ + z₂, i ≤ (z₁ + z₂) / 2 ∨ z₁ + z₂ ≤ (z₁ + z₂) / 2 + i -/ omega)]
  --> ⊢ ∑ j_1 ∈ range ((z₁ + z₂) / 2 + 1), ∑ i_1 ∈ range (z₁ + z₂ + 1) with min i_1 (z₁ + z₂ - i_1) = j_1, beamSplitter c c (z₁ + z₂) z₁ i_1 * mixTransverse c c X n i_1 (z₁ + z₂ - i_1) i j = …
  refine sum_congr rfl fun z hz => ?_
  --> z : ℕ;  hz : z ∈ range ((z₁ + z₂) / 2 + 1)
  --> ⊢ ∑ i_1 ∈ range (z₁ + z₂ + 1) with min i_1 (z₁ + z₂ - i_1) = z, … = …
  rw [mem_range] at hz
  --> hz : z < (z₁ + z₂) / 2 + 1
  rw [show {k ∈ range (z₁ + z₂ + 1) | min k (z₁ + z₂ - k) = z} = {z, z₁ + z₂ - z} by
    ext; simp; omega, degeneracy]
  --> ⊢ ∑ i_1 ∈ {z, z₁ + z₂ - z}, … = ↑(if z₁ + z₂ - 2 * z = 0 then 1 else 2) * beamSplitter c c (z₁ + z₂) z₁ z * …
  split_ifs
  --> h✝ : z₁ + z₂ - 2 * z = 0  ⊢ … = ↑1 * beamSplitter c c (z₁ + z₂) z₁ z * …
  · simp [show z₁ + z₂ - z = z by omega]
  --> h✝ : ¬z₁ + z₂ - 2 * z = 0  ⊢ … = ↑2 * beamSplitter c c (z₁ + z₂) z₁ z * …
  rw [sum_pair (by omega), beamSplitter_reflect c (by omega) (by omega),
    Nat.sub_sub_self (by omega), mixTransverse_comm hX hi hj z, mul_mul_mul_comm, ← pow_add,
    Even.neg_one_pow (Nat.even_iff.2 (by omega))]
  --> ⊢ beamSplitter c c (z₁ + z₂) z₁ z * … + 1 * (beamSplitter c c (z₁ + z₂) z₁ z * mixTransverse c c X n z (z₁ + z₂ - z) i j) = ↑2 * beamSplitter c c (z₁ + z₂) z₁ z * mixTransverse c c X n z (z₁ + z₂ - z) i j
  ring

-- Left out here: 29 repetitive declarations (formOn, isPairSquare_of_overlaps, relative, …, isLowerBound).
end Jellium.Oscillator
end
end Jellium.Math.Invariants.Folding
section Jellium.Lower.Potential.Profiles
open Finset MeasureTheory Real Numerics
open scoped RealInnerProductSpace Shortcuts
noncomputable section
namespace Jellium.Potential
open Oscillator

/-- A cutoff `p` in the total momentum, times a combination of orbitals of the relative momentum. -/
def pairFunction (p : Space → ℝ) (χ : ℕ → ℝ) (i l : ℕ) (m : ℤ) (k : Space × Space) : ℝ :=
  p ((√2)⁻¹ • (k.1 + k.2)) * ∑ n ∈ range (i + 1), χ n * orbital n l m ((√2)⁻¹ • (k.1 - k.2))

variable {ι : Type} {s : Finset ι} {p : ι → Space → ℝ} {i l : ι → ℕ} {m : ι → ℤ}

/-- A matrix is positive semidefinite if it consists of parts of positive semidefinite blocks. -/
theorem sum_blocks_nonneg {κ : Type} [DecidableEq κ] (block : ι → κ) (row : ι → ℕ) {n : κ → ℕ}
    {K : κ → ℕ → ℕ → ℝ} (hn : ∀ t ∈ s, row t < n (block t))
    (hK : ∀ t ∈ s, psd (n (block t)) (K (block t))) (x : ι → ℝ) :
    0 ≤ ∑ t ∈ s, ∑ t' ∈ s with block t' = block t, x t * K (block t) (row t) (row t') * x t' := by
  rw [← sum_fiberwise_of_maps_to (g := block) fun _ => mem_image_of_mem block]
  --> ⊢ 0 ≤ ∑ j ∈ image block s, ∑ i ∈ s with block i = j, ∑ t' ∈ s with block t' = block i, x i * K (block i) (row i) (row t') * x t'
  refine sum_nonneg fun b hb => ?_
  --> b : κ;  hb : b ∈ image block s
  --> ⊢ 0 ≤ ∑ i ∈ s with block i = b, ∑ t' ∈ s with block t' = block i, x i * K (block i) (row i) (row t') * x t'
  obtain ⟨t₀, ht₀, rfl⟩ := mem_image.1 hb
  --> t₀ : ι;  ht₀ : t₀ ∈ s;  hb : block t₀ ∈ image block s  ⊢ 0 ≤ ∑ i ∈ s with block i = block t₀, …
  let F := {t ∈ s | block t = block t₀}
  have h (f : ℕ → ℝ) : ∑ i ∈ range (n (block t₀)), f i * ∑ t ∈ F with row t = i, x t =
      ∑ t ∈ F, f (row t) * x t := by
    rw [← sum_fiberwise_of_maps_to (s := F) (g := row) (t := range (n (block t₀))) (by grind)]
    --> ⊢ … = ∑ j ∈ range (n (block t₀)), ∑ i ∈ F with row i = j, f (row i) * x i
    exact sum_congr rfl fun i _ => (mul_sum ..).trans (sum_congr rfl (by grind))
  refine (hK t₀ ht₀ fun i => ∑ t ∈ F with row t = i, x t).trans_eq ?_
  --> ⊢ ∑ i ∈ range (n (block t₀)), ∑ j ∈ range (n (block t₀)), (∑ t ∈ F with row t = i, x t) * K (block t₀) i j * ∑ t ∈ F with row t = j, x t = …
  simp only [mul_assoc, ← mul_sum, h]
  --> ⊢ ∑ x_1 ∈ range (n (block t₀)), (∑ t ∈ F with row t = x_1, x t) * ∑ t ∈ F, K (block t₀) x_1 (row t) * x t = ∑ x_1 ∈ s with block x_1 = block t₀, x x_1 * ∑ i ∈ s with block i = block x_1, K (block x_1) (row x_1) (row i) * x i
  simp only [mul_comm (∑ t ∈ _, x t), h]
  --> ⊢ ∑ t ∈ F, (∑ t_1 ∈ F, K (block t₀) (row t) (row t_1) * x t_1) * x t = …
  exact sum_congr rfl fun t ht => by rw [(mem_filter.1 ht).2, mul_comm]

/-- The matrix of a weight between the combinations `χ i` of radial functions. -/
def overlap (G χ : ℕ → ℕ → ℝ) (i i' : ℕ) : ℝ :=
  ∑ n ∈ range (i + 1), χ i n * ∑ n' ∈ range (i' + 1), χ i' n' * G n n'

/-- Pair functions of different `l` or `m` don't overlap. So their whole matrix is at most `1` if
each radial block is. -/
theorem sum_overlap_le {G χ : ℕ → ℕ → ℕ → ℝ} {size : ℕ}
    (hinj : Set.InjOn (fun t => (i t, l t, m t)) s) (hs : ∀ t ∈ s, i t < size)
    (hχ : ∀ t ∈ s, psd size fun i i' =>
      (if i = i' then 1 else 0) - overlap (G (l t)) (χ (l t)) i i') (x : ι → ℝ) :
    ∑ t ∈ s, x t * ∑ t' ∈ s,
        x t' * (if l t = l t' ∧ m t = m t' then overlap (G (l t)) (χ (l t)) (i t) (i t') else 0) ≤
      ∑ t ∈ s, x t ^ 2 := by
  classical
  refine sub_nonneg.1 ((sum_blocks_nonneg (s := s) (fun t => (l t, m t)) i (n := fun _ => size)
    (K := fun b i i' => (if i = i' then 1 else 0) - overlap (G b.1) (χ b.1) i i')
    hs hχ x).trans_eq ?_)
  --> ⊢ ∑ t ∈ s, ∑ t' ∈ s with (l t', m t') = (l t, m t), x t * ((if i t = i t' then 1 else 0) - overlap (G (l t, m t).1) (χ (l t, m t).1) (i t) (i t')) * x t' = ∑ t ∈ s, x t ^ 2 - ∑ t ∈ s, …
  rw [← sum_sub_distrib]
  --> ⊢ … = ∑ x_1 ∈ s, (x x_1 ^ 2 - x x_1 * ∑ t' ∈ s, x t' * if l x_1 = l t' ∧ m x_1 = m t' then overlap (G (l x_1)) (χ (l x_1)) (i x_1) (i t') else 0)
  refine sum_congr rfl fun t ht => ?_
  --> t : ι;  ht : t ∈ s
  --> ⊢ … = x t ^ 2 - x t * ∑ t' ∈ s, x t' * if l t = l t' ∧ m t = m t' then overlap (G (l t)) (χ (l t)) (i t) (i t') else 0
  rw [sum_filter, ← sum_ite_eq_of_mem s t (x · ^ 2) ht, mul_sum, ← sum_sub_distrib]
  --> ⊢ (∑ a ∈ s, if (l a, m a) = (l t, m t) then x t * ((if i t = i a then 1 else 0) - overlap (G (l t, m t).1) (χ (l t, m t).1) (i t) (i a)) * x a else 0) = ∑ x_1 ∈ s, ((if t = x_1 then x x_1 ^ 2 else 0) - x t * (x x_1 * if l t = l x_1 ∧ m t = m x_1 then overlap (G (l t)) (χ (l t)) (i t) (i x_1) else 0))
  exact sum_congr rfl fun t' ht' => by have := hinj ht ht'; /-> t' : ι;  ht' : t' ∈ s;  this : (fun t => (i t, l t, m t)) t = (fun t => (i t, l t, m t)) t' → t = t'  ⊢ (if (l t', m t') = (l t, m t) then x t * ((if i t = i t' then 1 else 0) - overlap (G (l t, m t).1) (χ (l t, m t).1) (i t) (i t')) * x t' else 0) = (if t = t' then x t' ^ 2 else 0) - x t * (x t' * if l t = l t' ∧ m t = m t' then overlap (G (l t)) (χ (l t)) (i t) (i t') else 0) -/ grind

/-- The pair functions have distinct quantum numbers, and their cutoffs are at most `1`. The checker
covers the angular momenta up to the order `K`, and the radial numbers up to `2 K`. A function with
a higher radial number must vanish. -/
def AreAdmissible (K : ℕ) (s : Finset ι) (p : ι → Space → ℝ) (i l : ι → ℕ) (m : ι → ℤ) : Prop :=
  Set.InjOn (fun t => (i t, l t, m t)) s ∧
  ∀ t ∈ s, l t ≤ K ∧ (m t).natAbs ≤ l t ∧ (∀ Q, |p t Q| ≤ 1) ∧ (2 * K < i t → ∀ Q, p t Q = 0)

/-- The checker's `lo_split_gram` is the matrix of our bound on `1 / u`, between orbitals of the
relative momentum. -/
theorem hasIntegral_inner_orbital (h : Potential.Checks) {l : ℕ} {m : ℤ} (hm : m.natAbs ≤ l)
    (n n' l' : ℕ) (m' : ℤ) :
    HasIntegral (fun r => reciprocal r *
        ⟪hat (fun p => orbital n l m (√2 • p)) r, hat (fun p => orbital n' l' m' (√2 • p)) r⟫)
      ((2 * π) ^ 3 * if l = l' ∧ m = m' then lo_split_gram l n n' else 0) := by
  refine ((hasIntegral_weightMatrix_sum (l' := l') (m' := m') hm (h.ranges.2.2.2.2 · · |>.2)
    (lo_momentum * lo_unit * lo_split_m ·) n n').const_mul
    (⟪Complex.I ^ l, .I ^ l'⟫ * (√(2 * π) ^ 2) ^ 3)).congr (fun r => ?_) ?_
  --> r : Space
  --> ⊢ … = ⟪Complex.I ^ l, Complex.I ^ l'⟫ * (√(2 * π) ^ 2) ^ 3 * ((∑ j ∈ range lo_split_terms, lo_momentum * lo_unit * lo_split_m j * rexp (-lo_split_gamma j * ‖r‖ ^ 2)) * (relative n l m r * relative n' l' m' r))
  · simp only [hat_orbital, mul_comm (Complex.I ^ _), ← Complex.real_smul, real_inner_smul_left,
      real_inner_smul_right, reciprocal]
    --> ⊢ … * (√(2 * π) ^ 3 * relative n' l' m' r * (√(2 * π) ^ 3 * relative n l m r * ⟪Complex.I ^ l, Complex.I ^ l'⟫)) = ⟪Complex.I ^ l, Complex.I ^ l'⟫ * (√(2 * π) ^ 2) ^ 3 * ((∑ j ∈ range lo_split_terms, lo_momentum * lo_unit * lo_split_m j * rexp (-lo_split_gamma j * ‖r‖ ^ 2)) * …)
    ring
  --> ⊢ … = ⟪Complex.I ^ l, Complex.I ^ l'⟫ * (√(2 * π) ^ 2) ^ 3 * if l = l' ∧ m = m' then weightMatrix (fun p q => ∑ j ∈ range lo_split_terms, lo_momentum * lo_unit * lo_split_m j * moment (lo_split_gamma j) p q) l n n' else 0
  split_ifs with same
  --> same : l = l' ∧ m = m'  ⊢ (2 * π) ^ 3 * lo_split_gram l n n' = … * …
  · rw [← same.1, real_inner_self_eq_norm_sq, norm_pow, Complex.norm_I, one_pow, one_pow, one_mul,
      sq_sqrt two_pi_pos.le, lo_split_gram, lo_split_dilation_eq]
    --> ⊢ (2 * π) ^ 3 * ∑ k ∈ range (n + 1), dilation l n k * dilation l n' k * lo_split_moment (l + n + n') (n - k + (n' - k)) = (2 * π) ^ 3 * …
    rfl
  --> same : ¬(l = l' ∧ m = m')
  --> ⊢ (2 * π) ^ 3 * 0 = ⟪Complex.I ^ l, Complex.I ^ l'⟫ * (√(2 * π) ^ 2) ^ 3 * 0
  · simp

/-- The assertions of the numerics. -/
structure ProfileChecks : Prop extends Potential.Checks where
  /-- For each angular momentum, the matrix of our bound on `1 / u` between the pair functions is at
  most `1`. -/
  overlap : ∀ l < lo_order + 1, psd (2 * lo_order + 1) fun i i' =>
    (if i = i' then 1 else 0) - overlap (lo_split_gram l) (lo_chi l) i i'

/-- **The repulsion dominates the pair functions.** -/
theorem ProfileChecks.isPairSquare (H : ProfileChecks) (h : AreAdmissible lo_order s p i l m)
    {Z : ι → Space × Space → ℝ} (hZ : ∀ t, Decays (Z t)) (cZ : ∀ t, Continuous (Z t))
    (cp : ∀ t, Continuous (p t)) {w : TwoBody}
    (eq : ∀ a b c d, a + b = c + d → w a b c d =
      ∑ t ∈ s, (2 * pairFunction (p t) (lo_chi (l t) (i t)) (i t) (l t) (m t) (a, b) - Z t (a, b)) *
        Z t (c, d)) :
    IsPairSquare reciprocal w := by
  classical
  have sub := filter_subset (i · < 2 * lo_order + 1) s
  --> sub : {x ∈ s | i x < 2 * lo_order + 1} ⊆ s
  have hs (t ht) := h.2 t (sub ht)
  -- Expand each pair function in orbitals, and move its coefficients and cutoff to its partner.
  --> hs : ∀ t ∈ {x ∈ s | i x < 2 * lo_order + 1}, l t ≤ lo_order ∧ (m t).natAbs ≤ l t ∧ (∀ (Q : Space), |p t Q| ≤ 1) ∧ (2 * lo_order < i t → ∀ (Q : Space), p t Q = 0)
  refine isPairSquare_of_overlaps (s := s) (N := fun t t' => if t = t' then 1 else 0)
    (S := {t ∈ s | i t < 2 * lo_order + 1}.sigma fun t => range (i t + 1))
    (φ := fun t k => orbital t.2 (l t.1) (m t.1) (√2 • k))
    (Y := fun t k => lo_chi (l t.1) (i t.1) t.2 * (p t.1 ((√2)⁻¹ • (k.1 + k.2)) * Z t.1 k))
    (fun t ht => ⟨(decays_orbital ..).dilate _,
      ((hZ _).bdd_mul fun _ => (hs _ (mem_sigma.1 ht).1).2.2.1 _).const_mul _⟩)
    hZ (by fun_prop) (by fun_prop) cZ
    (fun t ht _ _ => hasIntegral_inner_orbital H.1 (hs _ (mem_sigma.1 ht).1).2.1 ..)
    (fun a b c d e => ?_) fun P f => ?_
  --> a b c d : Space;  e : a + b = c + d
  --> ⊢ w a b c d = 2 * ∑ t ∈ {t ∈ s | i t < 2 * lo_order + 1}.sigma fun t => range (i t + 1), orbital t.snd (l t.fst) (m t.fst) (√2 • 2⁻¹ • (a - b)) * (lo_chi (l t.fst) (i t.fst) t.snd * (p t.fst ((√2)⁻¹ • ((c, d).1 + (c, d).2)) * Z t.fst (c, d))) - ∑ i ∈ s, ∑ j ∈ s, (if i = j then 1 else 0) * (Z j (a, b) * Z i (c, d))
  · rw [eq a b c d e, sum_sigma,
      sum_subset sub fun t ht out => by simp [(h.2 t ht).2.2.2 (by grind)], mul_sum,
      ← sum_sub_distrib]
    --> ⊢ ∑ t ∈ s, (2 * pairFunction (p t) (lo_chi (l t) (i t)) (i t) (l t) (m t) (a, b) - Z t (a, b)) * Z t (c, d) = ∑ x ∈ s, (2 * ∑ s ∈ range (i x + 1), orbital ⟨x, s⟩.snd (l ⟨x, s⟩.fst) (m ⟨x, s⟩.fst) (√2 • 2⁻¹ • (a - b)) * (lo_chi (l ⟨x, s⟩.fst) (i ⟨x, s⟩.fst) ⟨x, s⟩.snd * (p ⟨x, s⟩.fst ((√2)⁻¹ • ((c, d).1 + (c, d).2)) * Z ⟨x, s⟩.fst (c, d))) - ∑ j ∈ s, (if x = j then 1 else 0) * (Z j (a, b) * Z x (c, d)))
    refine sum_congr rfl fun t ht => ?_
    --> t : ι;  ht : t ∈ s
    --> ⊢ … = 2 * ∑ s ∈ range (i t + 1), orbital ⟨t, s⟩.snd (l ⟨t, s⟩.fst) (m ⟨t, s⟩.fst) (√2 • 2⁻¹ • (a - b)) * (lo_chi (l ⟨t, s⟩.fst) (i ⟨t, s⟩.fst) ⟨t, s⟩.snd * (p ⟨t, s⟩.fst ((√2)⁻¹ • ((c, d).1 + (c, d).2)) * Z ⟨t, s⟩.fst (c, d))) - ∑ j ∈ s, (if t = j then 1 else 0) * (Z j (a, b) * Z t (c, d))
    simp only [ite_mul, zero_mul, sum_ite_eq_of_mem _ _ _ ht, pairFunction, smul_smul, e,
      ← div_eq_mul_inv, sqrt_div_self, sub_mul, one_mul, mul_sum, sum_mul]
    --> ⊢ ∑ i_1 ∈ range (i t + 1), 2 * (p t ((√2)⁻¹ • (c + d)) * (lo_chi (l t) (i t) i_1 * orbital i_1 (l t) (m t) ((√2)⁻¹ • (a - b)))) * Z t (c, d) - Z t (a, b) * Z t (c, d) = ∑ i_1 ∈ range (i t + 1), 2 * (orbital i_1 (l t) (m t) ((√2)⁻¹ • (a - b)) * (lo_chi (l t) (i t) i_1 * (p t ((√2)⁻¹ • (c + d)) * Z t (c, d)))) - Z t (a, b) * Z t (c, d)
    congr! 2
    --> x✝ : ℕ;  a✝ : x✝ ∈ range (i t + 1)
    --> ⊢ 2 * (p t ((√2)⁻¹ • (c + d)) * (lo_chi (l t) (i t) x✝ * orbital x✝ (l t) (m t) ((√2)⁻¹ • (a - b)))) * Z t (c, d) = 2 * (orbital x✝ (l t) (m t) ((√2)⁻¹ • (a - b)) * (lo_chi (l t) (i t) x✝ * …))
    ring
  -- The checker has shown that the overlaps of the pair functions are at most `1` as a matrix,
  --> P : Space;  f : Space → ℝ  ⊢ (long)
  refine le_of_eq_of_le ?_ <| (sum_overlap_le (h.1.mono sub) (fun t ht => (mem_filter.1 ht).2)
    (fun t ht => H.overlap _ (Nat.lt_succ_of_le (hs t ht).1))
    fun t => p t ((√2)⁻¹ • (P + P)) * ∫ k, f k * Z t (P + k, P - k)).trans ?_
  · simp only [formOn, sum_sigma, add_add_sub_cancel, mul_left_comm (f _), integral_const_mul,
      mul_sum]
    refine sum_congr rfl fun t _ => sum_comm.trans (sum_congr rfl fun t' _ => ?_)
    --> t : ι;  x✝¹ : t ∈ {t ∈ s | i t < 2 * lo_order + 1};  t' : ι
    --> x✝ : t' ∈ {t ∈ s | i t < 2 * lo_order + 1}  ⊢ (long)
    split_ifs with same
    --> same : l t = l t' ∧ m t = m t'  ⊢ (long)
    · simp only [Potential.overlap, mul_sum, same.1]
      exact sum_congr rfl fun _ _ => sum_congr rfl fun _ _ => by ring
    --> same : ¬(l t = l t' ∧ m t = m t')
    --> ⊢ ∑ x ∈ range (i t + 1), ∑ x_1 ∈ range (i t' + 1), lo_chi (l t) (i t) x * (p t ((√2)⁻¹ • (P + P)) * ∫ (a : Space), f a * Z t (P + a, P - a)) * 0 * (lo_chi (l t') (i t') x_1 * (p t' ((√2)⁻¹ • (P + P)) * ∫ (a : Space), f a * Z t' (P + a, P - a))) = (p t ((√2)⁻¹ • (P + P)) * ∫ (k : Space), f k * Z t (P + k, P - k)) * ((p t' ((√2)⁻¹ • (P + P)) * ∫ (k : Space), f k * Z t' (P + k, P - k)) * 0)
    · simp
  -- and the cutoffs can only lower them.
  --> ⊢ ∑ t ∈ s with i t < 2 * lo_order + 1, (p t ((√2)⁻¹ • (P + P)) * ∫ (k : Space), f k * Z t (P + k, P - k)) ^ 2 ≤ formOn s (fun t t' => if t = t' then 1 else 0) fun i => ∫ (p : Space), f p * Z i (P + p, P - p)
  refine (sum_le_sum_of_subset_of_nonneg sub fun _ _ _ => sq_nonneg _).trans
    (sum_le_sum fun t ht => ?_)
  --> t : ι;  ht : t ∈ s
  --> ⊢ … ≤ ∑ j ∈ s, (fun i => …) t * (fun t t' => if t = t' then 1 else 0) t j * (fun i => ∫ (p : Space), f p * Z i (P + p, P - p)) j
  grw [mul_pow, (sq_le_one_iff_abs_le_one _).2 ((h.2 t ht).2.2.1 _)]
  --> ⊢ 1 * (∫ (k : Space), f k * Z t (P + k, P - k)) ^ 2 ≤ …
  simp [ht, sq]

end Jellium.Potential

end

end Jellium.Lower.Potential.Profiles

/-!
----------------------------------------------------------------------------------------------------
# Chapter 11. The lower bound from cubic squares

The energy minus the bound is nearly a sum of squares, and the numerics bound what is left.

* `Cubic.Squares`: The squares of the certificate
* `Residual.Marginal`: The marginals of an even kernel
* `Residual.Transfers`: Kernels as functions of the transfers
* `Cubic.Channels`: The three channels
* `Cubic.Errors`: The Euclidean norm of an array of errors
* `Cubic.FixedPoint`: Arithmetic in fixed point
* `Cubic.Slots`: The layout of the tables
* `Cubic.Entries`: The matrices
* `Cubic.Stages`: One stage of a pass
* `Cubic.Passes`: A pass changes the vectors of a kernel
* `Cubic.Repulsion`: The linear term of a pair square
* `Cubic.Samples`: The factors and the linear terms at the nodes
* `Cubic.Products`: The products
* `Residual.MeanField`: The mean field of a kernel
* `Residual.Main`: The mean of the residual
* `Cubic.Verdict`: The coefficients of the residual
* `Band.Terms`: Polynomials times exponentials
* `Band.Cells`: Functions that have a different term in each cell
* `Band.Diagonal`: One-body functions from invariant kernels
* `Band.Positive`: Sums of squares
* `Band.Repulsion`: The two squares that use up the potential
* `Band.Main`: The band
* `Cubic.Main`: The lower bound from cubic squares
-/

section Jellium.Lower.Cubic.Squares

/-!
# The squares of the certificate

The data describe three kinds of squares by invariant kernels. Their two-body terms nearly cancel,
and leave the kernel `residual`. If the energy were too low, then the mean of the residual would be
below `residualBound`. We shall compute the residual, and find that it is too small for that.

## The folder

* `Channels` writes the residual as a sum of products, in three channels.
* `Errors` and `FixedPoint` set up an arithmetic of integers, with bounds on its errors. `Slots`
  explains the layout of its tables, and `Entries` the small matrices that act on them.
* `Stages` and `Passes` show that a chain of such tables changes the variables of a kernel.
* `Repulsion`, `Samples`, `Products` and `Verdict` follow the computation, from the data to the
  coefficients of the residual.
* `Main` combines this with the one-body terms of `Band/`, and with the cost of the residual in
  `Residual/`.
-/

open Finset MeasureTheory Numerics Jellium.Oscillator
open scoped Shortcuts

noncomputable section

namespace Jellium.Cubic

theorem lo_profile_eq : lo_profile = profile := rfl

/-- `lo_room` counts the radial nodes that a basis function of order at most `K` can have. -/
theorem lt_room_iff {K n l₀ l₁ l₂ : ℕ} :
    n < lo_room K l₀ l₁ l₂ ↔ IsTriad l₀ l₁ l₂ ∧ 2 * n + (l₀ + l₁ + l₂) ≤ 2 * K := by
  unfold lo_room
  --> ⊢ (n < if (l₀ + l₁ + l₂) % 2 = 0 ∧ l₀ ≤ l₁ + l₂ ∧ l₁ ≤ l₀ + l₂ ∧ l₂ ≤ l₀ + l₁ then K + 1 - (l₀ + l₁ + l₂) / 2 else 0) ↔ …
  split_ifs <;> omega

/-- The coefficients of the kernel number `f`. -/
def coeffs (f : ℕ) : Coeffs := fun a b c => lo_coefficient f a.1 a.2 b.1 b.2 c.1 c.2

/-- For `f < lo_rank`, this is the kernel `t (k₂, k₃, k₄)` of a cubic square. -/
def kernel (f : ℕ) : Triple → ℝ := synthesis lo_order (coeffs f)

theorem expands_kernel (f : ℕ) : Expands lo_order (kernel f) (coeffs f) :=
  ⟨fun h => by
    --> ⊢ coeffs f a✝ b✝ c✝ = 0
    simp only [coeffs, lo_coefficient, lo_entry, ite_eq_right (mt lt_room_iff.1 h)]
    --> ⊢ ↑2147483648 / 2147483648 - 1 = 0
    norm_num, fun _ => rfl⟩

/-- A combination of `count` orbitals without angular momentum, as a function of `s = ‖k‖ ^ 2`. -/
def sWave (count : ℕ) (c : ℕ → ℝ) (s : ℝ) : ℝ := ∑ n ∈ range count, c n * profile n 0 s

/-- The linear term `d(k)` of the cubic square number `r`. -/
def linearTerm (r : ℕ) (k : Space) : ℝ := sWave (lo_d_order + 1) (lo_d r) (‖k‖ ^ 2)

/-- For each label `p`, `hop (p, k, k') / √2` is the kernel of a one-body operator. Its component
along the ground state in `p` belongs to the plasmon square. -/
def hop : Triple → ℝ := kernel lo_rank

/-- For each label `p`, `pairKernel r (P, p, y)` is a function `Z` of a pair whose momenta are
`(P ± y) / √2`. -/
def pairKernel (r : ℕ) : Triple → ℝ := kernel (lo_rank + 1 + r)

/-- The pair function `A` that is matched with the orbital `a`, `m` of the label of `pairKernel r`.
The repulsion dominates the sum of all the `|A⟩⟨A|`. The plateau takes up all the order that the
function of the relative momentum `x` leaves. -/
def repulsionState (r : ℕ) (a : Subshell) (m : ℤ) (P x : Space) : ℝ :=
  let i := lo_pair_rank * a.1 + r
  let count := lo_order + 1 + a.1 - i
  sWave count (lo_plateau count) (‖P‖ ^ 2) * ∑ n ∈ range (i + 1), lo_chi a.2 i n * orbital n a.2 m x

/-- The term `∑ |A⟩⟨Z|` of a pair square, which is linear in its kernel. -/
def repulsionTerm (r : ℕ) (P x y : Space) : ℝ :=
  ∑ a ∈ subshells lo_order, ∑ m ∈ helicities a.2,
    repulsionState r a m P x * ∫ p, pairKernel r (P, p, y) * orbital a.1 a.2 m p

/-- What is left of the repulsion, when the two-body terms of all the squares are subtracted. -/
def residual : TwoBody := fun k₁ k₂ k₃ k₄ =>
  let P := (√2)⁻¹ • (k₁ + k₂)
  let x := (√2)⁻¹ • (k₁ - k₂)
  let y := (√2)⁻¹ • (k₃ - k₄)
  ∑ r ∈ range lo_pair_rank,
      (2 * repulsionTerm r P x y - ∫ p, pairKernel r (P, p, x) * pairKernel r (P, p, y)) -
    (∫ p, hop (p, k₃, k₁) * hop (p, k₂, k₄)) / 2 -
    ∑ r ∈ range lo_rank,
      (2 * (linearTerm r k₁ * kernel r (k₂, k₃, k₄)) + channelProducts 2 (kernel r) k₁ k₂ k₃ k₄)

/-- A kernel that is given as a function of the total momentum and the two transfers. -/
def ofTransfers (f : Triple → ℝ) : TwoBody := fun k₁ k₂ k₃ k₄ => f (k₁ + k₂, k₁ - k₄, k₁ - k₃)

/-- The certificate's approximation to the mean field of the residual. -/
def meanField (k : Space) : ℝ := sWave (2 * lo_order + 1) lo_field (2 * ‖k‖ ^ 2)

/-- The certificate's lower bound on the mean of the residual, in a gas with the occupations `n`. -/
def residualBound (n : Space → ℝ) : ℝ :=
  (∫ k, n k * meanField k) + lo_stiffness * (∫ k, n k ^ 2) - lo_cost

end Jellium.Cubic

end

end Jellium.Lower.Cubic.Squares

section Jellium.Lower.Residual.Marginal

/-!
# The marginals of an even kernel

Fix the first vector of a kernel, and take the norm in the other two. The square of this *marginal*
is a quadratic form in the radial functions of the first vector. So to bound it in a whole shell of
vectors, we only need to enclose the radial functions there (`encloses_radial`).

The kernels of this file have the order `2 N`, and angular momenta `2 h` with `h ≤ N`.

## The folder

It bounds the mean of a kernel whose coefficients we know, up to a small error. That mean is the sum
of a cumulant and an uncorrelated part.

* `Marginal` and `Transfers` find the norms with which `Kernel/Residual.lean` bounds the cumulant.
* `MeanField` bounds the uncorrelated part by a function that is nearly linear in the occupations.
* `Main` matches both with the numerics.
-/

open Finset MeasureTheory Real Jellium.Oscillator
open scoped Nat Shortcuts

noncomputable section

namespace Jellium.Residual

variable {N : ℕ} {C D : Coeffs} {w mid err : ℕ → ℕ → ℝ}

/-- The triangle inequality for arrays with three indices. -/
theorem sqrt_sum_add_sq_le {ι κ μ : Type*} (r : Finset ι) (s : Finset κ) (t : Finset μ)
    (f g : ι → κ → μ → ℝ) (θ : ℝ) :
    √(∑ i ∈ r, ∑ j ∈ s, ∑ k ∈ t, (θ * f i j k + g i j k) ^ 2) ≤
      |θ| * √(∑ i ∈ r, ∑ j ∈ s, ∑ k ∈ t, f i j k ^ 2) +
        √(∑ i ∈ r, ∑ j ∈ s, ∑ k ∈ t, g i j k ^ 2) := by
  let vector (f : ι → κ → μ → ℝ) : EuclideanSpace ℝ (r ×ˢ s ×ˢ t) :=
    .toLp 2 fun p => f p.1.1 p.1.2.1 p.1.2.2
  have norm (f) : √(∑ i ∈ r, ∑ j ∈ s, ∑ k ∈ t, f i j k ^ 2) = ‖vector f‖ := by
    simp only [EuclideanSpace.norm_eq, ← sum_product', norm_eq_abs, sq_abs]
    --> ⊢ √(∑ x ∈ r ×ˢ s ×ˢ t, f x.1 x.2.1 x.2.2 ^ 2) = √(∑ x, (vector f).ofLp x ^ 2)
    rw [← sum_coe_sort]
  rw [norm, norm, norm, ← norm_eq_abs, ← norm_smul]
  --> ⊢ ‖vector fun i j k => θ * f i j k + g i j k‖ ≤ ‖θ • vector f‖ + ‖vector g‖
  exact norm_add_le (θ • vector f) (vector g)

/-- A sum whose odd terms vanish. -/
theorem sum_range_even {f : ℕ → ℝ} (h : ∀ l, l % 2 = 1 → f l = 0) (N : ℕ) :
    ∑ l ∈ range (2 * N + 1), f l = ∑ h ∈ range (N + 1), f (2 * h) := by
  induction N with
  --> ⊢ ∑ l ∈ range (2 * 0 + 1), f l = ∑ h ∈ range (0 + 1), f (2 * h)
  | zero => simp
  | succ N ih =>
    --> ih : ∑ l ∈ range (2 * N + 1), f l = ∑ h ∈ range (N + 1), f (2 * h)
    --> ⊢ ∑ l ∈ range (2 * (N + 1) + 1), f l = ∑ h ∈ range (N + 1 + 1), f (2 * h)
    rw [sum_range_succ _ (N + 1), ← ih, sum_range_succ, mul_add_one, sum_range_succ, h _ (by omega),
      add_zero]

/-- Leaving out terms that vanish. -/
theorem sum_range_cut {f g : ℕ → ℝ} {m n : ℕ} (hg : ∀ i < m, f i = g i) (hf : ∀ i ≥ m, f i = 0)
    (h : m ≤ n := by omega) : ∑ i ∈ range n, f i = ∑ i ∈ range m, g i :=
  (eventually_constant_sum hf h).trans (sum_congr rfl fun i hi => hg i (mem_range.1 hi))

/-! ### Even kernels -/

/-- The subshells fit, and all their angular momenta are even. -/
abbrev FitsEvenly (N : ℕ) (a b c : Subshell) : Prop :=
  Fits (2 * N) a b c ∧ a.2 % 2 = 0 ∧ b.2 % 2 = 0

/-- `C` describes a kernel that is even in each of its vectors. -/
structure IsEven (N : ℕ) (C : Coeffs) : Prop where
  eq_zero {a b c : Subshell} (h : ¬FitsEvenly N a b c := by omega) : C a b c = 0

/-- The coefficients after the vector number `axis` is moved to the front. -/
def toFront (axis : ℕ) (C : Coeffs) : Coeffs := fun a b c =>
  if axis = 0 then C a b c else if axis = 1 then C b a c else C b c a

/-- The norm of a kernel, in terms of its coefficients. -/
def size (N : ℕ) (C : Coeffs) : ℝ :=
  √(∑ c ∈ subshells (2 * N), ∑ b ∈ subshells (2 * N), ∑ a ∈ subshells (2 * N), C a b c ^ 2)

theorem size_add_le (θ : ℝ) (C D : Coeffs) : size N (θ • C + D) ≤ |θ| * size N C + size N D :=
  sqrt_sum_add_sq_le ..

theorem size_sub_le (θ : ℝ) (C D : Coeffs) : size N (C - θ • D) ≤ size N C + |θ| * size N D := by
  grw [sub_eq_neg_add, ← neg_smul, size_add_le, abs_neg, add_comm]

theorem size_neg (C : Coeffs) : size N (-C) = size N C := by simp [size]

theorem size_swap (C : Coeffs) : size N (fun a b c => C a c b) = size N C :=
  congrArg (√·) sum_comm

/-- The norm does not depend on the order of the vectors. -/
theorem size_toFront (axis : ℕ) (C : Coeffs) : size N (toFront axis C) = size N C := by
  have first (C : Coeffs) : size N (fun a b c => C b a c) = size N C :=
    congrArg (√·) (sum_congr rfl fun _ _ => sum_comm)
  unfold toFront
  --> ⊢ (size N fun a b c => if axis = 0 then C a b c else if axis = 1 then C b a c else C b c a) = size N C
  split_ifs
  --> h✝ : axis = 0  ⊢ (size N fun a b c => C a b c) = size N C
  exacts [rfl, first C, (first _).trans (size_swap C)]

namespace IsEven

variable (h : IsEven N C)
include h

theorem expands : Expands (2 * N) (synthesis (2 * N) C) C := ⟨fun _ => h.eq_zero, fun _ => rfl⟩

theorem sub (h' : IsEven N D) : IsEven N (C - D) := ⟨fun hn => by simp [h.1 hn, h'.1 hn]⟩

theorem smul (θ : ℝ) : IsEven N (θ • C) := ⟨fun hn => by simp [h.1 hn]⟩

theorem swap : IsEven N fun a b c => C a c b := ⟨fun _ => h.eq_zero⟩

protected theorem toFront (axis : ℕ) : IsEven N (toFront axis C) :=
  ⟨fun _ => by unfold toFront; /-> ⊢ (if axis = 0 then C a✝ b✝ c✝ else if axis = 1 then C b✝ a✝ c✝ else C b✝ c✝ a✝) = 0 -/ split_ifs <;> exact h.eq_zero⟩

theorem toFront_one (x y z : Space) :
    synthesis (2 * N) C (y, x, z) = synthesis (2 * N) (toFront 1 C) (x, y, z) :=
  h.expands.swap₀₁.eq (x, y, z)

theorem toFront_two (x y z : Space) :
    synthesis (2 * N) C (y, z, x) = synthesis (2 * N) (toFront 2 C) (x, y, z) :=
  h.expands.swap₁₂.swap₀₁.eq (x, y, z)

/-- Even angular momenta give a kernel that is even in its first vector. -/
theorem neg₀ (x y z : Space) : synthesis (2 * N) C (-x, y, z) = synthesis (2 * N) C (x, y, z) := by
  refine (h.expands.reflect.congr (fun _ => rfl) fun a b c => ?_).eq (x, y, z)
  --> a b c : Subshell  ⊢ C a b c = (-1) ^ a.2 * C a b c
  obtain even | odd := a.2.mod_two_eq_zero_or_one
  --> even : a.2 % 2 = 0
  · rw [neg_one_pow_eq_pow_mod_two, even, pow_zero, one_mul]
  --> odd : a.2 % 2 = 1
  · rw [h.eq_zero, mul_zero]

theorem neg₁ (x y z : Space) : synthesis (2 * N) C (x, -y, z) = synthesis (2 * N) C (x, y, z) := by
  rw [h.toFront_one, h.toFront_one, (h.toFront 1).neg₀]

theorem neg₂ (x y z : Space) : synthesis (2 * N) C (x, y, -z) = synthesis (2 * N) C (x, y, z) := by
  rw [h.toFront_two, h.toFront_two, (h.toFront 2).neg₀]

/-- The norm, with the sum over the first vector outside. -/
theorem size_eq :
    size N C = √(∑ h ∈ range (N + 1), ∑ n ∈ range (2 * N + 1 - 2 * h),
      ∑ c ∈ subshells (2 * N), ∑ b ∈ subshells (2 * N), C (n, 2 * h) b c ^ 2) := by
  simp only [size, sum_comm (s := range _) (t := subshells _)]
  --> ⊢ √(∑ c ∈ subshells (2 * N), ∑ b ∈ subshells (2 * N), ∑ a ∈ subshells (2 * N), C a b c ^ 2) = √(∑ x ∈ subshells (2 * N), ∑ y ∈ subshells (2 * N), ∑ x_1 ∈ range (N + 1), ∑ x_2 ∈ range (2 * N + 1 - 2 * x_1), C (x_2, 2 * x_1) y x ^ 2)
  congr! 3 with c - b -
  --> c b : Subshell  ⊢ … = ∑ x ∈ range (N + 1), ∑ x_1 ∈ range (2 * N + 1 - 2 * x), C (x_1, 2 * x) b c ^ 2
  rw [sum_subshells, sum_range_even fun _ _ => sum_eq_zero fun _ _ => sq_eq_zero_iff.2 h.eq_zero]
  --> ⊢ ∑ h ∈ range (N + 1), ∑ x ∈ range (2 * N + 1), C (x, 2 * h) b c ^ 2 = …
  exact sum_congr rfl fun _ _ =>
    sum_range_cut (fun _ _ => rfl) fun _ _ => sq_eq_zero_iff.2 h.eq_zero

/-- Parseval's formula. -/
theorem integral_sq : ∫ x, ∫ y, ∫ z, synthesis (2 * N) C (x, y, z) ^ 2 = size N C ^ 2 := by
  rw [size, sq_sqrt (by positivity)]
  --> ⊢ … = ∑ c ∈ subshells (2 * N), ∑ b ∈ subshells (2 * N), ∑ a ∈ subshells (2 * N), C a b c ^ 2
  simp only [sq, h.expands.integral_mul h.expands]

/-- The sum over spins weights the part that is odd under exchange by `3`. -/
theorem integral_spinTrace :
    ∫ x, ∫ y, ∫ z, synthesis (2 * N) C (x, y, z) * spinTrace 2 (synthesis (2 * N) C) (x, y, z) =
      size N C ^ 2 + size N (C - fun a b c => C a c b) ^ 2 / 2 := by
  refine (h.expands.integral_mul ((h.expands.const_mul 2).sub h.expands.swap₁₂)).trans ?_
  --> ⊢ ∑ c ∈ subshells (2 * N), ∑ b ∈ subshells (2 * N), ∑ a ∈ subshells (2 * N), C a b c * (2 * C a b c - C a c b) = …
  trans size N C ^ 2 * (3 / 2) - size N (fun a b c => C a c b) ^ 2 / 2 +
    size N (C - fun a b c => C a c b) ^ 2 / 2
  --> ⊢ … = size N C ^ 2 * (3 / 2) - (size N fun a b c => C a c b) ^ 2 / 2 + …
  · simp (disch := positivity) only [size, sq_sqrt, sum_div, sum_mul, ← sum_sub_distrib,
      ← sum_add_distrib, Pi.sub_apply]
    --> ⊢ … = ∑ x ∈ subshells (2 * N), ∑ x_1 ∈ subshells (2 * N), ∑ x_2 ∈ subshells (2 * N), (C x_2 x_1 x ^ 2 * (3 / 2) - C x_2 x x_1 ^ 2 / 2 + (C x_2 x_1 x - C x_2 x x_1) ^ 2 / 2)
    congr! 3
    --> x✝² : Subshell;  a✝² : x✝² ∈ subshells (2 * N);  x✝¹ : Subshell;  a✝¹ : x✝¹ ∈ subshells (2 * N)
    --> x✝ : Subshell;  a✝ : x✝ ∈ subshells (2 * N)
    --> ⊢ C x✝ x✝¹ x✝² * (2 * C x✝ x✝¹ x✝² - C x✝ x✝² x✝¹) = C x✝ x✝¹ x✝² ^ 2 * (3 / 2) - C x✝ x✝² x✝¹ ^ 2 / 2 + (C x✝ x✝¹ x✝² - C x✝ x✝² x✝¹) ^ 2 / 2
    ring
  --> ⊢ size N C ^ 2 * (3 / 2) - (size N fun a b c => C a c b) ^ 2 / 2 + … = size N C ^ 2 + size N (C - fun a b c => C a c b) ^ 2 / 2
  · rw [size_swap C]
    --> ⊢ size N C ^ 2 * (3 / 2) - size N C ^ 2 / 2 + … = …
    ring

end IsEven

/-! ### Marginals -/

/-- The norm in the last two vectors, if the radial function `(n, 2 h)` of the first has the value
`w h n`. -/
def marginalNorm (N : ℕ) (w : ℕ → ℕ → ℝ) (C : Coeffs) : ℝ :=
  √(∑ h ∈ range (N + 1), ∑ c ∈ subshells (2 * N), ∑ b ∈ subshells (2 * N),
    (∑ n ∈ range (2 * N + 1 - 2 * h), w h n * C (n, 2 * h) b c) ^ 2)

/-- The reduced density matrix of the first vector. -/
def reduced (N : ℕ) (C : Coeffs) (h n m : ℕ) : ℝ :=
  ∑ c ∈ subshells (2 * N), ∑ b ∈ subshells (2 * N), C (n, 2 * h) b c * C (m, 2 * h) b c

/-- The root of a quadratic form in the radial functions. -/
def rootForm (N : ℕ) (M : ℕ → ℕ → ℕ → ℝ) (w : ℕ → ℕ → ℝ) : ℝ :=
  √(∑ h ∈ range (N + 1), ∑ n ∈ range (2 * N + 1 - 2 * h),
    w h n * ∑ m ∈ range (2 * N + 1 - 2 * h), M h n m * w h m)

/-- Parseval's formula in the last two vectors. -/
theorem IsEven.integral₂_sq (h : IsEven N C) (x : Space) :
    ∫ y, ∫ z, synthesis (2 * N) C (x, y, z) ^ 2 =
      marginalNorm N (fun h n => radial n (2 * h) ‖x‖) C ^ 2 := by
  rw [marginalNorm, sq_sqrt (by positivity)]
  --> ⊢ … = ∑ h ∈ range (N + 1), ∑ c ∈ subshells (2 * N), ∑ b ∈ subshells (2 * N), (∑ n ∈ range (2 * N + 1 - 2 * h), radial n (2 * h) ‖x‖ * C (n, 2 * h) b c) ^ 2
  simp only [sq, h.expands.integral₂_mul h.expands, sum_comm (s := range _) (t := subshells _)]
  congr! 2 with c - b -
  --> c b : Subshell
  --> ⊢ ∑ l ∈ range (2 * N + 1), withRadials (2 * N) (fun x1 x2 => radial x1 x2 ‖x‖) C l b c * withRadials (2 * N) (fun x1 x2 => radial x1 x2 ‖x‖) C l b c = ∑ x_1 ∈ range (N + 1), (∑ n ∈ range (2 * N + 1 - 2 * x_1), radial n (2 * x_1) ‖x‖ * C (n, 2 * x_1) b c) * ∑ n ∈ range (2 * N + 1 - 2 * x_1), radial n (2 * x_1) ‖x‖ * C (n, 2 * x_1) b c
  refine (sum_range_even (fun _ _ =>
    mul_self_eq_zero.2 <| sum_eq_zero fun _ _ => mul_eq_zero_of_right _ h.eq_zero) N).trans
    (sum_congr rfl fun _ _ => ?_)
  --> x✝ : x✝¹ ∈ range (N + 1)
  --> ⊢ (∑ x_1 ∈ range (2 * N + 1), (fun x1 x2 => radial x1 x2 ‖x‖) x_1 (2 * x✝¹) * C (x_1, 2 * x✝¹) b c) * ∑ x_1 ∈ range (2 * N + 1), (fun x1 x2 => radial x1 x2 ‖x‖) x_1 (2 * x✝¹) * C (x_1, 2 * x✝¹) b c = (∑ n ∈ range (2 * N + 1 - 2 * x✝¹), radial n (2 * x✝¹) ‖x‖ * C (n, 2 * x✝¹) b c) * ∑ n ∈ range (2 * N + 1 - 2 * x✝¹), radial n (2 * x✝¹) ‖x‖ * C (n, 2 * x✝¹) b c
  exact congrArg (fun x => x * x) <|
    sum_range_cut (fun _ _ => rfl) fun _ _ => mul_eq_zero_of_right _ h.eq_zero

theorem marginalNorm_add_le :
    marginalNorm N w (C + D) ≤ marginalNorm N w C + marginalNorm N w D := by
  simp only [marginalNorm, Pi.add_apply, mul_add, sum_add_distrib]
  simpa only [abs_one, one_mul] using sqrt_sum_add_sq_le _ _ _ _ _ 1

theorem marginalNorm_eq_rootForm : marginalNorm N w C = rootForm N (reduced N C) w := by
  simp only [marginalNorm, rootForm, reduced, sq, mul_sum, sum_mul,
    sum_comm (s := subshells _) (t := range _)]
  congr! 6
  --> a✝⁴ : x✝⁴ ∈ range (N + 1);  a✝³ : x✝³ ∈ range (2 * N + 1 - 2 * x✝⁴)
  --> a✝² : x✝² ∈ range (2 * N + 1 - 2 * x✝⁴);  x✝¹ : Subshell;  a✝¹ : x✝¹ ∈ subshells (2 * N)
  --> x✝ : Subshell;  a✝ : x✝ ∈ subshells (2 * N)
  --> ⊢ w x✝⁴ x✝² * C (x✝², 2 * x✝⁴) x✝ x✝¹ * (w x✝⁴ x✝³ * C (x✝³, 2 * x✝⁴) x✝ x✝¹) = w x✝⁴ x✝³ * (C (x✝³, 2 * x✝⁴) x✝ x✝¹ * C (x✝², 2 * x✝⁴) x✝ x✝¹ * w x✝⁴ x✝²)
  ring

/-- The Cauchy-Schwarz inequality bounds a marginal by the whole norm. -/
theorem IsEven.marginalNorm_le (h : IsEven N C) (w : ℕ → ℕ → ℝ) :
    marginalNorm N w C ≤
      √(∑ h ∈ range (N + 1), ∑ n ∈ range (2 * N + 1 - 2 * h), w h n ^ 2) * size N C := by
  rw [h.size_eq, ← sqrt_mul (by positivity), mul_sum]
  --> ⊢ marginalNorm N w C ≤ √(∑ i ∈ range (N + 1), … * ∑ n ∈ range (2 * N + 1 - 2 * i), ∑ c ∈ subshells (2 * N), ∑ b ∈ subshells (2 * N), C (n, 2 * i) b c ^ 2)
  refine sqrt_le_sqrt (sum_le_sum fun h hh => ?_)
  --> h : ℕ;  hh : h ∈ range (N + 1)
  --> ⊢ ∑ c ∈ subshells (2 * N), ∑ b ∈ subshells (2 * N), (∑ n ∈ range (2 * N + 1 - 2 * h), w h n * C (n, 2 * h) b c) ^ 2 ≤ … * ∑ n ∈ range (2 * N + 1 - 2 * h), ∑ c ∈ subshells (2 * N), ∑ b ∈ subshells (2 * N), C (n, 2 * h) b c ^ 2
  grw [← single_le_sum (fun _ _ => by positivity) hh, sum_mul_sq_le_sq_mul_sq]
  --> ⊢ ∑ c ∈ subshells (2 * N), ∑ b ∈ subshells (2 * N), (∑ i ∈ range (2 * N + 1 - 2 * h), w h i ^ 2) * ∑ i ∈ range (2 * N + 1 - 2 * h), C (i, 2 * h) b c ^ 2 ≤ (∑ n ∈ range (2 * N + 1 - 2 * h), w h n ^ 2) * …
  simp only [← mul_sum, sum_comm (s := range _) (t := subshells _), le_rfl]

/-- Up to a common factor of at most `1`, the values `w` are within `err` of `mid`. That factor lets
the Gaussian fall across a cell at no cost. -/
def Encloses (N : ℕ) (w mid err : ℕ → ℕ → ℝ) : Prop :=
  ∃ θ, |θ| ≤ 1 ∧ ∀ h, ∀ n ∈ range (2 * N + 1 - 2 * h), |w h n - θ * mid h n| ≤ err h n

/-- A crude bound on the marginal in a cell, from the whole norm. We use it for the errors of the
coefficients. -/
theorem Encloses.marginalNorm_le_size (hw : Encloses N w mid err) (hC : IsEven N C) :
    marginalNorm N w C ≤
      √(∑ h ∈ range (N + 1), ∑ n ∈ range (2 * N + 1 - 2 * h), (|mid h n| + err h n) ^ 2) *
        size N C := by
  obtain ⟨θ, hθ, hw⟩ := hw
  --> θ : ℝ;  hθ : |θ| ≤ 1
  --> hw : ∀ (h n : ℕ), n ∈ range (2 * N + 1 - 2 * h) → |w h n - θ * mid h n| ≤ err h n
  refine (hC.marginalNorm_le w).trans (mul_le_mul_of_nonneg_right ?_ (sqrt_nonneg _))
  --> ⊢ √(∑ h ∈ range (N + 1), ∑ n ∈ range (2 * N + 1 - 2 * h), w h n ^ 2) ≤ …
  gcongr √(∑ h ∈ _, ∑ n ∈ _, ?_)
  --> h : ℕ;  a✝¹ : h ∈ range (N + 1);  n : ℕ;  a✝ : n ∈ range (2 * N + 1 - 2 * h)
  --> ⊢ w h n ^ 2 ≤ (|mid h n| + err h n) ^ 2
  rw [← sq_abs, ← add_sub_cancel (θ * mid h n) (w h n)]
  --> ⊢ |θ * mid h n + (w h n - θ * mid h n)| ^ 2 ≤ (|mid h n| + err h n) ^ 2
  gcongr
  --> ⊢ |θ * mid h n + (w h n - θ * mid h n)| ≤ |mid h n| + err h n
  grw [abs_add_le, hw h n ‹_›, abs_mul, hθ, one_mul]

/-- A bound on the marginal in a cell, from the reduced density matrix. -/
theorem Encloses.marginalNorm_le (hw : Encloses N w mid err) (C : Coeffs) :
    marginalNorm N w C ≤ rootForm N (reduced N C) mid + rootForm N (|reduced N C · · ·|) err := by
  obtain ⟨θ, hθ, hw⟩ := hw
  --> θ : ℝ;  hθ : |θ| ≤ 1
  --> hw : ∀ (h n : ℕ), n ∈ range (2 * N + 1 - 2 * h) → |w h n - θ * mid h n| ≤ err h n
  trans |θ| * marginalNorm N mid C + marginalNorm N (fun h n => w h n - θ * mid h n) C
  --> ⊢ marginalNorm N w C ≤ |θ| * marginalNorm N mid C + marginalNorm N (fun h n => w h n - θ * mid h n) C
  · refine .trans ?_ (sqrt_sum_add_sq_le ..)
    --> ⊢ marginalNorm N w C ≤ √(∑ i ∈ range (N + 1), ∑ j ∈ subshells (2 * N), ∑ k ∈ subshells (2 * N), (θ * ∑ n ∈ range (2 * N + 1 - 2 * i), mid i n * C (n, 2 * i) k j + ∑ n ∈ range (2 * N + 1 - 2 * i), (fun h n => w h n - θ * mid h n) i n * C (n, 2 * i) k j) ^ 2)
    simp [marginalNorm, sub_mul, mul_sum, mul_assoc]
  --> ⊢ |θ| * marginalNorm N mid C + marginalNorm N (fun h n => w h n - θ * mid h n) C ≤ …
  simp only [marginalNorm_eq_rootForm, rootForm, mul_sum]
  grw [hθ, one_mul]
  gcongr _ + √(∑ h ∈ _, ∑ n ∈ _, ∑ m ∈ _, ?_)
  --> h : ℕ;  a✝² : h ∈ range (N + 1);  n : ℕ;  a✝¹ : n ∈ range (2 * N + 1 - 2 * h);  m : ℕ
  --> a✝ : m ∈ range (2 * N + 1 - 2 * h)
  --> ⊢ (w h n - θ * mid h n) * (reduced N C h n m * (w h m - θ * mid h m)) ≤ err h n * (|reduced N C h n m| * err h m)
  have := (abs_nonneg _).trans (hw h n ‹_›)
  --> this : 0 ≤ err h n
  grw [le_abs_self (_ * (_ * _)), abs_mul, abs_mul, hw h n ‹_›, hw h m ‹_›]

/-! ### Enclosing the radial functions -/

/-- Taylor's coefficient number `j`, at `s`, of the polynomial in a radial function. -/
def taylor (s : ℝ) (h n j : ℕ) : ℝ :=
  ∑ k ∈ range (n + 1), laguerre n (2 * h) k * ((k + h).choose j * s ^ (k + h - j))

/-- Around the squared radius `s`, a radial function of even angular momentum is a polynomial in the
offset `t`, times `exp (-t / 4)`. -/
theorem radial_eq_taylor {r s t : ℝ} (hr : r ^ 2 = t + s) (h n : ℕ) :
    radial n (2 * h) r =
      gauss s * ∑ j ∈ range (n + h + 1), taylor s h n j * (t ^ j * exp (-t / 4)) := by
  simp only [radial, profile, polynomial, taylor, sum_mul, mul_sum, pow_mul, hr]
  --> ⊢ ∑ i ∈ range (n + 1), (t + s) ^ h * (laguerre n (2 * h) i * (t + s) ^ i * gauss (t + s)) = ∑ x ∈ range (n + h + 1), ∑ i ∈ range (n + 1), gauss s * (laguerre n (2 * h) i * (↑((i + h).choose x) * s ^ (i + h - x)) * (t ^ x * rexp (-t / 4)))
  rw [sum_comm]
  --> ⊢ … = ∑ y ∈ range (n + 1), ∑ x ∈ range (n + h + 1), gauss s * (laguerre n (2 * h) y * (↑((y + h).choose x) * s ^ (y + h - x)) * (t ^ x * rexp (-t / 4)))
  refine sum_congr rfl fun k hk => ?_
  --> k : ℕ;  hk : k ∈ range (n + 1)
  --> ⊢ (t + s) ^ h * (laguerre n (2 * h) k * (t + s) ^ k * gauss (t + s)) = ∑ x ∈ range (n + h + 1), gauss s * (laguerre n (2 * h) k * (↑((k + h).choose x) * s ^ (k + h - x)) * (t ^ x * rexp (-t / 4)))
  trans (t + s) ^ (k + h) * (laguerre n (2 * h) k * gauss s * exp (-t / 4))
  --> ⊢ … = (t + s) ^ (k + h) * (laguerre n (2 * h) k * gauss s * rexp (-t / 4))
  · rw [gauss, gauss, neg_add, add_div, exp_add]
    --> ⊢ (t + s) ^ h * (laguerre n (2 * h) k * (t + s) ^ k * (rexp (-t / 4) * rexp (-s / 4) / √(√(2 * π) ^ 3))) = (t + s) ^ (k + h) * (laguerre n (2 * h) k * (rexp (-s / 4) / √(√(2 * π) ^ 3)) * rexp (-t / 4))
    ring
  --> ⊢ (t + s) ^ (k + h) * (laguerre n (2 * h) k * gauss s * rexp (-t / 4)) = …
  rw [add_pow, sum_mul]
  --> ⊢ ∑ i ∈ range (k + h + 1), t ^ i * s ^ (k + h - i) * ↑((k + h).choose i) * … = …
  exact .symm <| sum_range_cut (fun _ _ => by ring)
    (fun _ hj => by simp [Nat.choose_eq_zero_of_lt hj]) (by grind)

/-- Taylor's formula encloses the radial functions in a cell. -/
theorem encloses_radial {r s : ℝ} {B : ℕ → ℝ} (hs : s ≤ r ^ 2)
    (hB : ∀ j, (r ^ 2 - s) ^ j * exp (-(r ^ 2 - s) / 4) ≤ B j)
    (hmid : ∀ h, ∀ n < 2 * N + 1 - 2 * h, mid h n = gauss s * taylor s h n 0)
    (herr : ∀ h, ∀ n < 2 * N + 1 - 2 * h,
      err h n = gauss s * ∑ j ∈ range (n + h), |taylor s h n (j + 1)| * B (j + 1)) :
    Encloses N (fun h n => radial n (2 * h) r) mid err := by
  refine ⟨exp (-(r ^ 2 - s) / 4), by rw [abs_exp, exp_le_one_iff]; linarith, fun h n hn => ?_⟩
  --> h n : ℕ;  hn : n ∈ range (2 * N + 1 - 2 * h)
  --> ⊢ |(fun h n => radial n (2 * h) r) h n - rexp (-(r ^ 2 - s) / 4) * mid h n| ≤ err h n
  have := gauss_pos s
  --> this : 0 < gauss s
  have := sub_nonneg.2 hs
  --> this : 0 ≤ r ^ 2 - s
  simp only [hmid, herr, mem_range.1 hn]
  --> ⊢ |radial n (2 * h) r - rexp (-(r ^ 2 - s) / 4) * (gauss s * taylor s h n 0)| ≤ gauss s * ∑ j ∈ range (n + h), |taylor s h n (j + 1)| * B (j + 1)
  rw [radial_eq_taylor (sub_add_cancel _ s).symm, sum_range_succ', mul_add, add_sub_assoc,
    sub_eq_zero (a := gauss s * _) |>.2 (by ring), add_zero, abs_mul, abs_of_pos ‹_›]
  --> ⊢ gauss s * |∑ k ∈ range (n + h), taylor s h n (k + 1) * ((r ^ 2 - s) ^ (k + 1) * rexp (-(r ^ 2 - s) / 4))| ≤ …
  grw [abs_sum_le_sum_abs]
  --> ⊢ gauss s * ∑ i ∈ range (n + h), |taylor s h n (i + 1) * ((r ^ 2 - s) ^ (i + 1) * rexp (-(r ^ 2 - s) / 4))| ≤ …
  gcongr with j
  --> j : ℕ;  a✝ : j ∈ range (n + h)
  --> ⊢ |taylor s h n (j + 1) * ((r ^ 2 - s) ^ (j + 1) * rexp (-(r ^ 2 - s) / 4))| ≤ |taylor s h n (j + 1)| * B (j + 1)
  grw [abs_mul, ← hB, abs_of_nonneg (a := _ * _) (by positivity)]

/-- The points `s` divide the half-line into cells, of which the last is infinite. In each, the
powers of the offset times the Gaussian have simple bounds. -/
theorem exists_cell_of_le {s : ℕ → ℝ} {x : ℝ} (h : s 0 ≤ x) (last : ℕ) :
    ∃ c < last + 1, s c ≤ x ∧
      ∀ j, (x - s c) ^ j * exp (-(x - s c) / 4) ≤
        if c < last then (s (c + 1) - s c) ^ j else 4 ^ j * j ! := by
  obtain ⟨c, hc, hx, next⟩ : ∃ c ≤ last, s c ≤ x ∧ (c < last → ¬s (c + 1) ≤ x) :=
    ⟨_, last.findGreatest_le, Nat.findGreatest_spec (P := (s · ≤ x)) last.zero_le h,
      Nat.findGreatest_is_greatest (P := (s · ≤ x)) (lt_add_one _)⟩
  refine ⟨c, by omega, hx, fun j => ?_⟩
  --> j : ℕ
  have := sub_nonneg.2 hx
  --> this : 0 ≤ x - s c
  split_ifs with hc
  --> hc : c < last  ⊢ (x - s c) ^ j * rexp (-(x - s c) / 4) ≤ (s (c + 1) - s c) ^ j
  · grw [exp_le_one_iff.2 (by linarith), mul_one, le_of_not_ge (next hc)]
  --> hc : ¬c < last  ⊢ (x - s c) ^ j * rexp (-(x - s c) / 4) ≤ 4 ^ j * ↑j !
  · grw [neg_div, exp_neg, mul_inv_le_iff₀ (exp_pos _),
      ← pow_div_factorial_le_exp _ (by positivity) j, div_pow]
    --> ⊢ (x - s c) ^ j ≤ 4 ^ j * ↑j ! * ((x - s c) ^ j / 4 ^ j / ↑j !)
    exact le_of_eq (by field)

end Jellium.Residual

end

end Jellium.Lower.Residual.Marginal

section Jellium.Lower.Residual.Transfers

/-!
# Kernels as functions of the transfers

The total momentum and the two transfers are orthogonal coordinates on the shell, and each belongs
to one channel. So the norms that bound the cumulant of a kernel are its three marginals in these
coordinates. The uncorrelated mean is a quadratic form in the occupations, which we linearise.

The main statements are `hasNorms_ofTransfers` and `tangent_le_integral`.
-/

open MeasureTheory Jellium.Cubic
open scoped NNReal Shortcuts

noncomputable section

namespace Jellium.Residual

variable {f : Triple → ℝ} {g : Space × Space → ℝ}

/-! ### The cumulant -/

theorem integral_comp_two_smul (u : Space → ℝ) : ∫ x, u ((2 : ℝ) • x) = (∫ x, u x) / 8 := by
  rw [Measure.integral_comp_smul]
  --> ⊢ |(2 ^ Module.finrank ℝ Space)⁻¹| • ∫ (x : Space), u x = (∫ (x : Space), u x) / 8
  norm_num [div_eq_inv_mul]

/-- The sum and the difference of two momenta as variables. -/
theorem integral_comp_add_sub (hg : Decays g) (u v : Space) :
    ∫ p, ∫ q, g (p + q - u, p - q - v) = (∫ y, ∫ z, g (y, z)) / 8 := by
  have shear : Decays fun x : Space × Space => g (x.2, x.1 - x.2) := hg.comp _
  have : ∫ y, ∫ z, g (y, z) = ∫ x, ∫ y, g (y, x - y) := by
    rw [integral_integral_swap (f := fun x y => g (y, x - y)) (shear.integrable_prod _)]
    --> ⊢ ∫ (y : Space) (z : Space), g (y, z) = ∫ (y : Space), ∫ (x : Space), g (y, x - y) ∂volume
    exact congrArg _ (funext fun y => (integral_sub_right_eq_self _ y).symm)
  rw [this, ← integral_sub_right_eq_self (fun x => ∫ y, g (y, x - y)) (u + v),
    ← integral_comp_two_smul]
  --> ⊢ ∫ (p : Space) (q : Space), g (p + q - u, p - q - v) = ∫ (x : Space) (y : Space), g (y, 2 • x - (u + v) - y)
  refine congrArg _ (funext fun p => .trans ?_ (integral_add_right_eq_self _ (p - u)))
  --> p : Space
  --> ⊢ ∫ (q : Space), g (p + q - u, p - q - v) = ∫ (x : Space), g (x + (p - u), 2 • p - (u + v) - (x + (p - u))) ∂volume
  congr! 4 <;> module

theorem ofTransfers_eq {a b c d x y z : Space} (hx : a + b = x := by abel_nf)
    (hy : a - d = y := by abel_nf) (hz : a - c = z := by abel_nf) :
    ofTransfers f a b c d = f (x, y, z) := by
  rw [ofTransfers, hx, hy, hz]

theorem onShell_ofTransfers (f : Triple → ℝ) (k : Triple) :
    onShell (ofTransfers f) k = f (k.2.1 + k.2.2, k.2.1 - k.1, k.2.2 - k.1) :=
  ofTransfers_eq

/-- A decaying function of the three momentum transfers is a kernel. -/
theorem isKernel_ofTransfers (hf : Decays f) : IsKernel (ofTransfers f) := by
  rw [IsKernel, funext (onShell_ofTransfers f)]
  --> ⊢ Decays fun x => f (x.2.1 + x.2.2, x.2.1 - x.1, x.2.2 - x.1)
  refine hf.comp _ ⟨fun _ _ _ => ?_, fun ⟨a, b, c⟩ h => ?_⟩
  --> x✝² : ℝ;  x✝¹ x✝ : Triple
  --> ⊢ ((x✝² • x✝¹ + x✝).2.1 + (x✝² • x✝¹ + x✝).2.2, (x✝² • x✝¹ + x✝).2.1 - (x✝² • x✝¹ + x✝).1, (x✝² • x✝¹ + x✝).2.2 - (x✝² • x✝¹ + x✝).1) = x✝² • (x✝¹.2.1 + x✝¹.2.2, x✝¹.2.1 - x✝¹.1, x✝¹.2.2 - x✝¹.1) + (x✝.2.1 + x✝.2.2, x✝.2.1 - x✝.1, x✝.2.2 - x✝.1)
  · refine Prod.ext ?_ (Prod.ext ?_ ?_) <;> dsimp <;> module
  --> x✝ : Triple;  a b c : Space
  --> h : ((a, b, c).2.1 + (a, b, c).2.2, (a, b, c).2.1 - (a, b, c).1, (a, b, c).2.2 - (a, b, c).1) = 0
  --> ⊢ (a, b, c) = 0
  · obtain ⟨h, rfl, rfl⟩ : b + c = 0 ∧ b = a ∧ c = a := by simpa [sub_eq_zero] using h
    --> ⊢ (c, c, c) = 0
    simpa [← two_smul ℝ] using h

/-- The change from three momenta of a collision to its three transfers has the Jacobian `8`. -/
theorem integral_ofTransfers (hf : Decays f) :
    ∫ k, ∫ p, ∫ q, onShell (ofTransfers f) (k, p, q) = (∫ x, ∫ y, ∫ z, f (x, y, z)) / 8 := by
  let L (k : Triple) : Triple := (k.2.1 + k.2.2 - k.1, k.2.1, k.2.2)
  have hL : IsSubstitution L := by unfold L; /-> ⊢ IsSubstitution fun k => (k.2.1 + k.2.2 - k.1, k.2.1, k.2.2) -/ substitution
  rw [← (hf.iterated.comp L (fun _ => by simp [L]) hL).eq, (hf.comp L hL).iterated.eq,
    ← integral_comp_two_smul, ← integral_neg_eq_self]
  --> ⊢ ∫ (x : Space) (p : Space) (q : Space), onShell (ofTransfers f) (-x, p, q) = ∫ (x : Space) (b : Space) (c : Space), f (L (2 • x, b, c))
  refine congrArg _ (funext fun k => .trans ?_ (integral_add_right_eq_self _ k))
  --> k : Space
  --> ⊢ ∫ (p : Space) (q : Space), onShell (ofTransfers f) (-k, p, q) = ∫ (x : Space), ∫ (c : Space), f (L (2 • k, x + k, c)) ∂volume
  refine congrArg _ (funext fun p => .trans ?_ (integral_add_right_eq_self _ k))
  --> p : Space
  --> ⊢ ∫ (q : Space), onShell (ofTransfers f) (-k, p, q) = ∫ (x : Space), f (L (2 • k, p + k, x + k)) ∂volume
  simp only [onShell_ofTransfers, L, sub_neg_eq_add]
  --> ⊢ ∫ (q : Space), f (p + q, p + k, q + k) = ∫ (x : Space), f (p + k + (x + k) - 2 • k, p + k, x + k) ∂volume
  congr! 4
  --> ⊢ p + x✝ = p + k + (x✝ + k) - 2 • k
  module

/-- The norms of a kernel, as integrals over the momentum transfers. -/
theorem hasNorms_ofTransfers {x y z l : ℝ≥0} {a : ℝ} (hf : Decays f)
    (hx : ∀ Q, (∫ p, ∫ q, f (Q, p, q) ^ 2) / 8 ≤ x ^ 2)
    (hz : ∀ Q, (∫ p, ∫ q, f (p, Q, q) ^ 2) / 8 ≤ z ^ 2)
    (hy : ∀ Q, (∫ p, ∫ q, f (p, q, Q) ^ 2) / 8 ≤ y ^ 2)
    (hl : (∫ k, ∫ p, ∫ q, f (k, p, q) ^ 2) / 8 ≤ l ^ 2)
    (ha : (∫ k, ∫ p, ∫ q, f (k, p, q) * spinTrace 2 f (k, p, q)) / 8 ≤ a) :
    HasNorms (ofTransfers f) x y z l a := by
  have h : Decays (f · ^ 2) := by simpa only [sq] using hf.mul hf
  have spin := hf.mul (hf.spinTrace (ν := 2))
  --> spin : Decays fun x => f x * spinTrace 2 f x
  refine ⟨fun Q => ?_, fun Q => ?_, fun Q => ?_, (integral_ofTransfers h).trans_le hl, ?_⟩
  --> Q : Space  ⊢ ∫ (p : Space) (q : Space), ofTransfers f p (Q - p) q (Q - q) ^ 2 ≤ ↑x ^ 2
  · convert (integral_comp_add_sub (h.slice Q) Q 0).trans_le (hx Q) using 6
    --> ⊢ ofTransfers f x✝¹ (Q - x✝¹) x✝ (Q - x✝) = f (Q, x✝¹ + x✝ - Q, x✝¹ - x✝ - 0)
    exact ofTransfers_eq
  --> Q : Space  ⊢ ∫ (p : Space) (q : Space), ofTransfers f p q (p - Q) (Q + q) ^ 2 ≤ ↑y ^ 2
  · convert (integral_comp_add_sub
      ((h.comp fun k : Triple => (k.2.1, k.2.2, k.1)).slice Q) 0 Q).trans_le (hy Q) using 6
    --> ⊢ ofTransfers f x✝¹ x✝ (x✝¹ - Q) (Q + x✝) = f ((Q, x✝¹ + x✝ - 0, x✝¹ - x✝ - Q).2.1, (Q, x✝¹ + x✝ - 0, x✝¹ - x✝ - Q).2.2, (Q, x✝¹ + x✝ - 0, x✝¹ - x✝ - Q).1)
    exact ofTransfers_eq
  --> Q : Space  ⊢ ∫ (p : Space) (q : Space), ofTransfers f p q (Q + q) (p - Q) ^ 2 ≤ ↑z ^ 2
  · convert (integral_comp_add_sub
      ((h.comp fun k : Triple => (k.2.1, k.1, k.2.2)).slice Q) 0 Q).trans_le (hz Q) using 6
    --> ⊢ ofTransfers f x✝¹ x✝ (Q + x✝) (x✝¹ - Q) = f ((Q, x✝¹ + x✝ - 0, x✝¹ - x✝ - Q).2.1, (Q, x✝¹ + x✝ - 0, x✝¹ - x✝ - Q).1, (Q, x✝¹ + x✝ - 0, x✝¹ - x✝ - Q).2.2)
    exact ofTransfers_eq
  --> ⊢ ∫ (k : Triple), onShell (ofTransfers f) k * spinTrace 2 (onShell (ofTransfers f)) k ≤ a
  · rw [← integral_ofTransfers spin, ← (isKernel_ofTransfers spin).iterated.eq] at ha
    --> ha : ∫ (x : Triple), onShell (ofTransfers fun x => f x * spinTrace 2 f x) x ≤ a
    simpa only [spinTrace, onShell_ofTransfers, add_comm] using ha

/-- A kernel that is even in each transfer has the symmetries of an interaction. -/
theorem ofTransfers_symm (h₀ : ∀ x y z, f (-x, y, z) = f (x, y, z))
    (h₁ : ∀ x y z, f (x, -y, z) = f (x, y, z)) (h₂ : ∀ x y z, f (x, y, -z) = f (x, y, z))
    (a b c d : Space) (h : a + b = c + d) :
    ofTransfers f b a d c = ofTransfers f a b c d ∧ ofTransfers f c d a b = ofTransfers f a b c d ∧
    ofTransfers f (-a) (-b) (-c) (-d) = ofTransfers f a b c d := by
  obtain rfl := eq_sub_of_add_eq h
  --> h : c + d - b + b = c + d
  --> ⊢ ofTransfers f b (c + d - b) d c = ofTransfers f (c + d - b) b c d ∧ ofTransfers f c d (c + d - b) b = ofTransfers f (c + d - b) b c d ∧ ofTransfers f (-(c + d - b)) (-b) (-c) (-d) = ofTransfers f (c + d - b) b c d
  refine ⟨.trans ?_ ((h₁ ..).trans (h₂ ..)), .trans ?_ (h₂ ..),
      .trans ?_ ((h₀ ..).trans ((h₁ ..).trans (h₂ ..)))⟩ <;>
    exact ofTransfers_eq

/-! ### The uncorrelated mean -/

/-- The Cauchy-Schwarz inequality, for a lower bound. -/
theorem neg_sqrt_le_integral_mul {X : Type*} [MeasurableSpace X] {μ : Measure X} {u v : X → ℝ}
    (hu : Integrable (u · ^ 2) μ) (hv : Integrable (v · ^ 2) μ) :
    -√((∫ x, u x ^ 2 ∂μ) * ∫ x, v x ^ 2 ∂μ) ≤ ∫ x, u x * v x ∂μ := by
  by_cases h : Integrable (fun x => u x * v x) μ
  swap; /-> h : ¬Integrable (fun x => u x * v x) μ -/ · simp [integral_undef h]
  --> h : Integrable (fun x => u x * v x) μ
  have := discrim_le_zero (a := ∫ x, u x ^ 2 ∂μ) (b := 2 * ∫ x, u x * v x ∂μ)
    (c := ∫ x, v x ^ 2 ∂μ) fun t => by
      --> t : ℝ
      --> ⊢ 0 ≤ (∫ (x : X), u x ^ 2 ∂μ) * (t * t) + (2 * ∫ (x : X), u x * v x ∂μ) * t + ∫ (x : X), v x ^ 2 ∂μ
      simp (disch := fun_prop) only [← integral_const_mul, ← integral_mul_const, ← integral_add]
      --> ⊢ 0 ≤ ∫ (a : X), u a ^ 2 * (t * t) + 2 * (u a * v a) * t + v a ^ 2 ∂μ
      exact integral_nonneg fun x => (sq_nonneg (t * u x + v x)).trans_eq (by ring)
  --> this : discrim (∫ (x : X), u x ^ 2 ∂μ) (2 * ∫ (x : X), u x * v x ∂μ) (∫ (x : X), v x ^ 2 ∂μ) ≤ 0
  exact Real.neg_sqrt_le_of_sq_le (by rw [discrim] at this; /-> this : (2 * ∫ (x : X), u x * v x ∂μ) ^ 2 - (4 * ∫ (x : X), u x ^ 2 ∂μ) * ∫ (x : X), v x ^ 2 ∂μ ≤ 0  ⊢ (∫ (x : X), u x * v x ∂μ) ^ 2 ≤ (∫ (x : X), u x ^ 2 ∂μ) * ∫ (x : X), v x ^ 2 ∂μ -/ linarith)

/-- A quadratic form lies above its tangent at `r`, less its Hilbert–Schmidt norm times the squared
distance from `r`. -/
theorem tangent_le_integral {n r : Space → ℝ} (hg : Decays g) (hs : ∀ k, g k.swap = g k)
    (hr : Decays r) (hm : Measurable n) (hn : ∀ k, |n k| ≤ 1)
    (hd : Integrable fun k => (n k - r k) ^ 2) :
    (∫ k, (2 * n k - r k) * ∫ p, r p * g (p, k)) - √(∫ k, g k ^ 2) * ∫ k, (n k - r k) ^ 2 ≤
      ∫ k, n k.1 * n k.2 * g k := by
  -- The Cauchy-Schwarz inequality bounds the form on `n - r`.
  have schwarz := neg_sqrt_le_integral_mul (μ := .prod volume volume) (u := g)
    (v := fun k => (n k.1 - r k.1) * (n k.2 - r k.2))
    (by simpa only [sq] using (hg.mul hg).integrable_prod _)
    (by simpa only [mul_pow] using hd.mul_prod hd)
  --> schwarz : -√((∫ (x : Space × Space), g x ^ 2 ∂volume.prod volume) * ∫ (x : Space × Space), ((n x.1 - r x.1) * (n x.2 - r x.2)) ^ 2 ∂volume.prod volume) ≤ ∫ (x : Space × Space), g x * ((n x.1 - r x.1) * (n x.2 - r x.2)) ∂volume.prod volume
  simp only [mul_pow] at schwarz
  --> schwarz : -√(… * ∫ (x : Space × Space), (n x.1 - r x.1) ^ 2 * (n x.2 - r x.2) ^ 2 ∂volume.prod volume) ≤ …
  rw [integral_prod_mul (fun k => (n k - r k) ^ 2) fun k => (n k - r k) ^ 2,
    Real.sqrt_mul (by positivity), Real.sqrt_mul_self (by positivity)] at schwarz
  --> schwarz : -(√… * ∫ (x : Space), (n x - r x) ^ 2 ∂volume) ≤ …
  obtain ⟨C, hC⟩ := hr.bounded
  --> C : ℝ;  hC : ∀ (x : Space), |r x| ≤ C
  have := hr.measurable
  --> this : Measurable r
  have right : Decays fun k => r k.2 * g k := hg.bdd_mul fun _ => hC _
  let T (k : Space × Space) := (2 * n k.1 - r k.1) * (r k.2 * g k)
  have hT : Integrable T (.prod volume volume) :=
    (right.bdd_mul (D := 2 + C) fun k => by grind [hn k.1, hC k.1]).integrable_prod _
  have whole : Integrable (fun k => n k.1 * (n k.2 * g k)) (.prod volume volume) :=
    ((hg.bdd_mul fun k => hn k.2).bdd_mul fun k => hn k.1).integrable_prod _
  -- By symmetry, the rest of the form is the tangent.
  have split (k : Space × Space) :
      g k * ((n k.1 - r k.1) * (n k.2 - r k.2)) = n k.1 * (n k.2 * g k) - (T k + T k.swap) / 2 := by
    simp only [T, hs, Prod.fst_swap, Prod.snd_swap]
    --> ⊢ … = n k.1 * (n k.2 * g k) - ((2 * n k.1 - r k.1) * (r k.2 * g k) + (2 * n k.2 - r k.2) * (r k.1 * g k)) / 2
    ring
  have hT' : Integrable (fun k : Space × Space => T k.swap) (.prod volume volume) := hT.swap
  rw [funext split, integral_sub whole (by exact (hT.add hT').div_const 2), integral_div,
    integral_add hT hT', integral_prod_swap, integral_prod _ hT] at schwarz
  --> schwarz : … ≤ ∫ (a : Space × Space), n a.1 * (n a.2 * g a) ∂volume.prod volume - ((∫ (x : Space) (y : Space), T (x, y)) + ∫ (x : Space) (y : Space), T (x, y)) / 2
  conv in g (_, _) => rw [← hs, Prod.swap_prod_mk]
  --> ⊢ (∫ (k : Space), (2 * n k - r k) * ∫ (p : Space), r p * g (k, p)) - … ≤ …
  simp only [T, integral_const_mul, mul_assoc, Measure.volume_eq_prod] at schwarz ⊢
  --> schwarz : … ≤ … - ((∫ (x : Space), (2 * n x - r x) * ∫ (a : Space), r a * g (x, a)) + ∫ (x : Space), (2 * n x - r x) * ∫ (a : Space), r a * g (x, a)) / 2
  --> ⊢ … - √(∫ (k : Space × Space), g k ^ 2 ∂volume.prod volume) * ∫ (k : Space), (n k - r k) ^ 2 ≤ ∫ (k : Space × Space), n k.1 * (n k.2 * g k) ∂volume.prod volume
  linarith

end Jellium.Residual

end

end Jellium.Lower.Residual.Transfers

section Jellium.Lower.Cubic.Channels

/-!
# The three channels

Each term of the residual is a product of two factors that share a momentum: either the total
momentum `k₁ + k₂`, or one of the transfers `k₁ - k₃` and `k₁ - k₄`. We collect the terms of each
such *channel*, as a kernel whose first vector is the shared momentum. Mixing its other two vectors
gives the momenta of the other two channels. So the residual is a sum of permutations (`crossed`).

The terms with an electron and a hole are not squares at first. They become squares if we split them
into the fluctuations of charge and of spin, whose factors are `2 t (k, p, k') - t (k, k', p)` and
`t (k, k', p)`. That of spin then occurs with both transfers.

The main statements are `mean_residual` and `mean_even`.
-/

open Finset MeasureTheory Numerics Jellium.Oscillator
open Jellium.Residual (FitsEvenly isKernel_ofTransfers)
open scoped Shortcuts

noncomputable section

namespace Jellium.Cubic

/-- The kernel `f` with its last two vectors mixed, equally for the angle `0`, and in the ratio
`1 : 2` for the angle `1`. -/
def turned (angle : ℕ) (f : Triple → ℝ) (x : Triple) : ℝ :=
  f (x.1, mix (lo_cosine angle) (lo_sine angle) x.2)

/-- The factors, as functions of the contracted momentum and two others. First come those of spin,
then those of charge with the one-body operator, and then those of pairs. -/
def unpaired (f : ℕ) (x : Triple) : ℝ :=
  let ⟨p, k, k'⟩ := x
  if f < lo_rank then kernel f (k, k', p)
  else if f < 2 * lo_rank then 2 * kernel (f - lo_rank) (k, p, k') - kernel (f - lo_rank) (k, k', p)
  else if f = 2 * lo_rank then hop (p, k', k) else kernel (f - lo_first 2) x

/-- The factors, with the momentum of their channel first, and the contracted one second. -/
def factor (f : ℕ) (x : Triple) : ℝ :=
  let ⟨q, p, y⟩ := x
  if f < lo_first 2 then turned 0 (unpaired f) (p, y, q)
  else if f < lo_turned then turned 0 (unpaired f) (p, q, y) else kernel (f - 2 * lo_rank) x

/-- The kernel of a cubic square, in orthogonal coordinates of which the last is `k₁ / √3`. Here
`k₁ = k₃ + k₄ - k₂` is the momentum on which its linear term depends. -/
def leg (r : ℕ) : Triple → ℝ :=
  turned 1 fun x => turned 0 (unpaired (lo_first 2 + r)) (x.2.2, x.2.1, x.1)

/-- The products of the cubic kernels with their linear terms. The second vector is `2 k₁ / √3`, so
that the two Gaussians in it combine into that of the basis. -/
def timesLinear (x : Triple) : ℝ :=
  ∑ r ∈ range lo_rank,
    sWave (lo_d_order + 1) (lo_d r) (3 / 4 * ‖x.2.1‖ ^ 2) * leg r (x.1, x.2.2, (1 / 2 : ℝ) • x.2.1)

/-- The terms that are linear in the kernels. We count them with the channel of pairs. -/
def linearPart (x : Triple) : ℝ :=
  turned 1 timesLinear (x.2.2, x.1, x.2.1) -
    ∑ r ∈ range lo_pair_rank, repulsionTerm r ((√2)⁻¹ • x.1) x.2.1 x.2.2

/-- The sum of the products in one channel. The channels `0` and `1` are those of spin and charge,
and `2` is that of pairs. -/
def channel (c : ℕ) (x : Triple) : ℝ :=
  ∑ f ∈ range (lo_factors c), contract (factor (lo_first c + f)) (factor (lo_first c + f)) x +
    if c = 2 then linearPart x + linearPart (x.1, x.2.2, x.2.1) else 0

/-- The residual, as a function of the total momentum `s` and the transfers `u = k₁ - k₄` and
`t = k₁ - k₃`. -/
def crossed (x : Triple) : ℝ :=
  let ⟨s, u, t⟩ := x
  turned 0 (channel 0) (u, s, t) +
    (turned 0 (channel 0) (t, s, u) - turned 0 (channel 1) (t, s, u)) / 2 - turned 0 (channel 2) x

variable {f : Triple → ℝ} {a b c d : Space}

/-! ### Crossing -/

theorem inv_sqrt_sq (n : ℕ) [NeZero n] : n * (√n)⁻¹ ^ 2 = 1 := by simp [NeZero.ne]

theorem turned_zero (f : Triple → ℝ) (p a b : Space) :
    turned 0 f (p, a, b) = f (p, (√2)⁻¹ • (a + b), (√2)⁻¹ • (a - b)) := by
  simp [turned, mix, lo_cosine, lo_sine, smul_sub]

/-- Mixing two vectors twice gives them back. -/
theorem turned_zero_sum_sub (f : Triple → ℝ) (p a b : Space) :
    turned 0 f (p, (√2)⁻¹ • (a + b), (√2)⁻¹ • (a - b)) = f (p, a, b) := by
  have half : 2 * (√2)⁻¹ ^ 2 = 1 := inv_sqrt_sq 2
  refine (turned_zero ..).trans (congrArg₂ (fun a b => f (p, a, b)) ?_ ?_)
  --> ⊢ (√2)⁻¹ • ((√2)⁻¹ • (a + b) + (√2)⁻¹ • (a - b)) = a
  · linear_combination (norm := module) half • a
  --> ⊢ (√2)⁻¹ • ((√2)⁻¹ • (a + b) - (√2)⁻¹ • (a - b)) = b
  · linear_combination (norm := module) half • b

theorem lo_first_two : lo_first 2 = 2 * lo_rank + 1 := rfl

theorem unpaired_ladder (r : ℕ) : unpaired (lo_first 2 + r) = kernel r := by
  have := lo_first_two
  --> this : lo_first 2 = 2 * lo_rank + 1
  ext
  --> x✝ : Triple  ⊢ unpaired (lo_first 2 + r) x✝ = kernel r x✝
  simp (disch := omega) only [unpaired, ite_eq_right, Nat.add_sub_cancel_left]

/-- The last factors are the kernels of pairs. -/
theorem factor_pair (r : ℕ) : factor (lo_turned + r) = pairKernel r := by
  have := lo_first_two
  --> this : lo_first 2 = 2 * lo_rank + 1
  have : lo_turned = 3 * lo_rank + 1 := rfl
  ext
  --> x✝ : Triple  ⊢ factor (lo_turned + r) x✝ = pairKernel r x✝
  simp (disch := omega) only [factor, ite_eq_right]
  --> ⊢ kernel (lo_turned + r - 2 * lo_rank) x✝ = pairKernel r x✝
  exact congrArg (kernel · _) (by omega)

section Shell

variable (h : a + b = c + d)
include h

/-- Turned back to the channel of pairs, `timesLinear` is the linear term of each square, at the
first momentum of the collision, times its kernel at the other three. -/
theorem turned_timesLinear :
    turned 1 timesLinear ((√2)⁻¹ • (c - d), a + b, (√2)⁻¹ • (a - b)) =
      ∑ r ∈ range lo_rank, linearTerm r a * kernel r (b, c, d) := by
  have half : 2 * (√2)⁻¹ ^ 2 = 1 := inv_sqrt_sq 2
  have third : 3 * lo_cosine 1 ^ 2 = 1 := by simp [lo_cosine]
  have sine : lo_sine 1 = 2 * (√2)⁻¹ * lo_cosine 1 := by simp [lo_sine, lo_cosine, field]
  simp only [← turned_zero_sum_sub _ b c d, ← h, turned.eq_1 1, timesLinear, leg, unpaired_ladder,
    mix, sine, linearTerm]
  generalize (√2)⁻¹ = σ, lo_cosine 1 = γ at half third
  --> σ γ : ℝ;  half : 2 * σ ^ 2 = 1;  third : 3 * γ ^ 2 = 1  ⊢ (long)
  rw [show γ • (a + b) + (2 * σ * γ) • σ • (a - b) = (2 * γ) • a by match_scalars <;> grind only,
    show 3 / 4 * ‖(2 * γ) • a‖ ^ 2 = ‖a‖ ^ 2 by
      rw [norm_smul, mul_pow, Real.norm_eq_abs, sq_abs]; /-> ⊢ 3 / 4 * ((2 * γ) ^ 2 * ‖a‖ ^ 2) = ‖a‖ ^ 2 -/ linear_combination ‖a‖ ^ 2 * third]
  --> ⊢ ∑ x ∈ range lo_rank, sWave (lo_d_order + 1) (lo_d x) (‖a‖ ^ 2) * turned 0 (kernel x) ((2 * σ * γ) • ((2 * σ * γ) • (a + b) - γ • σ • (a - b)) - γ • (1 / 2) • (2 * γ) • a, γ • ((2 * σ * γ) • (a + b) - γ • σ • (a - b)) + (2 * σ * γ) • (1 / 2) • (2 * γ) • a, σ • (c - d)) = ∑ r ∈ range lo_rank, sWave (lo_d_order + 1) (lo_d r) (‖a‖ ^ 2) * turned 0 (kernel r) (b, σ • (a + b), σ • (c - d))
  refine sum_congr rfl fun r _ => congrArg₂ (fun p P => _ * turned 0 (kernel r) (p, P, _)) ?_ ?_ <;>
    match_scalars <;> grind only

/-- In terms of the momenta of a collision, the channels of spin and charge are rings: each factor
takes one electron's initial and final momentum, and they share a third. -/
theorem turned_channel {i : ℕ} (hi : i < 2) :
    turned 0 (channel i) (a - c, a + b, a - d) =
      ∑ f ∈ range (lo_factors i), ∫ p,
        unpaired (lo_first i + f) (p, a, c) * unpaired (lo_first i + f) (p, d, b) := by
  rw [turned_zero, channel, ite_eq_right hi.ne, add_zero,
    show a + b + (a - d) = a + c by rw [h]; abel, show a + b - (a - d) = d + b by abel]
  --> ⊢ ∑ f ∈ range (lo_factors i), contract (factor (lo_first i + f)) (factor (lo_first i + f)) (a - c, (√2)⁻¹ • (a + c), (√2)⁻¹ • (d + b)) = …
  refine sum_congr rfl fun f hf => ?_
  --> f : ℕ;  hf : f ∈ range (lo_factors i)
  --> ⊢ contract (factor (lo_first i + f)) (factor (lo_first i + f)) (a - c, (√2)⁻¹ • (a + c), (√2)⁻¹ • (d + b)) = ∫ (p : Space), unpaired (lo_first i + f) (p, a, c) * unpaired (lo_first i + f) (p, d, b)
  have : lo_first i + f < lo_first 2 := by
    interval_cases i <;> simp [lo_first, lo_factors] at hf ⊢ <;> omega
  simp only [contract, factor, ite_eq_left this, turned_zero_sum_sub]
  --> ⊢ ∫ (a_1 : Space), unpaired (lo_first i + f) (a_1, a, c) * turned 0 (unpaired (lo_first i + f)) (a_1, (√2)⁻¹ • (d + b), (√2)⁻¹ • (a - c)) = …
  simp only [sub_eq_sub_iff_add_eq_add.2 (h.trans (add_comm c d)), turned_zero_sum_sub]

/-- Mixing the two transfers gives the relative momenta after and before the collision. -/
theorem ofTransfers_turned (f : Triple → ℝ) :
    ofTransfers (turned 0 f) a b c d = f (a + b, (√2)⁻¹ • (a - b), (√2)⁻¹ • (c - d)) := by
  rw [ofTransfers, turned_zero, sub_sub_sub_cancel_left, sub_add_sub_comm, add_comm d, ← h,
    add_sub_add_left_eq_sub]

/-- **Crossing.** The last two terms are adjoint, and have the same mean. -/
theorem residual_eq :
    residual a b c d = ofTransfers crossed a b c d +
      (ofTransfers (turned 0 linearPart) c d a b - ofTransfers (turned 0 linearPart) a b c d) := by
  -- Write each channel in terms of the four momenta: first the two rings,
  have spin {c d} (h : a + b = c + d) : turned 0 (channel 0) (a - c, a + b, a - d) =
      ∑ r ∈ range lo_rank, ∫ p, kernel r (d, b, p) * kernel r (a, c, p) :=
    (turned_channel h two_pos).trans <|
      sum_congr rfl fun r hr => by simp [lo_first, unpaired, mem_range.1 hr, mul_comm]
  have charge : turned 0 (channel 1) (a - c, a + b, a - d) =
      ∑ r ∈ range lo_rank, (∫ p, (2 * kernel r (d, p, b) - kernel r (d, b, p)) *
          (2 * kernel r (a, p, c) - kernel r (a, c, p))) +
        ∫ p, hop (p, c, a) * hop (p, b, d) := by
    refine (turned_channel h one_lt_two).trans ((sum_range_succ _ lo_rank).trans
      (congrArg₂ _ (sum_congr rfl fun r hr => ?_) (by simp [lo_first, unpaired, two_mul])))
    --> r : ℕ;  hr : r ∈ range lo_rank
    --> ⊢ ∫ (p : Space), unpaired (lo_first 1 + r) (p, a, c) * unpaired (lo_first 1 + r) (p, d, b) = …
    simp [lo_first, unpaired, two_mul lo_rank, mem_range.1 hr, mul_comm]
  -- and then the ladder, whose last factors come from the pair squares.
  have ladder (r) (hr : r ∈ range lo_rank) :
      contract (factor (lo_first 2 + r))
          (factor (lo_first 2 + r)) (a + b, (√2)⁻¹ • (a - b), (√2)⁻¹ • (c - d)) =
        ∫ p, kernel r (p, a, b) * kernel r (p, c, d) := by
    have : lo_first 2 + r < lo_turned := by simp [lo_first_two, lo_turned] at hr ⊢; /-> hr : r < lo_rank  ⊢ 2 * lo_rank + 1 + r ≤ 3 * lo_rank -/ omega
    simp only [contract, factor, ite_eq_left this, ite_eq_right (Nat.le_add_right ..).not_gt,
      turned_zero_sum_sub, unpaired_ladder]
    --> ⊢ ∫ (a_1 : Space), kernel r (a_1, a, b) * turned 0 (kernel r) (a_1, (√2)⁻¹ • (a + b), (√2)⁻¹ • (c - d)) = …
    simp only [h, turned_zero_sum_sub]
  have pairs := ofTransfers_turned h (channel 2)
  --> pairs : ofTransfers (turned 0 (channel 2)) a b c d = channel 2 (a + b, (√2)⁻¹ • (a - b), (√2)⁻¹ • (c - d))
  rw [channel, ite_eq_left rfl, show lo_factors 2 = lo_rank + lo_pair_rank from rfl, sum_range_add,
    sum_congr rfl ladder] at pairs
  --> pairs : … = (∑ x ∈ range lo_rank, ∫ (p : Space), kernel x (p, a, b) * kernel x (p, c, d)) + ∑ x ∈ range lo_pair_rank, contract (factor (lo_first 2 + (lo_rank + x))) (factor (lo_first 2 + (lo_rank + x))) … + (linearPart (a + b, (√2)⁻¹ • (a - b), (√2)⁻¹ • (c - d)) + linearPart ((a + b, (√2)⁻¹ • (a - b), (√2)⁻¹ • (c - d)).1, (a + b, (√2)⁻¹ • (a - b), (√2)⁻¹ • (c - d)).2.2, (a + b, (√2)⁻¹ • (a - b), (√2)⁻¹ • (c - d)).2.1))
  have first : lo_first 2 + lo_rank = lo_turned := by rw [lo_first_two, lo_turned]; /-> ⊢ 2 * lo_rank + 1 + lo_rank = 3 * lo_rank + 1 -/ ring
  simp only [← add_assoc, first, factor_pair, contract, ofTransfers] at pairs
  -- Multiply out the ring of charge, whose factors are `2 direct - exchange`.
  --> pairs : turned 0 (channel 2) (a + b, a - d, a - c) = (… + ∑ x ∈ range lo_pair_rank, ∫ (a_1 : Space), pairKernel x ((√2)⁻¹ • (a + b), a_1, (√2)⁻¹ • (a - b)) * pairKernel x ((√2)⁻¹ • (a + b), a_1, (√2)⁻¹ • (c - d))) + … + linearPart (a + b, (√2)⁻¹ • (c - d), (√2)⁻¹ • (a - b))
  have expand {u v u' v' : Space → ℝ} (hu : Decays u) (hv : Decays v) (hu' : Decays u')
      (hv' : Decays v') : ∫ p, (2 * u p - v p) * (2 * u' p - v' p) =
        2 * (2 * (∫ p, u p * u' p) - (∫ p, u p * v' p) - ∫ p, v p * u' p) + ∫ p, v p * v' p := by
    have has {u v : Space → ℝ} (hu : Decays u) (hv : Decays v) : Integrable fun p => u p * v p :=
      (hu.mul hv).integrable
    simp (disch := fun_prop (disch := assumption)) only [← integral_const_mul, ← integral_sub,
      ← integral_add]
    --> ⊢ … = ∫ (a : Space), 2 * (2 * (u a * u' a) - u a * v' a - v a * u' a) + v a * v' a
    exact congrArg _ (funext fun p => by ring)
  have last (r a c) := ((expands_kernel r).decays.slice a).slice c
  --> last : ∀ (r : ℕ) (a c : Space), Decays fun y => kernel r (a, c, y)
  have middle (r a c) := ((expands_kernel r).swap₁₂.decays.slice a).slice c
  --> middle : ∀ (r : ℕ) (a c : Space), Decays fun y => kernel r ((a, c, y).1, (a, c, y).2.2, (a, c, y).2.1)
  rw [sum_congr rfl fun r _ =>
    expand (middle r d b) (last r d b) (middle r a c) (last r a c)] at charge
  --> charge : … = ∑ r ∈ range lo_rank, (2 * (((2 * ∫ (p : Space), kernel r ((d, b, p).1, (d, b, p).2.2, (d, b, p).2.1) * kernel r ((a, c, p).1, (a, c, p).2.2, (a, c, p).2.1)) - ∫ (p : Space), kernel r ((d, b, p).1, (d, b, p).2.2, (d, b, p).2.1) * kernel r (a, c, p)) - ∫ (p : Space), kernel r (d, b, p) * kernel r ((a, c, p).1, (a, c, p).2.2, (a, c, p).2.1)) + ∫ (p : Space), kernel r (d, b, p) * kernel r (a, c, p)) + …
  rw [ofTransfers_turned h, ofTransfers_turned h.symm, ← h]
  --> ⊢ residual a b c d = ofTransfers crossed a b c d + (linearPart (a + b, (√2)⁻¹ • (c - d), (√2)⁻¹ • (a - b)) - linearPart (a + b, (√2)⁻¹ • (a - b), (√2)⁻¹ • (c - d)))
  simp only [ofTransfers, crossed, spin h, spin (h.trans (add_comm c d)), charge, pairs, linearPart,
    turned_timesLinear h, residual, channelProducts, sum_add_distrib, sum_sub_distrib, ← mul_sum]
  ring

end Shell

/-! ### The mean sees only the even part -/

variable {F : ℝ} (G : Gas 2 F)

theorem ofTransfers_comm (h : a + b = c + d) :
    ofTransfers f c d a b = ofTransfers (fun x => f (x.1, x.2.1, -x.2.2)) a b c d := by
  simp only [ofTransfers, h, neg_sub, sub_eq_sub_iff_add_eq_add.2 h]

/-- Reversing the direct transfer gives the adjoint kernel, which has the same mean. -/
theorem mean_reflect_last (hf : Decays f) :
    G.Γ (ofTransfers fun x => f (x.1, x.2.1, -x.2.2)) = G.Γ (ofTransfers f) :=
  (G.Γ.congr fun _ _ _ _ => ofTransfers_comm).symm.trans (G.Γ_comm (isKernel_ofTransfers hf))

/-- Reversing both transfers exchanges the two electrons, which leaves the mean unchanged. -/
theorem mean_reflect_both (hf : Decays f) :
    G.Γ (ofTransfers fun x => f (x.1, -x.2.1, -x.2.2)) = G.Γ (ofTransfers f) :=
  .trans (G.Γ.congr fun a b c d h => by
      --> ⊢ ofTransfers (fun x => f (x.1, -x.2.1, -x.2.2)) a b c d = ofTransfers f b a d c
      simp only [eq_sub_of_add_eq h, ofTransfers, neg_sub]
      --> ⊢ f (c + d - b + b, d - (c + d - b), c - (c + d - b)) = f (b + (c + d - b), b - c, b - d)
      abel_nf)
    (G.Γ_swap (isKernel_ofTransfers hf))

/-- Crossing symmetry writes the residual in one common set of variables. -/
theorem mean_residual (h : Decays crossed) (linear : Decays (turned 0 linearPart)) :
    G.Γ residual = G.Γ (ofTransfers crossed) := by
  have adjoint := isKernel_ofTransfers (linear.comp fun x : Triple => (x.1, x.2.1, -x.2.2))
  --> adjoint : IsKernel (ofTransfers fun x => turned 0 linearPart (x.1, x.2.1, -x.2.2))
  rw [G.Γ.congr fun a b c d h => ofTransfers_comm h ▸ residual_eq h,
    G.Γ.add (isKernel_ofTransfers h) (adjoint.sub (isKernel_ofTransfers linear)),
    G.Γ.sub adjoint (isKernel_ofTransfers linear), mean_reflect_last G linear, sub_self, add_zero]

/-- Only the part of a kernel that is even in each vector contributes to its mean. -/
theorem mean_even {N : ℕ} {C : Coeffs} (h : Expands (2 * N) f C) :
    G.Γ (ofTransfers (synthesis (2 * N) fun a b c => if FitsEvenly N a b c then C a b c else 0)) =
      G.Γ (ofTransfers f) := by
  have average {f g : Triple → ℝ} (hf : Decays f) (hg : Decays g)
      (same : G.Γ (ofTransfers g) = G.Γ (ofTransfers f)) :
      G.Γ (ofTransfers fun x => 2⁻¹ * (f x + g x)) = G.Γ (ofTransfers f) := by
    refine (G.Γ.const_mul _ _).trans ?_
    --> ⊢ (2⁻¹ * ↑G.Γ fun a b c d => f (a + b, a - d, a - c) + g (a + b, a - d, a - c)) = ↑G.Γ (ofTransfers f)
    rw [inv_mul_eq_iff_eq_mul₀ two_ne_zero, two_mul]
    --> ⊢ (↑G.Γ …) = ↑G.Γ (ofTransfers f) + ↑G.Γ (ofTransfers f)
    exact (G.Γ.add (isKernel_ofTransfers hf) (isKernel_ofTransfers hg)).trans (congrArg _ same)
  -- Average over both reflections. That removes the odd angular momenta of the transfers, and so by
  -- parity also those of the total momentum.
  have last := h.swap₀₂.reflect.swap₀₂
  --> last : Expands (2 * N) (fun x => f ((-(x.2.2, x.2.1, x.1).1, (x.2.2, x.2.1, x.1).2).2.2, (-(x.2.2, x.2.1, x.1).1, (x.2.2, x.2.1, x.1).2).2.1, (-(x.2.2, x.2.1, x.1).1, (x.2.2, x.2.1, x.1).2).1)) fun a b c => (-1) ^ c.2 * C a b c
  have once := (h.add last).const_mul 2⁻¹
  --> once : Expands (2 * N) (fun x => 2⁻¹ * (f x + f ((-(x.2.2, x.2.1, x.1).1, (x.2.2, x.2.1, x.1).2).2.2, (-(x.2.2, x.2.1, x.1).1, (x.2.2, x.2.1, x.1).2).2.1, (-(x.2.2, x.2.1, x.1).1, (x.2.2, x.2.1, x.1).2).1))) fun a b c => 2⁻¹ * (C a b c + (-1) ^ c.2 * C a b c)
  have both := once.swap₀₂.reflect.swap₀₂.swap₀₁.reflect.swap₀₁
  refine .trans ?_ ((average once.decays both.decays (mean_reflect_both G once.decays)).trans
    (average h.decays last.decays (mean_reflect_last G h.decays)))
  rw [funext ((once.add both).const_mul 2⁻¹).eq]
  --> ⊢ … = ↑G.Γ (ofTransfers (synthesis (2 * N) fun a b c => 2⁻¹ * (2⁻¹ * (C a b c + (-1) ^ c.2 * C a b c) + (-1) ^ b.2 * ((-1) ^ c.2 * (2⁻¹ * (C a b c + (-1) ^ c.2 * C a b c))))))
  refine congrArg (fun C => G.Γ (ofTransfers (synthesis _ C))) (funext₃ fun a b c => ?_)
  --> a b c : Subshell  ⊢ (if FitsEvenly N a b c then C a b c else 0) = …
  by_cases fits : Fits (2 * N) a b c
  --> fits : Fits (2 * N) a b c
  · simp only [neg_one_pow_eq_ite, Nat.even_iff]
    --> ⊢ … = 2⁻¹ * (2⁻¹ * (C a b c + (if c.2 % 2 = 0 then 1 else -1) * C a b c) + (if b.2 % 2 = 0 then 1 else -1) * ((if c.2 % 2 = 0 then 1 else -1) * (2⁻¹ * (C a b c + (if c.2 % 2 = 0 then 1 else -1) * C a b c))))
    split_ifs <;> first | omega | ring
  --> fits : ¬Fits (2 * N) a b c
  · simp [h.eq_zero fits]

end Jellium.Cubic

end

end Jellium.Lower.Cubic.Channels

section Jellium.Lower.Cubic.Errors

/-!
# The Euclidean norm of an array of errors

Our computation applies about forty matrices in turn. A bound on the largest error would grow
severalfold with each. But most of the matrices are orthogonal, and leave the Euclidean norm of the
errors alone. Here are the rules for that norm.

An array may have any type of indices, and a predicate `P` says which entries exist. So a change of
layout is just a map of the indices (`EuclideanLE.comp`).
-/

open Finset Real
open scoped Shortcuts

namespace Jellium.Cubic

variable {ι κ : Type*} {P : ι → Prop} {Q : κ → Prop} {x y : ι → ℝ} {r r' : ℝ}

/-- The entries `x i` that satisfy `P i` have a Euclidean norm of at most `r`. -/
structure EuclideanLE (P : ι → Prop) (x : ι → ℝ) (r : ℝ) : Prop where
  nonneg : 0 ≤ r
  le (s : Finset ι) : (∀ i ∈ s, P i) → ∑ i ∈ s, x i ^ 2 ≤ r ^ 2

/-- The `m × n` corner of `A` has an operator norm of at most `g`. -/
def OpNormLE (m n : ℕ) (A : ℕ → ℕ → ℝ) (g : ℝ) : Prop :=
  ∀ x : ℕ → ℝ, ∑ i ∈ range m, (∑ k ∈ range n, A i k * x k) ^ 2 ≤ g ^ 2 * ∑ k ∈ range n, x k ^ 2

theorem OpNormLE.mono {m n m' n' : ℕ} {A : ℕ → ℕ → ℝ} (h : OpNormLE m n A r) (hm : m' ≤ m)
    (hn : n' ≤ n) : OpNormLE m' n' A r := …  -- left out, as it's much like another proof

/-- Bounds on the entries give a bound on the norm. -/
theorem euclideanLE_range {x b : ℕ → ℝ} (n : ℕ) (h : ∀ i, x i ^ 2 ≤ b i) :
    EuclideanLE (· < n) x √(∑ i ∈ range n, b i) := by
  have pos (i) := (sq_nonneg _).trans (h i)
  --> pos : ∀ (i : ℕ), 0 ≤ b i
  refine ⟨sqrt_nonneg _, fun s hs => ?_⟩
  --> s : Finset ℕ;  hs : ∀ i ∈ s, i < n  ⊢ ∑ i ∈ s, x i ^ 2 ≤ √(∑ i ∈ range n, b i) ^ 2
  rw [sq_sqrt (sum_nonneg fun i _ => pos i)]
  --> ⊢ ∑ i ∈ s, x i ^ 2 ≤ ∑ i ∈ range n, b i
  exact (sum_le_sum fun i _ => h i).trans
    (sum_le_sum_of_subset_of_nonneg (fun i hi => mem_range.2 (hs i hi)) fun i _ _ => pos i)

namespace EuclideanLE

theorem zero : EuclideanLE P (fun _ => 0) 0 := ⟨le_rfl, by simp⟩

/-- An array with smaller entries, and perhaps more zeros, obeys the same bound. -/
theorem mono {P' : ι → Prop} (h : EuclideanLE P x r) (hr : r ≤ r')
    (hy : ∀ i, P' i → y i ≠ 0 → P i ∧ |y i| ≤ |x i|) : EuclideanLE P' y r' := …  -- left out, as it's much like another proof

theorem add (hx : EuclideanLE P x r) (hy : EuclideanLE P y r') :
    EuclideanLE P (fun i => x i + y i) (r + r') := by
  refine ⟨add_nonneg hx.1 hy.1, fun s hs => ?_⟩
  have schwarz := sum_mul_le_sqrt_mul_sqrt s x y
  grw [hx.le s hs, hy.le s hs, sqrt_sq hx.1, sqrt_sq hy.1] at schwarz
  simp only [add_sq, sum_add_distrib, mul_assoc, ← mul_sum]
  linarith [hx.le s hs, hy.le s hs]

theorem const_mul (h : EuclideanLE P x r) (c : ℝ) : EuclideanLE P (c * x ·) (|c| * r) :=
  ⟨mul_nonneg (abs_nonneg c) h.1, fun s hs => by
    --> ⊢ ∑ i ∈ s, (c * x i) ^ 2 ≤ (|c| * r) ^ 2
    simp only [mul_pow, sq_abs, ← mul_sum]
    --> ⊢ c ^ 2 * ∑ i ∈ s, x i ^ 2 ≤ c ^ 2 * r ^ 2
    grw [h.le s hs]⟩

theorem sum {x : ℕ → ι → ℝ} {r : ℕ → ℝ} {n : ℕ} (h : ∀ k < n, EuclideanLE P (x k) (r k)) :
    EuclideanLE P (fun i => ∑ k ∈ range n, x k i) (∑ k ∈ range n, r k) := by
  induction n with
  --> h : ∀ k < 0, EuclideanLE P (x k) (r k)
  --> ⊢ EuclideanLE P (fun i => ∑ k ∈ range 0, x k i) (∑ k ∈ range 0, r k)
  | zero => simpa using zero
  | succ n ih =>
    --> ih : (∀ k < n, EuclideanLE P (x k) (r k)) → EuclideanLE P (fun i => ∑ k ∈ range n, x k i) (∑ k ∈ range n, r k)
    --> h : ∀ k < n + 1, EuclideanLE P (x k) (r k)
    --> ⊢ EuclideanLE P (fun i => ∑ k ∈ range (n + 1), x k i) (∑ k ∈ range (n + 1), r k)
    simpa only [sum_range_succ] using (ih fun k hk => h k (by omega)).add (h n (by omega))

/-- Relabelling. Up to `n` entries, with different tags, may have the same source. -/
theorem comp_tagged (h : EuclideanLE P x r) (σ : κ → ι) (tag : κ → ℕ) {n : ℕ}
    (maps : ∀ k, Q k → P (σ k) ∧ tag k < n)
    (inj : ∀ k k', Q k → Q k' → σ k = σ k' → tag k = tag k' → k = k') :
    EuclideanLE Q (fun k => x (σ k)) (√n * r) := …  -- left out, as it's much like another proof

/-- An injective relabelling doesn't raise the norm. -/
theorem comp (h : EuclideanLE P x r) (σ : κ → ι) (maps : ∀ k, Q k → P (σ k))
    (inj : ∀ k k', Q k → Q k' → σ k = σ k' → k = k') : EuclideanLE Q (fun k => x (σ k)) r := by
  simpa using h.comp_tagged σ 0 (n := 1) (by simpa) (by simpa)

/-- A matrix acts on each row of an array. -/
theorem rows {m n : ι → ℕ} {x : ι × ℕ → ℝ} {A : ι → ℕ → ℕ → ℝ} {g : ℝ}
    (h : EuclideanLE (fun i => P i.1 ∧ i.2 < n i.1) x r) (hg : 0 ≤ g)
    (hA : ∀ i, P i → OpNormLE (m i) (n i) (A i) g) :
    EuclideanLE (fun i : ι × ℕ => P i.1 ∧ i.2 < m i.1)
      (fun i => ∑ k ∈ range (n i.1), A i.1 i.2 k * x (i.1, k)) (g * r) := by
  classical
  refine ⟨mul_nonneg hg h.1, fun s hs => ?_⟩
  --> s : Finset (ι × ℕ);  hs : ∀ i ∈ s, P i.1 ∧ i.2 < m i.1
  --> ⊢ ∑ i ∈ s, (∑ k ∈ range (n i.1), A i.1 i.2 k * x (i.1, k)) ^ 2 ≤ (g * r) ^ 2
  let full (m : ι → ℕ) := (s.image (·.1)).biUnion fun i => {i} ×ˢ range (m i)
  have mem (m i) : i ∈ full m ↔ i.1 ∈ s.image (·.1) ∧ i.2 ∈ range (m i.1) := by grind
  have sub : s ⊆ full m := fun i hi => (mem m i).2 ⟨mem_image_of_mem _ hi, mem_range.2 (hs i hi).2⟩
  grw [mul_pow, ← h.le (full n) (by grind), sub]
  --> ⊢ ∑ i ∈ full m, (∑ k ∈ range (n i.1), A i.1 i.2 k * x (i.1, k)) ^ 2 ≤ g ^ 2 * ∑ i ∈ full n, x i ^ 2
  rw [sum_finset_product _ _ (fun i => range (m i)) (mem m),
    sum_finset_product _ _ (fun i => range (n i)) (mem n), mul_sum]
  --> ⊢ ∑ c ∈ image (fun x => x.1) s, ∑ a ∈ range (m c), (∑ k ∈ range (n (c, a).1), A (c, a).1 (c, a).2 k * x ((c, a).1, k)) ^ 2 ≤ ∑ i ∈ image (fun x => x.1) s, g ^ 2 * ∑ a ∈ range (n i), x (i, a) ^ 2
  exact sum_le_sum fun i hi => hA i (by grind) fun k => x (i, k)

/-- The norm of a tensor product. -/
theorem prod {y : κ → ℝ} (hx : EuclideanLE P x r) (hy : EuclideanLE Q y r') :
    EuclideanLE (fun i : ι × κ => P i.1 ∧ Q i.2) (fun i => x i.1 * y i.2) (r * r') := …  -- left out, as it's much like another proof

/-- The Frobenius norm of a product of matrices is at most the product of their norms. The entries
may be labelled in any way: term `a` of the entry `k` multiplies `x (σ k a)` by `y (τ k a)`. -/
theorem product {α : Type*} (hx : EuclideanLE P x r) (hy : EuclideanLE P y r') (t : κ → Finset α)
    (σ τ : κ → α → ι) (maps : ∀ k, Q k → ∀ a ∈ t k, P (σ k a) ∧ P (τ k a))
    (inj : ∀ k k' a a' b b', σ k a = σ k' a' → τ k b = τ k' b' → k = k' ∧ a = a' ∧ b = b') :
    EuclideanLE Q (fun k => ∑ a ∈ t k, x (σ k a) * y (τ k a)) (r * r') := by
  refine ⟨mul_nonneg hx.1 hy.1, fun s hs => ?_⟩
  --> s : Finset κ;  hs : ∀ i ∈ s, Q i  ⊢ ∑ i ∈ s, (∑ a ∈ t i, x (σ i a) * y (τ i a)) ^ 2 ≤ (r * r') ^ 2
  have := ((hx.prod hy).comp (Q := (· ∈ s.sigma fun k => t k ×ˢ t k))
    (fun i => (σ i.1 i.2.1, τ i.1 i.2.2)) (by grind) ?_).le _ fun _ => id
  --> this : ∑ i ∈ s.sigma fun k => t k ×ˢ t k, (x (σ i.fst i.snd.1, τ i.fst i.snd.2).1 * y (σ i.fst i.snd.1, τ i.fst i.snd.2).2) ^ 2 ≤ (r * r') ^ 2
  · refine le_trans ?_ this
    --> ⊢ … ≤ ∑ i ∈ s.sigma fun k => t k ×ˢ t k, (x (σ i.fst i.snd.1, τ i.fst i.snd.2).1 * y (σ i.fst i.snd.1, τ i.fst i.snd.2).2) ^ 2
    simp only [sum_sigma, sum_product, mul_pow, ← sum_mul_sum]
    --> ⊢ … ≤ ∑ x_1 ∈ s, (∑ i ∈ t x_1, x (σ x_1 i) ^ 2) * ∑ j ∈ t x_1, y (τ x_1 j) ^ 2
    exact sum_le_sum fun k _ => sum_mul_sq_le_sq_mul_sq ..
  --> ⊢ ∀ (k k' : (_ : κ) × α × α), (k ∈ s.sigma fun k => t k ×ˢ t k) → (k' ∈ s.sigma fun k => t k ×ˢ t k) → (σ k.fst k.snd.1, τ k.fst k.snd.2) = (σ k'.fst k'.snd.1, τ k'.fst k'.snd.2) → k = k'
  · rintro ⟨k, a, b⟩ ⟨k', a', b'⟩ - - h
    --> k : κ;  a b : α;  k' : κ;  a' b' : α
    --> h : (σ ⟨k, (a, b)⟩.fst ⟨k, (a, b)⟩.snd.1, τ ⟨k, (a, b)⟩.fst ⟨k, (a, b)⟩.snd.2) = (σ ⟨k', (a', b')⟩.fst ⟨k', (a', b')⟩.snd.1, τ ⟨k', (a', b')⟩.fst ⟨k', (a', b')⟩.snd.2)
    --> ⊢ ⟨k, (a, b)⟩ = ⟨k', (a', b')⟩
    obtain ⟨rfl, rfl, rfl⟩ := inj k k' a a' b b' congr($h.1) congr($h.2)
    --> h : … = (σ ⟨k, (a, b)⟩.fst ⟨k, (a, b)⟩.snd.1, τ ⟨k, (a, b)⟩.fst ⟨k, (a, b)⟩.snd.2)
    --> ⊢ ⟨k, (a, b)⟩ = ⟨k, (a, b)⟩
    rfl

end EuclideanLE

end Jellium.Cubic

end Jellium.Lower.Cubic.Errors

section Jellium.Lower.Cubic.FixedPoint

/-!
# Arithmetic in fixed point

The checker's natural numbers are ten times faster than its balls, and six times smaller. So we let
them stand for real numbers with 56 binary places, and bound the rounding errors ourselves.

A result that is out of range is *invalid*, like a floating-point NaN, and so is every result that
depends on it. Our statements hold trivially for invalid numbers. So ranges never come up, until we
check the final results.

`Near` describes a single number, and `Tracks` a whole table. A new rounding error is first bounded
entry by entry, and `Tracks.absorb` then adds it to the Euclidean norm.
-/

open Finset Numerics
open scoped Shortcuts

namespace Jellium.Cubic

variable {X Y a n : ℕ} {v w η η' ε ε' : ℝ}

/-- The number `X` is within `η` of `v`, unless it is invalid. -/
def Near (X : ℕ) (v η : ℝ) : Prop := X < lo_invalid → |lo_value X - v| ≤ η

@[simp] theorem lo_value_zero : lo_value lo_zero = 0 := by norm_num [lo_value, lo_zero, lo_one]

/-- `lo_square` rounds upwards. -/
theorem value_sq_le (X : ℕ) : lo_value X ^ 2 ≤ lo_square X / (2 ^ 40 : ℕ) := by
  obtain ⟨k, hk, above, below⟩ :
      ∃ k, lo_square X = k ^ 2 ∧ X ≤ lo_zero + k * 2 ^ 36 ∧ lo_zero ≤ X + k * 2 ^ 36 :=
    ⟨_, rfl, by omega⟩
  rify [lo_zero] at above below
  --> above : ↑X ≤ 144115188075855872 + ↑k * 2 ^ 36;  below : 144115188075855872 ≤ ↑X + ↑k * 2 ^ 36
  push_cast [hk, lo_value, lo_one]
  --> ⊢ (↑X / 72057594037927936 - 2) ^ 2 ≤ ↑k ^ 2 / 1099511627776
  nlinarith only [above, below]

/-- A valid product has valid factors, and is right to the last place. -/
theorem of_times_lt (h : lo_times a X < lo_invalid) :
    a < lo_invalid ∧ X < lo_invalid ∧
    |lo_value X| ≤ 1 ∧ |lo_value (lo_times a X) - lo_value a * lo_value X| ≤ 1 / lo_one := by
  have range : a ≤ 4 * lo_one ∧ lo_one ≤ X ∧ X ≤ 3 * lo_one :=
    by_contra fun hn => h.ne (ite_eq_right hn)
  -- Split both factors into halves. The product of the lower halves is less than one unit in the
  -- last place.
  have limbs : a * X = a / lo_limb * (X / lo_limb) * lo_limb ^ 2 +
      (a / lo_limb * (X % lo_limb) + a % lo_limb * (X / lo_limb)) * lo_limb +
      a % lo_limb * (X % lo_limb) := by
    conv_lhs => rw [← a.div_add_mod lo_limb, ← X.div_add_mod lo_limb]
    --> ⊢ (lo_limb * (a / lo_limb) + a % lo_limb) * (lo_limb * (X / lo_limb) + X % lo_limb) = …
    ring
  have low := Nat.mul_lt_mul'' (a.mod_lt (y := lo_limb) (by decide))
    (X.mod_lt (y := lo_limb) (by decide))
  -- The result is at least `-2`, so the subtraction of natural numbers is exact.
  --> low : a % lo_limb * (X % lo_limb) < lo_limb * lo_limb
  have positive : 2 * (a + X) * lo_one ≤ a * X + 6 * lo_one * lo_one := by
    obtain ⟨_, _, _⟩ := range
    --> left✝¹ : a ≤ 4 * lo_one;  left✝ : lo_one ≤ X;  right✝ : X ≤ 3 * lo_one
    obtain _ | _ := le_total a (2 * lo_one) <;> nlinarith
  have result : lo_times a X = _ := ite_eq_left range
  --> result : lo_times a X = a / lo_limb * (X / lo_limb) + (a / lo_limb * (X % lo_limb) + a % lo_limb * (X / lo_limb)) / lo_limb + (6 * lo_one + 1) - 2 * (a + X)
  have close : (lo_times a X + 2 * (a + X)) * lo_one ≤ a * X + (6 * lo_one + 1) * lo_one ∧
      a * X + 6 * lo_one * lo_one ≤ (lo_times a X + 2 * (a + X) + 1) * lo_one := by
    simp only [lo_one, lo_limb] at *
    --> range : a ≤ 4 * 72057594037927936 ∧ 72057594037927936 ≤ X ∧ X ≤ 3 * 72057594037927936
    --> limbs : a * X = a / 268435456 * (X / 268435456) * 268435456 ^ 2 + (a / 268435456 * (X % 268435456) + a % 268435456 * (X / 268435456)) * 268435456 + a % 268435456 * (X % 268435456)
    --> low : a % 268435456 * (X % 268435456) < 268435456 * 268435456
    --> positive : 2 * (a + X) * 72057594037927936 ≤ a * X + 6 * 72057594037927936 * 72057594037927936
    --> result : lo_times a X = a / 268435456 * (X / 268435456) + (a / 268435456 * (X % 268435456) + a % 268435456 * (X / 268435456)) / 268435456 + (6 * 72057594037927936 + 1) - 2 * (a + X)
    --> ⊢ (lo_times a X + 2 * (a + X)) * 72057594037927936 ≤ a * X + (6 * 72057594037927936 + 1) * 72057594037927936 ∧ a * X + 6 * 72057594037927936 * 72057594037927936 ≤ (lo_times a X + 2 * (a + X) + 1) * 72057594037927936
    omega
  simp only [lo_value, lo_one, lo_invalid, abs_le] at range close ⊢
  --> range : a ≤ 4 * 72057594037927936 ∧ 72057594037927936 ≤ X ∧ X ≤ 3 * 72057594037927936
  --> close : (lo_times a X + 2 * (a + X)) * 72057594037927936 ≤ a * X + (6 * 72057594037927936 + 1) * 72057594037927936 ∧ a * X + 6 * 72057594037927936 * 72057594037927936 ≤ (lo_times a X + 2 * (a + X) + 1) * 72057594037927936
  --> ⊢ a < 18374686479671623680 ∧ X < 18374686479671623680 ∧ (-1 ≤ ↑X / ↑72057594037927936 - 2 ∧ ↑X / ↑72057594037927936 - 2 ≤ 1) ∧ -(1 / ↑72057594037927936) ≤ ↑(lo_times a X) / ↑72057594037927936 - 2 - (↑a / ↑72057594037927936 - 2) * (↑X / ↑72057594037927936 - 2) ∧ ↑(lo_times a X) / ↑72057594037927936 - 2 - (↑a / ↑72057594037927936 - 2) * (↑X / ↑72057594037927936 - 2) ≤ 1 / ↑72057594037927936
  rify at range close ⊢
  --> range : ↑a ≤ 4 * 72057594037927936 ∧ 72057594037927936 ≤ ↑X ∧ ↑X ≤ 3 * 72057594037927936
  --> close : (↑(lo_times a X) + 2 * (↑a + ↑X)) * 72057594037927936 ≤ ↑a * ↑X + … ∧ ↑a * ↑X + … ≤ (↑(lo_times a X) + 2 * (↑a + ↑X) + 1) * 72057594037927936
  --> ⊢ ↑a < 18374686479671623680 ∧ ↑X < 18374686479671623680 ∧ (-1 ≤ ↑X / 72057594037927936 - 2 ∧ ↑X / 72057594037927936 - 2 ≤ 1) ∧ -(1 / 72057594037927936) ≤ ↑(lo_times a X) / 72057594037927936 - 2 - (↑a / 72057594037927936 - 2) * (↑X / 72057594037927936 - 2) ∧ ↑(lo_times a X) / 72057594037927936 - 2 - (↑a / 72057594037927936 - 2) * (↑X / 72057594037927936 - 2) ≤ 1 / 72057594037927936
  and_intros <;> linarith only [range.1, range.2.1, range.2.2, close.1, close.2]

namespace Near

theorem mono (h : Near X v η) (hη : η ≤ η') : Near X v η' := fun hX => (h hX).trans hη

theorem eq (h : Near X v 0) (hX : X < lo_invalid) : lo_value X = v :=
  sub_eq_zero.1 (abs_nonpos_iff.1 (h hX))

/-- Sums add no rounding error. -/
theorem sum {X : ℕ → ℕ} {v η : ℕ → ℝ} (h : ∀ k < n, Near (X k) (v k) (η k)) :
    Near (lo_sum n (∑ k ∈ range n, X k)) (∑ k ∈ range n, v k) (∑ k ∈ range n, η k) := by
  unfold lo_sum
  --> ⊢ Near (if ∑ k ∈ range n, X k < lo_invalid ∧ n * lo_zero ≤ ∑ k ∈ range n, X k + lo_zero then ∑ k ∈ range n, X k + lo_zero - n * lo_zero else lo_invalid) (∑ k ∈ range n, v k) (∑ k ∈ range n, η k)
  split_ifs with valid
  --> valid : ∑ k ∈ range n, X k < lo_invalid ∧ n * lo_zero ≤ ∑ k ∈ range n, X k + lo_zero
  --> ⊢ Near (∑ k ∈ range n, X k + lo_zero - n * lo_zero) (∑ k ∈ range n, v k) (∑ k ∈ range n, η k)
  · refine fun _ => le_trans (le_of_eq (congrArg _ ?_)) ((abs_sum_le_sum_abs ..).trans
      (sum_le_sum fun k hk => h k (mem_range.1 hk) ((single_le_sum (by simp) hk).trans_lt valid.1)))
    --> x✝ : ∑ k ∈ range n, X k + lo_zero - n * lo_zero < lo_invalid
    --> ⊢ lo_value … - ∑ k ∈ range n, v k = ∑ i ∈ range n, (lo_value (X i) - v i)
    simp only [lo_value, Nat.cast_sub valid.2]
    --> ⊢ (↑(∑ k ∈ range n, X k + lo_zero) - ↑(n * lo_zero)) / ↑lo_one - 2 - ∑ k ∈ range n, v k = ∑ i ∈ range n, (↑(X i) / ↑lo_one - 2 - v i)
    simp [← sum_div, lo_zero, lo_one]
    --> ⊢ (∑ x ∈ range n, ↑(X x) + 144115188075855872 - ↑n * 144115188075855872) / 72057594037927936 - 2 = (∑ i ∈ range n, ↑(X i)) / 72057594037927936 - ↑n * 2
    ring
  --> valid : ¬(∑ k ∈ range n, X k < lo_invalid ∧ n * lo_zero ≤ ∑ k ∈ range n, X k + lo_zero)
  --> ⊢ Near lo_invalid (∑ k ∈ range n, v k) (∑ k ∈ range n, η k)
  · exact fun h => (h.ne rfl).elim

theorem add (hX : Near X v η) (hY : Near Y w η') : Near (lo_sum 2 (X + Y)) (v + w) (η + η') := by
  simpa [sum_range_succ] using sum (n := 2) (X := fun k => if k = 0 then X else Y)
    (v := fun k => if k = 0 then v else w) (η := fun k => if k = 0 then η else η') (by grind)

/-- A product adds the error of the coefficient, and one rounding. -/
theorem times (h : Near X v η) {A δ : ℝ} (ha : |lo_value a - A| + 1 / lo_one ≤ δ) :
    Near (lo_times a X) (A * v) (|A| * η + δ) := fun valid => by
  --> ⊢ |lo_value (lo_times a X) - A * v| ≤ |A| * η + δ
  obtain ⟨-, hX, range, close⟩ := of_times_lt valid
  --> hX : X < lo_invalid;  range : |lo_value X| ≤ 1
  --> close : |lo_value (lo_times a X) - lo_value a * lo_value X| ≤ 1 / ↑lo_one
  grw [abs_sub_le _ (lo_value a * lo_value X), close, abs_sub_le _ (A * lo_value X), ← sub_mul,
    ← mul_sub, abs_mul, abs_mul, range, h hX]
  --> ⊢ 1 / ↑lo_one + (|lo_value a - A| * 1 + |A| * η) ≤ |A| * η + δ
  linarith

end Near

variable {ι κ : Type*} {P : ι → Prop} {Q : κ → Prop} {T S : ι → ℕ} {x y : ι → ℝ}

/-! ### Tables -/

/-- The table `T` stands for the array `x` where `P` holds. One part of its error has the Euclidean
norm `ε`, and the other is at most `η` in each entry. -/
def Tracks (P : ι → Prop) (T : ι → ℕ) (x : ι → ℝ) (ε η : ℝ) : Prop :=
  ∃ e, EuclideanLE P e ε ∧ ∀ i, P i → Near (T i) (x i + e i) η

namespace Tracks

theorem of_near (h : ∀ i, P i → Near (T i) (x i) η) : Tracks P T x 0 η := ⟨_, .zero, by simpa⟩

theorem nonneg (h : Tracks P T x ε η) : 0 ≤ ε := h.choose_spec.1.1

theorem mono (h : Tracks P T x ε η) (hε : ε ≤ ε') (hη : η ≤ η') : Tracks P T x ε' η' :=
  have ⟨e, he, h⟩ := h
  ⟨e, he.mono hε fun _ hi _ => ⟨hi, le_rfl⟩, fun i hi => (h i hi).mono hη⟩

/-- Reading each entry at most `n` times multiplies the norm of the error by `√n`. -/
theorem comp_tagged {S : κ → ℕ} {y : κ → ℝ} (h : Tracks P T x ε η) (σ : κ → ι) (tag : κ → ℕ)
    (maps : ∀ k, Q k → (P (σ k) ∧ tag k < n) ∧ S k = T (σ k) ∧ y k = x (σ k))
    (inj : ∀ k k', Q k → Q k' → σ k = σ k' → tag k = tag k' → k = k') : Tracks Q S y (√n * ε) η :=
  have ⟨_, he, h⟩ := h
  ⟨_, he.comp_tagged σ tag (maps · · |>.1) inj,
    fun k hk => by simpa only [maps k hk] using h _ (maps k hk).1.1⟩

theorem comp {S : κ → ℕ} {y : κ → ℝ} (h : Tracks P T x ε η) (σ : κ → ι)
    (maps : ∀ k, Q k → P (σ k) ∧ S k = T (σ k) ∧ y k = x (σ k))
    (inj : ∀ k k', Q k → Q k' → σ k = σ k' → k = k') : Tracks Q S y ε η := by
  simpa using h.comp_tagged (Q := Q) (S := S) (y := y) σ 0 (n := 1) (by simpa) (by simpa)

theorem congr {P' : ι → Prop} (h : Tracks P T x ε η)
    (same : ∀ i, P' i → P i ∧ S i = T i ∧ y i = x i) : Tracks P' S y ε η :=
  h.comp id same fun _ _ _ _ => id

/-- Entries that are exactly zero may be added. -/
theorem extend {P' : ι → Prop} (h : Tracks P T x ε η) (hη : 0 ≤ η)
    (zero : ∀ i, P' i → ¬P i → T i = lo_zero ∧ x i = 0) : Tracks P' T x ε η := by
  classical
  obtain ⟨e, he, h⟩ := h
  --> e : ι → ℝ;  he : EuclideanLE P e ε;  h : ∀ (i : ι), P i → Near (T i) (x i + e i) η
  refine ⟨fun i => if P i then e i else 0, he.mono le_rfl (by simp +contextual), fun i hi => ?_⟩
  --> i : ι;  hi : P' i  ⊢ Near (T i) (x i + (fun i => if P i then e i else 0) i) η
  by_cases hP : P i
  --> hP : P i
  · simpa [hP] using h i hP
  --> hP : ¬P i
  · simp [hP, zero i hi hP, Near, hη]

theorem add (hx : Tracks P T x ε η) (hy : Tracks P S y ε' η') :
    Tracks P (fun i => lo_sum 2 (T i + S i)) (fun i => x i + y i) (ε + ε') (η + η') :=
  have ⟨_, he, hx⟩ := hx
  have ⟨_, he', hy⟩ := hy
  ⟨_, he.add he', fun i hi => add_add_add_comm (x i) .. ▸ (hx i hi).add (hy i hi)⟩

theorem sum {T : ℕ → ι → ℕ} {x : ℕ → ι → ℝ} {ε η : ℕ → ℝ}
    (h : ∀ k < n, Tracks P (T k) (x k) (ε k) (η k)) :
    Tracks P (fun i => lo_sum n (∑ k ∈ range n, T k i)) (fun i => ∑ k ∈ range n, x k i)
      (∑ k ∈ range n, ε k) (∑ k ∈ range n, η k) := by
  choose! e he h using h
  --> e : ℕ → ι → ℝ;  he : ∀ k < n, EuclideanLE P (e k) (ε k)
  --> h : ∀ k < n, ∀ (i : ι), P i → Near (T k i) (x k i + e k i) (η k)
  exact ⟨_, .sum he, fun i hi => by simpa only [sum_add_distrib] using Near.sum (h · · i hi)⟩

/-- Multiplication by the integer `n - 2`. -/
theorem scale (h : Tracks P T x ε η) (n : ℕ) :
    Tracks P (fun i => lo_times (n * lo_one) (T i))
      (fun i => (n - 2) * x i) (|(n - 2 : ℝ)| * ε) (|(n - 2 : ℝ)| * η + 1 / lo_one) :=
  have ⟨_, he, h⟩ := h
  ⟨_, he.const_mul _, fun i hi => mul_add _ (x i) _ ▸ (h i hi).times (by simp [lo_value, lo_one])⟩

/-- In a table of `n` entries, the two parts of the error can be joined. -/
theorem absorb (h : Tracks P T x ε η) (hη : 0 ≤ η) (address : ι → ℕ) (lt : ∀ i, P i → address i < n)
    (inj : ∀ i j, P i → P j → address i = address j → i = j) : Tracks P T x (ε + √n * η) 0 := by
  obtain ⟨e, he, h⟩ := h
  --> e : ι → ℝ;  he : EuclideanLE P e ε;  h : ∀ (i : ι), P i → Near (T i) (x i + e i) η
  refine ⟨_, he.add (y := fun i => if T i < lo_invalid then lo_value (T i) - (x i + e i) else 0)
      (((euclideanLE_range (x := fun _ => η) n fun _ => le_rfl).comp address lt inj).mono
        (by simp [hη]) fun i hi _ => ⟨hi, ?_⟩),
    fun i _ valid => by simp [valid, ← add_assoc]⟩
  --> i : ι;  hi : P i;  x✝ : (if T i < lo_invalid then lo_value (T i) - (x i + e i) else 0) ≠ 0
  --> ⊢ |if T i < lo_invalid then lo_value (T i) - (x i + e i) else 0| ≤ |η|
  split_ifs with valid
  --> valid : T i < lo_invalid  ⊢ |lo_value (T i) - (x i + e i)| ≤ |η|
  · exact (h i hi valid).trans (le_abs_self η)
  --> valid : ¬T i < lo_invalid  ⊢ |0| ≤ |η|
  · simp

/-- If all the entries turn out to be valid, then `ε` bounds the norm of their errors. -/
theorem euclideanLE (h : Tracks P T x ε 0) (valid : ∀ i, P i → T i < lo_invalid) :
    EuclideanLE P (fun i => x i - lo_value (T i)) ε :=
  have ⟨_, he, h⟩ := h
  he.mono le_rfl fun i hi _ => ⟨hi, by simp [(h i hi).eq (valid i hi)]⟩

end Tracks

end Jellium.Cubic

end Jellium.Lower.Cubic.FixedPoint

section Jellium.Lower.Cubic.Slots

/-!
# The layout of the tables

Our arrays have six indices, which fill a small part of a cube. So each table is a list of boxes
of different sizes. Here we show that the checker finds its way from an address back to the indices.
After this file, we only need to know which indices a table has.

`Layout.py` says what the indices mean. The main statements are `IsLaidOut.ofAddress_address` and
`IsLaidOut.job_address`.
-/

open Numerics

noncomputable section

namespace Jellium.Cubic

/-- The copy `j` of the entry `k` of the row `r` of the box `(h, u, v)`. -/
@[ext] structure Slot where (h u v r k j : ℕ)

/-- The table of the stage `s` of the pass `p` has the slot `x`. -/
structure Slot.In (p s : ℕ) (x : Slot) : Prop where
  row : x.r < lo_rows p s x.h x.u x.v
  entry : x.k < lo_length p s x.h x.u x.v
  copy : x.j < lo_copies p s x.h x.u x.v
  /-- There is such a table. The last one, with `p = 6` and `s = 0`, holds the small matrices. -/
  table : s < 10 ∧ p * 10 + s ≤ 60 := by omega

/-- The assertions about the layout. -/
structure IsLaidOut : Prop where
  /-- The certificate is small enough for every index to fit into its digits. -/
  sizes : lo_d_order ≤ lo_order ∧ lo_order ≤ 24 ∧ lo_rank ≤ 40 ∧ lo_pair_rank ≤ 40 ∧
    lo_size 6 0 ≤ 2 ^ 23
  /-- The checker's bisection has found the box of each page. -/
  owner : ∀ w < 2, ∀ page < lo_start w lo_boxes,
    lo_start w (lo_owner w page) ≤ page ∧ page < lo_start w (lo_owner w page + 1)

namespace Slot

variable (p s : ℕ) (x : Slot)

/-- The number of the box, among those of all tables. -/
abbrev box : ℕ := lo_box p s x.h x.u x.v

/-- The length of the row. -/
abbrev length : ℕ := lo_length p s x.h x.u x.v

/-- The number of copies of each entry. -/
abbrev copies : ℕ := lo_copies p s x.h x.u x.v

/-- The position in the box. -/
def offset : ℕ := (x.r * x.length p s + x.k) * x.copies p s + x.j

/-- The position in the table. -/
abbrev address : ℕ := lo_address p s x.h x.u x.v x.r x.k x.j

/-- The slot at the position `i` of a table. -/
def ofAddress (i : ℕ) : Slot :=
  let x := lo_slot p s i
  ⟨lo_h x, lo_u x, lo_v x, lo_r x, lo_k x, lo_j x⟩

/-- The entries of a row are equally spaced, with their copies in between. -/
theorem address_eq :
    x.address p s = lo_address p s x.h x.u x.v x.r 0 0 + x.j + x.k * x.copies p s := by
  simp only [address, lo_address]
  --> ⊢ 32 * (lo_start 0 (lo_box p s x.h x.u x.v) - lo_base (p * 10 + s)) + ((x.r * lo_length p s x.h x.u x.v + x.k) * lo_copies p s x.h x.u x.v + x.j) = 32 * (lo_start 0 (lo_box p s x.h x.u x.v) - lo_base (p * 10 + s)) + ((x.r * lo_length p s x.h x.u x.v + 0) * lo_copies p s x.h x.u x.v + 0) + x.j + x.k * copies p s x
  ring

end Slot

variable {p s w b n : ℕ} {x : Slot}

theorem lo_start_succ (w b : ℕ) : lo_start w (b + 1) = lo_start w b + lo_pages w b := by
  rw [lo_start, ite_eq_right b.succ_ne_zero, Nat.add_sub_cancel]

theorem monotone_lo_start (w : ℕ) : Monotone (lo_start w) :=
  monotone_nat_of_le_succ fun b => by simp [lo_start_succ]

theorem mul_add_div_mod (h : b < n) (a : ℕ) : (a * n + b) / n = a ∧ (a * n + b) % n = b :=
  (Nat.div_mod_unique (by omega)).2 ⟨by ring, h⟩

theorem Slot.position_eq (p s : ℕ) (x : Slot) :
    32 * lo_base (p * 10 + s) + x.address p s = 32 * lo_start 0 (x.box p s) + x.offset p s := by
  have : lo_base (p * 10 + s) ≤ lo_start 0 (x.box p s) :=
    monotone_lo_start 0 (by unfold box lo_box; /-> ⊢ (p * 10 + s) * 500000 ≤ (((p * 10 + s) * 50 + x.h) * 100 + x.u) * 100 + x.v -/ omega)
  rw [address, lo_address, ← add_assoc, ← mul_add, Nat.add_sub_cancel' this, offset]

namespace IsLaidOut

variable (H : IsLaidOut)
include H

/-- The relations between the orders of truncation. -/
theorem orders :
    lo_top = 2 * lo_order ∧ lo_order ≤ lo_linear_order ∧ lo_linear_order ≤ lo_top ∧
    lo_top ≤ 48 := by
  obtain ⟨_, _, -⟩ := H.sizes
  --> left✝¹ : lo_d_order ≤ lo_order;  left✝ : lo_order ≤ 24
  unfold lo_top lo_linear_order
  --> ⊢ 2 * lo_order = 2 * lo_order ∧ lo_order ≤ lo_order + lo_d_order ∧ lo_order + lo_d_order ≤ 2 * lo_order ∧ 2 * lo_order ≤ 48
  omega

/-- No pass exceeds the top order. -/
theorem pass_order_le (p : ℕ) : lo_pass_order p ≤ lo_top ∧ lo_top ≤ 48 := by
  have := H.orders
  --> this : lo_top = 2 * lo_order ∧ lo_order ≤ lo_linear_order ∧ lo_linear_order ≤ lo_top ∧ lo_top ≤ 48
  unfold lo_pass_order
  --> ⊢ (if p = 3 ∨ p = 5 then lo_top else if p = 2 then lo_linear_order else lo_order) ≤ lo_top ∧ lo_top ≤ 48
  split_ifs <;> omega

/-- The number of a copy fits in six bits. -/
theorem copies_lt (p s : ℕ) (x : Slot) : x.copies p s < 64 := by
  have := H.pass_order_le p
  --> this : lo_pass_order p ≤ lo_top ∧ lo_top ≤ 48
  simp only [Slot.copies, lo_copies]
  repeat' apply iteInduction (motive := (· < 64)) <;> rintro -
  --> ⊢ 1 < 64
  all_goals omega

/-- Each index fits into its digits. -/
theorem bounds (hx : x.In p s) :
    x.h < 50 ∧ x.u < 100 ∧ x.v < 100 ∧ x.r < 100 ∧ x.length p s < 100 := by
  obtain ⟨row, entry, copy, -⟩ := hx
  --> row : x.r < lo_rows p s x.h x.u x.v;  entry : x.k < lo_length p s x.h x.u x.v
  --> copy : x.j < lo_copies p s x.h x.u x.v
  obtain rfl | hp := eq_or_ne p 6
  --> row : x.r < lo_rows 6 s x.h x.u x.v;  entry : x.k < lo_length 6 s x.h x.u x.v
  --> copy : x.j < lo_copies 6 s x.h x.u x.v
  --> ⊢ x.h < 50 ∧ x.u < 100 ∧ x.v < 100 ∧ x.r < 100 ∧ Slot.length 6 s x < 100
  · obtain ⟨-, -, _, _, -⟩ := H.sizes
    --> left✝¹ : lo_rank ≤ 40;  left✝ : lo_pair_rank ≤ 40
    have := H.orders
    --> this : lo_top = 2 * lo_order ∧ lo_order ≤ lo_linear_order ∧ lo_linear_order ≤ lo_top ∧ lo_top ≤ 48
    simp only [Slot.length, lo_rows, lo_length, ite_true, lo_height, lo_width] at row entry ⊢
    --> row : x.r < if x.h = 0 then min x.u x.v + 1 else if x.h = 1 then min (min x.u x.v + 1) (lo_top + 1 - max x.u x.v) else if x.h ≤ 3 then x.v / 2 + 1 else if x.h ≤ 5 then x.v + 1 else if x.h = 6 then lo_linear_order + 1 - x.v else if x.h ≤ 8 then lo_top + 1 else if x.h = 9 then x.v - x.u else lo_top + 1 - x.u - x.v / 2
    --> ⊢ (long)
    grind (splits := 20) only [= max_def, = min_def]
  --> hp : p ≠ 6
  · have := H.pass_order_le p
    --> this : lo_pass_order p ≤ lo_top ∧ lo_top ≤ 48
    have : 2 * x.h + x.u + x.v ≤ 2 * lo_pass_order p := by
      contrapose! copy
      --> copy : 2 * lo_pass_order p < 2 * x.h + x.u + x.v  ⊢ lo_copies p s x.h x.u x.v ≤ x.j
      rw [lo_copies, ite_eq_right hp, ite_eq_left (.inl (by split_ifs <;> omega))]
      --> ⊢ 0 ≤ x.j
      exact zero_le
    simp only [Slot.length, lo_rows, lo_length, ite_eq_right hp] at row ⊢
    --> row : x.r < if s = 1 ∨ s = 7 then x.v / 2 + 1 else if s = 2 ∨ s = 6 then x.u / 2 + 1 else x.h + 1
    --> ⊢ x.h < 50 ∧ x.u < 100 ∧ x.v < 100 ∧ x.r < 100 ∧ (if s = 1 ∨ s = 7 then x.u / 2 + 1 else if s = 2 ∨ s = 6 ∨ s = 5 ∧ p = 3 then x.v / 2 + 1 else if s = 3 ∨ s = 4 then x.h + 1 else if s = 5 then x.v + 1 else if s = 8 then min x.u x.v + 1 else min (min x.u x.v + 1) (lo_pass_order p + 1 - x.h - max x.u x.v)) < 100
    exact ⟨by omega, by omega, by omega, by split_ifs at row <;> omega, by split_ifs <;> omega⟩

/-- The digits of the number of a box are its indices. -/
theorem box_digits (hx : x.In p s) :
    x.box p s / 5000000 = p ∧ x.box p s / 500000 % 10 = s ∧
    x.box p s / 10000 % 50 = x.h ∧ x.box p s / 100 % 100 = x.u ∧ x.box p s % 100 = x.v := by
  obtain ⟨h, u, v, -⟩ := H.bounds hx
  --> h : x.h < 50;  u : x.u < 100;  v : x.v < 100
  change _ / (100 * 100 * 50 * 10) = p ∧ _ / (100 * 100 * 50) % 10 = s ∧
    _ / (100 * 100) % 50 = _ ∧ _
  --> ⊢ Slot.box p s x / (100 * 100 * 50 * 10) = p ∧ Slot.box p s x / (100 * 100 * 50) % 10 = s ∧ Slot.box p s x / (100 * 100) % 50 = x.h ∧ …
  simp only [Slot.box, lo_box, ← Nat.div_div_eq_div_mul, mul_add_div_mod, h, u, v, hx.table,
    and_self]

theorem box_lt (hx : x.In p s) : x.box p s < (p * 10 + s + 1) * 500000 := by
  have := H.bounds hx
  --> this : x.h < 50 ∧ x.u < 100 ∧ x.v < 100 ∧ x.r < 100 ∧ Slot.length p s x < 100
  unfold Slot.box lo_box
  --> ⊢ (((p * 10 + s) * 50 + x.h) * 100 + x.u) * 100 + x.v < (p * 10 + s + 1) * 500000
  omega

/-- A box has enough pages, in the list of all copies and in that of the first ones. -/
theorem lt_pages (hx : x.In p s) :
    x.offset p s < 32 * lo_pages 0 (x.box p s) ∧
    x.r * x.length p s + x.k < 32 * lo_pages 1 (x.box p s) := by
  have entry := Nat.mul_add_lt_mul_of_lt_of_lt hx.row hx.entry
  --> entry : lo_length p s x.h x.u x.v * x.r + x.k < lo_rows p s x.h x.u x.v * lo_length p s x.h x.u x.v
  have copy := Nat.mul_add_lt_mul_of_lt_of_lt (mul_comm _ x.r ▸ entry) hx.copy
  --> copy : lo_copies p s x.h x.u x.v * (x.r * lo_length p s x.h x.u x.v + x.k) + x.j < lo_rows p s x.h x.u x.v * lo_length p s x.h x.u x.v * lo_copies p s x.h x.u x.v
  simp only [lo_pages, lo_box_rows, lo_box_length, lo_box_copies, H.box_digits hx,
    ite_eq_right (Nat.ne_zero_of_lt hx.copy), Slot.offset]
  --> ⊢ (x.r * Slot.length p s x + x.k) * Slot.copies p s x + x.j < 32 * (((lo_rows p s x.h x.u x.v * lo_length p s x.h x.u x.v * if True then lo_copies p s x.h x.u x.v else 1) + 31) / 32) ∧ x.r * Slot.length p s x + x.k < 32 * (((lo_rows p s x.h x.u x.v * lo_length p s x.h x.u x.v * if 1 = 0 then lo_copies p s x.h x.u x.v else 1) + 31) / 32)
  grind only

/-- Each page of a box leads back to that box. -/
theorem owner_eq (hx : x.In p s) (hn : n < 32 * lo_pages w (x.box p s)) (hw : w < 2 := by decide) :
    lo_owner w ((32 * lo_start w (x.box p s) + n) / 32) = x.box p s := by
  have last : x.box p s + 1 ≤ lo_boxes :=
    (H.box_lt hx).trans_le (by have := hx.table; unfold lo_boxes lo_box; /-> this : s < 10 ∧ p * 10 + s ≤ 60  ⊢ (p * 10 + s + 1) * 500000 ≤ (((6 * 10 + 1) * 50 + 0) * 100 + 0) * 100 + 0 -/ omega)
  have lt : (32 * lo_start w (x.box p s) + n) / 32 < lo_start w (x.box p s + 1) := by
    rw [lo_start_succ]
    --> ⊢ (32 * lo_start w (Slot.box p s x) + n) / 32 < lo_start w (Slot.box p s x) + lo_pages w (Slot.box p s x)
    omega
  obtain ⟨above, below⟩ := H.owner w hw _ (lt.trans_le (monotone_lo_start w last))
  --> above : lo_start w (lo_owner w ((32 * lo_start w (Slot.box p s x) + n) / 32)) ≤ (32 * lo_start w (Slot.box p s x) + n) / 32
  --> below : (32 * lo_start w (Slot.box p s x) + n) / 32 < lo_start w (lo_owner w ((32 * lo_start w (Slot.box p s x) + n) / 32) + 1)
  apply le_antisymm <;> exact Nat.le_of_lt_add_one ((monotone_lo_start w).reflect_lt (by omega))

/-- Every slot lies inside its table. -/
theorem address_lt (hx : x.In p s) : x.address p s < lo_size p s := by
  have : lo_start 0 (x.box p s + 1) ≤ lo_base (p * 10 + s + 1) := monotone_lo_start 0 (H.box_lt hx)
  rw [lo_start_succ] at this
  --> this : lo_start 0 (Slot.box p s x) + lo_pages 0 (Slot.box p s x) ≤ lo_base (p * 10 + s + 1)
  have := x.position_eq p s
  --> this : 32 * lo_base (p * 10 + s) + Slot.address p s x = 32 * lo_start 0 (Slot.box p s x) + Slot.offset p s x
  have := H.lt_pages hx
  --> this : Slot.offset p s x < 32 * lo_pages 0 (Slot.box p s x) ∧ x.r * Slot.length p s x + x.k < 32 * lo_pages 1 (Slot.box p s x)
  unfold lo_size
  --> ⊢ Slot.address p s x < 32 * (lo_base (p * 10 + s + 1) - lo_base (p * 10 + s))
  omega

/-- A slot can be recovered from its address. -/
theorem ofAddress_address (hx : x.In p s) : .ofAddress p s (x.address p s) = x := by
  have : lo_slot p s (x.address p s) = ((x.box p s * 100 + x.r) * 100 + x.k) * 100 + x.j := by
    simp only [lo_slot, x.position_eq, H.owner_eq hx (H.lt_pages hx).1, Nat.add_sub_cancel_left,
      lo_box_rows, lo_box_length, lo_box_copies, H.box_digits hx]
    --> ⊢ ((Slot.box p s x * 100 + min (Slot.offset p s x / lo_copies p s x.h x.u x.v / lo_length p s x.h x.u x.v) (lo_rows p s x.h x.u x.v - 1)) * 100 + Slot.offset p s x / lo_copies p s x.h x.u x.v % lo_length p s x.h x.u x.v) * 100 + Slot.offset p s x % lo_copies p s x.h x.u x.v = …
    simp only [Slot.offset, mul_add_div_mod, hx.copy, hx.entry,
      min_eq_left (Nat.le_sub_one_of_lt hx.row)]
  obtain ⟨-, -, -, r, length⟩ := H.bounds hx
  --> r : x.r < 100;  length : Slot.length p s x < 100
  have k := hx.entry.trans length
  --> k : x.k < 100
  have j := hx.copy.trans (H.copies_lt p s x)
  --> j : x.j < 64
  obtain ⟨-, -, h, u, v⟩ := H.box_digits hx
  --> h : Slot.box p s x / 10000 % 50 = x.h;  u : Slot.box p s x / 100 % 100 = x.u
  --> v : Slot.box p s x % 100 = x.v
  ext <;> simp only [Slot.ofAddress, this, lo_h, lo_u, lo_v, lo_r, lo_k, lo_j] <;> omega

/-- The tables of pages and plans only save time. The job at an address is that of its slot's route,
shifted to its copy. -/
theorem job_address (hx : x.In p (s + 1)) :
    lo_job p s (x.address p (s + 1)) =
      let job := lo_route p s x.h x.u x.v x.r x.k
      if x.j < lo_step job then job + x.j * 2 ^ 36 else 0 := by
  have position := x.position_eq p (s + 1)
  --> position : 32 * lo_base (p * 10 + (s + 1)) + Slot.address p (s + 1) x = 32 * lo_start 0 (Slot.box p (s + 1) x) + Slot.offset p (s + 1) x
  have page : lo_base (p * 10 + (s + 1)) + x.address p (s + 1) / 32 =
      (32 * lo_start 0 (x.box p (s + 1)) + x.offset p (s + 1)) / 32 := by omega
  have offset (a : ℕ) :
      a + 32 * ((32 * lo_start 0 (x.box p (s + 1)) + x.offset p (s + 1)) / 32 -
            lo_start 0 (x.box p (s + 1))) +
          x.address p (s + 1) % 32 =
        a + x.offset p (s + 1) := by omega
  simp only [lo_job, page, lo_page, H.owner_eq hx (H.lt_pages hx).1, lo_box_copies, H.box_digits hx,
    mul_add_div_mod (H.copies_lt p (s + 1) x), offset]
  rw [Slot.offset, ← add_assoc, ← add_mul]
  simp only [mul_add_div_mod, hx.copy, hx.entry, hx.row, lo_plan, H.owner_eq hx (H.lt_pages hx).2,
    Nat.add_sub_cancel_left, lo_box_rows, lo_box_length, H.box_digits hx, s.succ_pos, and_self,
    ite_true, Nat.add_sub_cancel, Nat.reducePow]

end IsLaidOut

end Jellium.Cubic

end

end Jellium.Lower.Cubic.Slots

section Jellium.Lower.Cubic.Entries

/-!
# The matrices

The checker computes the entries of all the small matrices in ball arithmetic, bounds their norms,
and rounds them to fixed point. Here we identify the entries, and follow the errors through a
product with the rounded matrices (`Tracks.dot`).

`Matrices.py` lists the kinds of matrices, and their two parameters `a` and `b`.
-/

open Finset Numerics Jellium.Oscillator
open scoped Shortcuts

noncomputable section

namespace Jellium.Cubic

/-- The assertions about the matrices. -/
structure HasMatrices : Prop extends IsLaidOut where
  /-- The weights don't vanish, and the nodes have different squares, so that we can interpolate. -/
  nodes : ∀ j < lo_top + 1, lo_node_weight j ≠ 0 ∧ ∀ i < j, lo_node i ^ 2 ≠ lo_node j ^ 2
  /-- A matrix is orthogonal, or the checker has bounded its norm. -/
  gains : ∀ b < 100, ∀ a < 100, ∀ kind < 50, 2 ≤ kind ∧ kind ≤ 4 ∨
    psd (lo_width kind a b)
      fun j k => (if j = k then lo_gain kind ^ 2 else 0) - lo_gram kind a b j k
  /-- `lo_term_error` covers the rounding of an entry, and that of a product with it. -/
  rounded : ∀ i < lo_size 6 0,
    |lo_value (lo_rounded i) - lo_exact i| + 1 / lo_one ≤ lo_term_error (lo_h (lo_slot 6 0 i))

/-! ### The entries -/

theorem lo_cosine_sq_add (a : ℕ) : lo_cosine a ^ 2 + lo_sine a ^ 2 = 1 := …  -- left out, as it's much like another proof

/-- The checker finds Gaunt's coefficients by a recurrence, which is right as far as we need
them. -/
theorem lo_gaunt_eq {l₀ l₁ l₂ : ℕ} (h : l₀ + l₁ + l₂ ≤ 2 * lo_top) (m : ℕ) :
    lo_gaunt l₀ l₁ l₂ m = gaunt l₀ l₁ l₂ 0 m m := by
  have zero {l₀ l₁} (h : l₀ + l₂ < l₁) : lo_gaunt l₀ l₁ l₂ m = 0 := by
    rw [lo_gaunt, ite_eq_left (.inl h)]
  induction l₀ using Nat.case_strong_induction_on generalizing l₁ with
  | hz =>
    --> h : 0 + l₁ + l₂ ≤ 2 * lo_top  ⊢ lo_gaunt 0 l₁ l₂ m = gaunt 0 l₁ l₂ 0 ↑m ↑m
    rw [lo_gaunt, ite_eq_left rfl, gaunt_zero]
    --> ⊢ (if 0 + l₂ < l₁ ∨ 2 * lo_top < 0 + l₁ + l₂ then 0 else if m ≤ l₁ ∧ l₁ = l₂ then 1 else 0) = if (↑m).natAbs ≤ l₁ ∧ l₁ = l₂ ∧ ↑m = ↑m then 1 else 0
    grind only
  | hi l₀ ih =>
    --> ih : ∀ m_1 ≤ l₀, ∀ {l₁ : ℕ}, m_1 + l₁ + l₂ ≤ 2 * lo_top → lo_gaunt m_1 l₁ l₂ m = gaunt m_1 l₁ l₂ 0 ↑m ↑m
    --> h : l₀ + 1 + l₁ + l₂ ≤ 2 * lo_top  ⊢ lo_gaunt (l₀ + 1) l₁ l₂ m = gaunt (l₀ + 1) l₁ l₂ 0 ↑m ↑m
    simp (disch := omega) only [gaunt_succ, ← ih]
    --> ⊢ lo_gaunt (l₀ + 1) l₁ l₂ m = (dipoleElement (l₁ + 1) (↑m).natAbs * lo_gaunt l₀ (l₁ + 1) l₂ m + dipoleElement l₁ (↑m).natAbs * lo_gaunt l₀ (l₁ - 1) l₂ m - dipoleElement l₀ 0 * lo_gaunt (l₀ - 1) l₁ l₂ m) / dipoleElement (l₀ + 1) 0
    by_cases far : l₀ + 1 + l₂ < l₁
    --> far : l₀ + 1 + l₂ < l₁
    · simp (disch := omega) [zero]
    --> far : ¬l₀ + 1 + l₂ < l₁
    · rw [lo_gaunt, ite_eq_right (by omega), ite_eq_right (by omega)]
      --> ⊢ (lo_dipole (l₁ + 1) m * lo_gaunt (l₀ + 1 - 1) (l₁ + 1) l₂ m + lo_dipole l₁ m * lo_gaunt (l₀ + 1 - 1) (l₁ - 1) l₂ m - lo_dipole (l₀ + 1 - 1) 0 * lo_gaunt (l₀ + 1 - 1 - 1) l₁ l₂ m) / lo_dipole (l₀ + 1) 0 = …
      rfl

/-- The checker computes the Clebsch-Gordan coefficients. -/
theorem lo_coupling_eq {l₁ l₂ i : ℕ} (h : max l₁ l₂ + i ≤ lo_top) (m : ℕ) :
    lo_coupling (lo_partner l₁ l₂ i) l₁ l₂ m = clebschGordan (thirdDegree l₁ l₂ i) l₁ l₂ m := by
  have : lo_partner l₁ l₂ i + l₁ + l₂ ≤ 2 * lo_top := by unfold lo_partner; /-> ⊢ max l₁ l₂ - min l₁ l₂ + 2 * i + l₁ + l₂ ≤ 2 * lo_top -/ omega
  simp only [lo_coupling, lo_gaunt_norm, lo_gaunt_eq this, clebschGordan_eq]
  --> ⊢ gaunt (lo_partner l₁ l₂ i) l₁ l₂ 0 ↑m ↑m / √(∑ x ∈ range (min l₁ l₂ + 1), ↑(lo_degeneracy x) * gaunt (lo_partner l₁ l₂ i) l₁ l₂ 0 ↑x ↑x ^ 2) = gaunt (thirdDegree l₁ l₂ i) l₁ l₂ 0 ↑m ↑m / √(∑ k ∈ range (min l₁ l₂ + 1), ↑(degeneracy k) * gaunt (thirdDegree l₁ l₂ i) l₁ l₂ 0 ↑k ↑k ^ 2)
  rfl

/-- The checker computes the matrices of multiplication by a radial polynomial. -/
theorem lo_times_d_eq (r : ℕ) :
    lo_times_d r = productMatrix lo_d_order (lo_d_power r) (3 / 4) (1 / 2) := by
  unfold productMatrix
  --> ⊢ lo_times_d r = fun l n k => ((1 / 2) ^ l * ∑ i ∈ range (lo_d_order + 1), ∑ j ∈ range (k + 1), lo_d_power r i * (3 / 4) ^ i * (laguerre k l j * ((1 / 2) ^ 2) ^ j) * overlap n l (l + (i + j))) * gauss 0
  rw [show (1 / 2 : ℝ) ^ 2 = 1 / 4 by norm_num]
  --> ⊢ lo_times_d r = fun l n k => ((1 / 2) ^ l * ∑ i ∈ range (lo_d_order + 1), ∑ j ∈ range (k + 1), lo_d_power r i * (3 / 4) ^ i * (laguerre k l j * (1 / 4) ^ j) * overlap n l (l + (i + j))) * gauss 0
  rfl

/-- The checker's weights for interpolation are the coefficients of Lagrange's polynomials, for the
squares of the nodes. -/
theorem lo_lagrange_eq (j count k : ℕ) :
    lo_lagrange j count k = (Lagrange.basis (range count) (lo_node · ^ 2) j).coeff k := by
  induction count generalizing k with
  --> ⊢ lo_lagrange j 0 k = (Lagrange.basis (range 0) (fun x => lo_node x ^ 2) j).coeff k
  | zero => rw [lo_lagrange]; /-> ⊢ (if 0 = 0 then if k = 0 then 1 else 0 else if 0 - 1 = j then lo_lagrange j (0 - 1) k else ((if k = 0 then 0 else lo_lagrange j (0 - 1) (k - 1)) - lo_node (0 - 1) ^ 2 * lo_lagrange j (0 - 1) k) / (lo_node j ^ 2 - lo_node (0 - 1) ^ 2)) = … -/ simp [Polynomial.coeff_one]
  | succ n ih =>
    --> n : ℕ
    --> ih : ∀ (k : ℕ), lo_lagrange j n k = (Lagrange.basis (range n) (fun x => lo_node x ^ 2) j).coeff k
    --> ⊢ lo_lagrange j (n + 1) k = (Lagrange.basis (range (n + 1)) (fun x => lo_node x ^ 2) j).coeff k
    rw [lo_lagrange, ite_eq_right n.succ_ne_zero, range_add_one]
    --> ⊢ (if n + 1 - 1 = j then lo_lagrange j (n + 1 - 1) k else ((if k = 0 then 0 else lo_lagrange j (n + 1 - 1) (k - 1)) - lo_node (n + 1 - 1) ^ 2 * lo_lagrange j (n + 1 - 1) k) / (lo_node j ^ 2 - lo_node (n + 1 - 1) ^ 2)) = (Lagrange.basis (insert n (range n)) (fun x => lo_node x ^ 2) j).coeff k
    simp only [Nat.add_sub_cancel, ih, Lagrange.basis]
    obtain rfl | h := eq_or_ne n j
    --> ih : ∀ (k : ℕ), lo_lagrange n n k = (Lagrange.basis (range n) (fun x => lo_node x ^ 2) n).coeff k
    --> ⊢ (long)
    · rw [ite_eq_left rfl, erase_insert_eq_erase]
    --> h : n ≠ j  ⊢ (long)
    rw [ite_eq_right h, erase_insert_of_ne h, prod_insert (by simp), Lagrange.basisDivisor,
      mul_assoc, Polynomial.coeff_C_mul, sub_mul, Polynomial.coeff_sub, Polynomial.coeff_C_mul,
      inv_mul_eq_div]
    cases k <;> simp

/-- The checker computes the weights of Lagrange interpolation. -/
theorem lo_interpolation_eq : lo_interpolation = interpolation lo_node := by
  unfold lo_interpolation
  --> ⊢ (fun half count n j => (∑ k ∈ range count, lo_lagrange j count k * lo_overlap n (2 * half) (half + k)) / lo_gauss (lo_node j ^ 2)) = interpolation lo_node
  simp only [lo_lagrange_eq]
  --> ⊢ (fun half count n j => (∑ x ∈ range count, (Lagrange.basis (range count) (fun x => lo_node x ^ 2) j).coeff x * lo_overlap n (2 * half) (half + x)) / lo_gauss (lo_node j ^ 2)) = interpolation lo_node
  rfl

/-! ### Their norms and their rounding -/

variable {kind a b i k n : ℕ}

theorem lo_gain_nonneg (kind : ℕ) : 0 ≤ lo_gain kind := by unfold lo_gain; /-> ⊢ 0 ≤ if 2 ≤ kind ∧ kind ≤ 4 then 1 else |lo_matrix_norm kind| -/ positivity

theorem lo_term_error_nonneg (kind : ℕ) : 0 ≤ lo_term_error kind := by
  unfold lo_term_error
  --> ⊢ 0 ≤ (↑(lo_tolerance kind) + 1.02) / ↑lo_one
  positivity

theorem opNormLE_of_isOrthogonal {A : ℕ → ℕ → ℝ} (h : IsOrthogonal n A) (P : Prop) [Decidable P] :
    OpNormLE n (if P then n else 0) A 1 :=
  .mono (n := n) (fun x => by simpa [sq] using (h.sum_mul x x).le) le_rfl (by split_ifs <;> simp)

theorem matrix_in (hi : i < lo_height kind a b) (hk : k < lo_width kind a b) :
    Slot.In 6 0 ⟨kind, a, b, i, k, 0⟩ :=
  { row := hi, entry := hk, copy := Nat.one_pos }

theorem lo_row_add (kind a b i k : ℕ) :
    lo_row kind a b i + k = Slot.address 6 0 ⟨kind, a, b, i, k, 0⟩ := by
  simp [Slot.address_eq, lo_row, lo_copies]

namespace HasMatrices

variable (H : HasMatrices)
include H

/-- The checker's list of balls holds the entries of the matrices. -/
theorem exact_eq (hi : i < lo_height kind a b) (hk : k < lo_width kind a b) :
    lo_exact (lo_row kind a b i + k) = lo_matrix kind a b i k := by
  simp only [lo_row_add, lo_exact, Slot.mk.inj (H.ofAddress_address (matrix_in hi hk))]

theorem rounded_near (hi : i < lo_height kind a b) (hk : k < lo_width kind a b) :
    |lo_value (lo_rounded (lo_row kind a b i + k)) - lo_matrix kind a b i k| + 1 / lo_one ≤
      lo_term_error kind := by
  have := H.rounded _ (H.address_lt (matrix_in hi hk))
  --> this : |lo_value (lo_rounded (Slot.address 6 0 { h := kind, u := a, v := b, r := i, k := k, j := 0 })) - lo_exact (Slot.address 6 0 { h := kind, u := a, v := b, r := i, k := k, j := 0 })| + 1 / ↑lo_one ≤ lo_term_error (lo_h (lo_slot 6 0 (Slot.address 6 0 { h := kind, u := a, v := b, r := i, k := k, j := 0 })))
  rwa [(Slot.mk.inj (H.ofAddress_address (matrix_in hi hk))).1, ← lo_row_add,
    H.exact_eq hi hk] at this

/-- No matrix of a given kind stretches a vector, and so its error, by more than `lo_gain`. -/
theorem opNormLE (kind a b : ℕ) :
    OpNormLE (lo_height kind a b) (lo_width kind a b) (lo_matrix kind a b) (lo_gain kind) := by
  obtain hi | hi := (lo_height kind a b).eq_zero_or_pos
  --> hi : lo_height kind a b = 0
  · exact fun x => by rw [hi, sum_range_zero]; /-> x : ℕ → ℝ  ⊢ 0 ≤ lo_gain kind ^ 2 * ∑ k ∈ range (lo_width kind a b), x k ^ 2 -/ positivity
  --> hi : lo_height kind a b > 0
  obtain hk | hk := (lo_width kind a b).eq_zero_or_pos
  --> hk : lo_width kind a b = 0
  · simp [OpNormLE, hk]
  --> hk : lo_width kind a b > 0
  obtain ⟨hkind, ha, hb, -⟩ := H.bounds (matrix_in hi hk)
  -- The brackets and the whole splitters are orthogonal. For the others, `lo_gain ^ 2 - Aᵀ A` is
  -- positive semidefinite.
  --> hkind : { h := kind, u := a, v := b, r := 0, k := 0, j := 0 }.h < 50
  --> ha : { h := kind, u := a, v := b, r := 0, k := 0, j := 0 }.u < 100
  --> hb : { h := kind, u := a, v := b, r := 0, k := 0, j := 0 }.v < 100
  obtain ⟨_, _⟩ | psd := H.gains b hb a ha kind hkind
  --> left✝ : 2 ≤ kind;  right✝ : kind ≤ 4
  · obtain rfl | rfl | rfl : kind = 2 ∨ kind = 3 ∨ kind = 4 := by omega
    --> ⊢ OpNormLE (lo_height 2 a b) (lo_width 2 a b) (lo_matrix 2 a b) (lo_gain 2)
    · exact opNormLE_of_isOrthogonal (isOrthogonal_bracket a b).transpose (2 * a + b ≤ _)
    --> ⊢ OpNormLE (lo_height 3 a b) (lo_width 3 a b) (lo_matrix 3 a b) (lo_gain 3)
    · exact opNormLE_of_isOrthogonal (isOrthogonal_bracket a b) (2 * a + b ≤ _)
    --> ⊢ OpNormLE (lo_height 4 a b) (lo_width 4 a b) (lo_matrix 4 a b) (lo_gain 4)
    · exact opNormLE_of_isOrthogonal (isOrthogonal_beamSplitter (lo_cosine_sq_add a) b) (_ ∨ _)
  --> psd : Numerics.psd (lo_width kind a b) fun j k => (if j = k then lo_gain kind ^ 2 else 0) - lo_gram kind a b j k
  refine fun x => sub_nonneg.1 ((psd x).trans_eq ?_)
  --> x : ℕ → ℝ
  --> ⊢ ∑ i ∈ range (lo_width kind a b), ∑ j ∈ range (lo_width kind a b), x i * (fun j k => (if j = k then lo_gain kind ^ 2 else 0) - lo_gram kind a b j k) i j * x j = lo_gain kind ^ 2 * ∑ k ∈ range (lo_width kind a b), x k ^ 2 - ∑ i ∈ range (lo_height kind a b), (∑ k ∈ range (lo_width kind a b), lo_matrix kind a b i k * x k) ^ 2
  have row (i) : lo_row kind a b 0 + i * lo_width kind a b = lo_row kind a b i := by
    simp [lo_row, lo_address, lo_length, lo_copies]
  simp only [mul_sub, sub_mul, sum_sub_distrib, lo_gram, row, sq, mul_sum, sum_mul]
  refine congrArg₂ _ (sum_congr rfl fun j hj => by simp [hj]; ring) <| sum_comm_cycle.trans <|
    sum_congr rfl fun i hi => sum_congr rfl fun j hj => sum_congr rfl fun k hk => ?_
  --> i : ℕ;  hi : i ∈ range (lo_height kind a b);  j : ℕ;  hj : j ∈ range (lo_width kind a b);  k : ℕ
  --> hk : k ∈ range (lo_width kind a b)
  --> ⊢ x j * (lo_exact (lo_row kind a b i + j) * lo_exact (lo_row kind a b i + k)) * x k = lo_matrix kind a b i k * x k * (lo_matrix kind a b i j * x j)
  rw [mem_range] at hi hj hk
  --> hi : i < lo_height kind a b;  hj : j < lo_width kind a b;  hk : k < lo_width kind a b
  rw [H.exact_eq hi hj, H.exact_eq hi hk]
  --> ⊢ x j * (lo_matrix kind a b i j * lo_matrix kind a b i k) * x k = …
  ring

/-- The nodes have different squares. -/
theorem injOn_node (h : n ≤ lo_top + 1) : Set.InjOn (lo_node · ^ 2) (range n) :=
  fun i hi j hj same => le_antisymm (not_lt.1 fun lt => (H.nodes i (by grind)).2 j lt same.symm)
    (not_lt.1 fun lt => (H.nodes j (by grind)).2 i lt same)

end HasMatrices

/-- The product of the vector `T` with the row of a matrix that starts at the address `row`. -/
def dot (count row : ℕ) (T : ℕ → ℕ) : ℕ :=
  lo_sum count (∑ k ∈ range count, lo_times (lo_rounded (row + k)) (T k))

@[simp] theorem dot_zero (row : ℕ) (T : ℕ → ℕ) : dot 0 row T = lo_zero := by
  simp [dot, lo_sum, lo_invalid]

/-- **A matrix acts on each row of a table.** It multiplies the old errors by its norm, and adds one
rounding error for each of the at most `n` terms of an entry. -/
theorem Tracks.dot {ι : Type*} {P : ι → Prop} {count : ι → ℕ} {T : ι × ℕ → ℕ} {x : ι × ℕ → ℝ}
    {ε : ℝ} (h : Tracks (fun i => P i.1 ∧ i.2 < count i.1) T x ε 0) (H : HasMatrices) (a b : ι → ℕ)
    (fits : ∀ i, P i → count i ≤ lo_width kind (a i) (b i) ∧ count i ≤ n) :
    Tracks (fun i : ι × ℕ => P i.1 ∧ i.2 < lo_height kind (a i.1) (b i.1))
      (fun i => dot (count i.1) (lo_row kind (a i.1) (b i.1) i.2) fun k => T (i.1, k))
      (fun i => ∑ k ∈ range (count i.1), lo_matrix kind (a i.1) (b i.1) i.2 k * x (i.1, k))
      (lo_gain kind * ε) (n * lo_term_error kind) := by
  obtain ⟨e, he, near⟩ := h
  --> e : ι × ℕ → ℝ;  he : EuclideanLE (fun i => P i.1 ∧ i.2 < count i.1) e ε
  --> near : ∀ (i : ι × ℕ), (fun i => P i.1 ∧ i.2 < count i.1) i → Near (T i) (x i + e i) 0
  refine ⟨_, he.rows (lo_gain_nonneg kind) fun i hi => (H.opNormLE _ _ _).mono le_rfl (fits i hi).1,
    fun i ⟨hi, height⟩ => ?_⟩
  --> i : ι × ℕ;  x✝ : (fun i => P i.1 ∧ i.2 < lo_height kind (a i.1) (b i.1)) i;  hi : P i.1
  --> height : i.2 < lo_height kind (a i.1) (b i.1)
  --> ⊢ Near (… i) (… i + ∑ k ∈ range (count i.1), lo_matrix kind (a i.1) (b i.1) i.2 k * e (i.1, k)) (↑n * lo_term_error kind)
  simp only [← sum_add_distrib, ← mul_add]
  --> ⊢ Near (Cubic.dot (count i.1) (lo_row kind (a i.1) (b i.1) i.2) fun k => T (i.1, k)) (∑ x_1 ∈ range (count i.1), lo_matrix kind (a i.1) (b i.1) i.2 x_1 * (x (i.1, x_1) + e (i.1, x_1))) (↑n * lo_term_error kind)
  refine (Near.sum fun k hk =>
    (near (i.1, k) ⟨hi, hk⟩).times (H.rounded_near height (hk.trans_le (fits _ hi).1))).mono ?_
  --> ⊢ ∑ k ∈ range (count i.1), (|lo_matrix kind (a i.1) (b i.1) i.2 k| * 0 + lo_term_error kind) ≤ ↑n * lo_term_error kind
  simpa using mul_le_mul_of_nonneg_right (Nat.cast_le.2 (fits _ hi).2) (lo_term_error_nonneg kind)

end Jellium.Cubic

end

end Jellium.Lower.Cubic.Entries

section Jellium.Lower.Cubic.Stages

/-!
# One stage of a pass

A stage multiplies each row of a table by a matrix, and then regroups the entries into new rows.
It does so for any array, and its effect on the errors is `lo_after`.

The regrouping (`route`) lets the index on which the next matrix acts run along the rows. The main
statement is `Stores.advance`.
-/

open Finset Numerics
open scoped Shortcuts

noncomputable section

namespace Jellium.Cubic

variable {p s : ℕ} {x y : Slot}

/-- The slot `x` of the stage `s + 1` holds this entry of the product of the matrices with the rows
of the stage `s`. -/
def route (p s : ℕ) (x : Slot) : Slot :=
  let ⟨h, u, v, r, k, j⟩ := x
  let m := max k r - min k r
  let a₁ := min k r
  let a₂ := h - max k r
  if s = 0 then ⟨k + r, h + (u - 2 * k), h + (v - 2 * r), k, h, j⟩
  else if s = 2 then
    if p = 3 ∧ 2 * a₂ + v < 2 * a₁ + u then ⟨m, 2 * a₂ + v, 2 * a₁ + u, a₂, a₁, j⟩
    else ⟨m, 2 * a₁ + u, 2 * a₂ + v, a₁, a₂, j⟩
  else if s = 4 then ⟨h + u / 2, k, v - k, r + u / 2, r, j⟩
  else if s = 5 then ⟨r + k, 2 * h, u - 2 * r + (v - 2 * k), r, u - 2 * r, j⟩
  else if s = 7 then ⟨k, 2 * r + u - k, 2 * (h - r) + v - k, h - r, r, j⟩
  else if s = 8 then ⟨h, u, v, r, k, j⟩ else ⟨h, u, v, k, r, j⟩

/-- `F`, applied to the kind and the two parameters of the matrix that acts on the box of `y`. -/
abbrev ofMatrix {α : Type} (F : ℕ → ℕ → ℕ → α) (p s : ℕ) (y : Slot) : α :=
  F (lo_kind p s) (lo_matrix_a p s y.h y.u) (lo_matrix_b s y.h y.u y.v)

/-- The product of the matrices with the rows of the array `z`. -/
def transform (p s : ℕ) (z : Slot → ℝ) (y : Slot) : ℝ :=
  ∑ k ∈ range (y.length p s), ofMatrix lo_matrix p s y y.k k * z { y with k }

/-- The table of the stage `s + 1`, as the checker computes it from the table `T` of the stage
`s`. -/
def advance (p s : ℕ) (T : ℕ → ℕ) (i : ℕ) : ℕ :=
  let job := lo_job p s i
  dot (lo_count job) (lo_left job) fun k => T (lo_right job + k * lo_step job)

/-- The table `T` of the stage `s` stands for the array `z`, with errors of norm `ε`. -/
abbrev Stores (p s : ℕ) (T : ℕ → ℕ) (z : Slot → ℝ) (ε : ℝ) : Prop :=
  Tracks (Slot.In p s) (fun x => T (x.address p s)) z ε 0

/-- A table that is filled slot by slot. -/
theorem Tracks.stores {T : Slot → ℕ} {z : Slot → ℝ} {ε η : ℝ} (h : Tracks (Slot.In p s) T z ε η)
    (H : IsLaidOut) (hη : 0 ≤ η) :
    Stores p s (fun i => T (.ofAddress p s i)) z (ε + √(lo_size p s) * η) :=
  (h.absorb hη (·.address p s) (fun _ => H.address_lt) fun x y hx hy same => by
    --> ⊢ x = y
    rw [← H.ofAddress_address hx, same, H.ofAddress_address hy]).congr
    fun _ hx => ⟨hx, congrArg T (H.ofAddress_address hx), rfl⟩

/-! ### The routes stay within the tables -/

theorem lt_ite_zero {P : Prop} [Decidable P] {j n : ℕ} : j < (if P then 0 else n) ↔ ¬P ∧ j < n := by
  split_ifs <;> simp [*]

/-- Which copies of an entry are stored. -/
theorem lt_copies_iff {h u v j : ℕ} (hp : p ≤ 3) :
    j < lo_copies p s h u v ↔
      let order := h + if s = 0 ∨ 8 ≤ s then max u v else (u + v + 1) / 2
      (s = 5 → u % 2 = 0) ∧ (6 ≤ s → 2 ≤ p → (if s ≤ 7 then h + u else u) % 2 = 0) ∧
      (p ≤ 2 ∧ j + order ≤ lo_pass_order p ∨
        p = 3 ∧ order ≤ lo_pass_order p ∧ (u + v) % 2 = 0 ∧
        (s ≤ 4 → u ≤ v) ∧ j + h + (u + v) / 2 ≤ lo_top) := by
  simp only [lo_copies, ite_eq_right (show p ≠ 6 by omega), ite_eq_right (show p ≠ 4 by omega),
    lt_ite_zero]
  generalize (if s = 0 ∨ 8 ≤ s then max u v else _) = a, (if s ≤ 7 then h + u else u) = b
  --> a b : ℕ
  --> ⊢ (¬(lo_pass_order p < h + a ∨ (p = 3 ∨ p = 5) ∧ (u + v) % 2 = 1 ∨ p = 3 ∧ s ≤ 4 ∧ v < u ∨ 4 ≤ p ∧ 2 ≤ s ∨ s = 5 ∧ u % 2 = 1 ∨ 2 ≤ p ∧ 6 ≤ s ∧ b % 2 = 1) ∧ j < if p ≤ 2 then lo_pass_order p + 1 - (h + a) else lo_top + 1 - h - (u + v) / 2) ↔ (s = 5 → u % 2 = 0) ∧ (6 ≤ s → 2 ≤ p → b % 2 = 0) ∧ (p ≤ 2 ∧ j + (h + a) ≤ lo_pass_order p ∨ p = 3 ∧ h + a ≤ lo_pass_order p ∧ …)
  grind (splits := 20) only

theorem Slot.order_le (hp : p ≠ 6) (h : y.j < y.copies p s) :
    (y.h + if s = 0 ∨ 8 ≤ s then max y.u y.v else (y.u + y.v + 1) / 2) ≤ lo_pass_order p := by
  rw [copies, lo_copies, ite_eq_right hp, lt_ite_zero] at h
  exact not_lt.1 fun lt => h.1 (.inl lt)

@[simp] theorem route_j (p s : ℕ) (x : Slot) : (route p s x).j = x.j := by
  simp only [route, apply_ite Slot.j, ite_self]

/-- Only the first stage can lack a source. -/
theorem lt_copies_route (hp : p ≤ 3) (hs : 1 ≤ s) (hx : x.In p (s + 1)) :
    x.j < (route p s x).copies p s := by
  obtain ⟨row, entry, copy, last, -⟩ := hx
  --> row : x.r < lo_rows p (s + 1) x.h x.u x.v;  entry : x.k < lo_length p (s + 1) x.h x.u x.v
  --> copy : x.j < lo_copies p (s + 1) x.h x.u x.v;  last : s + 1 < 10
  replace last : s < 9 := by omega
  have : p ≠ 6 := by omega
  rw [lt_copies_iff hp] at copy ⊢
  --> copy : have order := x.h + if s + 1 = 0 ∨ 8 ≤ s + 1 then max x.u x.v else (x.u + x.v + 1) / 2; (s + 1 = 5 → x.u % 2 = 0) ∧ (6 ≤ s + 1 → 2 ≤ p → (if s + 1 ≤ 7 then x.h + x.u else x.u) % 2 = 0) ∧ (p ≤ 2 ∧ x.j + order ≤ lo_pass_order p ∨ p = 3 ∧ order ≤ lo_pass_order p ∧ (x.u + x.v) % 2 = 0 ∧ (s + 1 ≤ 4 → x.u ≤ x.v) ∧ x.j + x.h + (x.u + x.v) / 2 ≤ lo_top)
  --> ⊢ (long)
  interval_cases s <;> simp [route, lo_rows, lo_length, this] at row entry copy ⊢ <;>
    (try split_ifs at entry ⊢) <;> (try dsimp only) <;> omega

/-- A route leads to a row of the table, and to a row of its matrix. -/
theorem route_lt (H : IsLaidOut) (hx : x.In p (s + 1)) (hy : route p s x = y) :
    y.r < lo_rows p s y.h y.u y.v ∧ y.k < ofMatrix lo_height p s y := by
  obtain ⟨row, entry, -, _, _⟩ := hx
  --> row : x.r < lo_rows p (s + 1) x.h x.u x.v;  entry : x.k < lo_length p (s + 1) x.h x.u x.v
  --> left✝ : s + 1 < 10;  right✝ : p * 10 + (s + 1) ≤ 60
  obtain ⟨hp, hs⟩ : p ≠ 6 ∧ s < 9 := by omega
  have := H.pass_order_le p
  --> this : lo_pass_order p ≤ lo_top ∧ lo_top ≤ 48
  subst hy
  --> ⊢ (route p s x).r < lo_rows p s (route p s x).h (route p s x).u (route p s x).v ∧ (route p s x).k < ofMatrix lo_height p s (route p s x)
  interval_cases s <;> simp [route, ofMatrix, lo_rows, lo_length, lo_height, lo_kind, lo_matrix_a,
      lo_matrix_b, hp] at row entry ⊢ <;>
    grind only [= max_def, = min_def]

/-- A row that is stored isn't empty, fits its matrix, and is no longer than the bound on the
rounding errors assumes. -/
theorem length_le (H : IsLaidOut) (hp : p < 6) (hs : s < 9) (copy : y.j < y.copies p s) :
    0 < y.length p s ∧ y.length p s ≤ ofMatrix lo_width p s y ∧ y.length p s ≤ lo_longest p s := by
  have order := y.order_le hp.ne copy
  --> order : (y.h + if s = 0 ∨ 8 ≤ s then max y.u y.v else (y.u + y.v + 1) / 2) ≤ lo_pass_order p
  have := H.pass_order_le p
  --> this : lo_pass_order p ≤ lo_top ∧ lo_top ≤ 48
  have := H.orders
  --> this : lo_top = 2 * lo_order ∧ lo_order ≤ lo_linear_order ∧ lo_linear_order ≤ lo_top ∧ lo_top ≤ 48
  have angle : lo_angle p = 0 ∧ (p = 0 → lo_pass_order p = lo_order) ∧ (p = 0 ∨ 3 ≤ p) ∨
      lo_angle p = 1 ∧ p ≠ 3 ∧ lo_pass_order p ≤ lo_linear_order := by
    grind only [lo_angle, lo_pass_order]
  have even : s = 5 → p ≤ 3 ∧ (p = 3 → y.v % 2 = 0) := by
    rw [Slot.copies, lo_copies, ite_eq_right hp.ne, lt_ite_zero] at copy
    have := copy.1
    --> this : ¬((lo_pass_order p < y.h + if s = 0 ∨ 8 ≤ s then max y.u y.v else (y.u + y.v + 1) / 2) ∨ (p = 3 ∨ p = 5) ∧ (y.u + y.v) % 2 = 1 ∨ p = 3 ∧ s ≤ 4 ∧ y.v < y.u ∨ 4 ≤ p ∧ 2 ≤ s ∨ s = 5 ∧ y.u % 2 = 1 ∨ 2 ≤ p ∧ 6 ≤ s ∧ (if s ≤ 7 then y.h + y.u else y.u) % 2 = 1)
    omega
  clear copy
  interval_cases s <;> simp [ofMatrix, lo_length, lo_width, lo_kind, lo_matrix_a, lo_matrix_b,
      lo_longest, hp.ne] at order ⊢ <;>
    grind only [= max_def, = min_def]

/-- Stage `3` repeats its entries, for the two signs of the helicity, and by symmetry. This number
tells the repetitions apart. -/
def repetition (p s : ℕ) (x : Slot) : ℕ :=
  if s = 2 then (if x.k < x.r then 1 else 0) +
    (if p = 3 ∧ 2 * (x.h - max x.k x.r) + x.v < 2 * min x.k x.r + x.u then 2 else 0)
  else 0

/-- Regrouping uses no entry twice within one repetition. So it multiplies the squared norm of the
errors by at most the number of repetitions. -/
theorem route_inj (hx : x.In p (s + 1)) (hy : y.In p (s + 1)) (same : route p s x = route p s y)
    (tag : repetition p s x = repetition p s y) : x = y := by
  obtain ⟨hp, hs⟩ : p ≠ 6 ∧ s < 9 := by have := hx.table; /-> this : s + 1 < 10 ∧ p * 10 + (s + 1) ≤ 60 -/ omega
  have even {x : Slot} (hx : x.In p (s + 1)) (hs : s = 4) : x.u % 2 = 0 := by
    have := (lt_ite_zero.1 (hx.copy.trans_eq (ite_eq_right hp))).1
    --> this : ¬((lo_pass_order p < x.h + if s + 1 = 0 ∨ 8 ≤ s + 1 then max x.u x.v else (x.u + x.v + 1) / 2) ∨ (p = 3 ∨ p = 5) ∧ (x.u + x.v) % 2 = 1 ∨ p = 3 ∧ s + 1 ≤ 4 ∧ x.v < x.u ∨ 4 ≤ p ∧ 2 ≤ s + 1 ∨ s + 1 = 5 ∧ x.u % 2 = 1 ∨ 2 ≤ p ∧ 6 ≤ s + 1 ∧ (if s + 1 ≤ 7 then x.h + x.u else x.u) % 2 = 1)
    omega
  have facts := And.intro (And.intro hx.row hx.entry) (And.intro hy.row hy.entry)
  --> facts : (x.r < lo_rows p (s + 1) x.h x.u x.v ∧ x.k < lo_length p (s + 1) x.h x.u x.v) ∧ y.r < lo_rows p (s + 1) y.h y.u y.v ∧ y.k < lo_length p (s + 1) y.h y.u y.v
  replace even := And.intro (even hx) (even hy)
  --> even : (s = 4 → x.u % 2 = 0) ∧ (s = 4 → y.u % 2 = 0)
  clear hx hy
  rw [Slot.ext_iff]
  --> ⊢ x.h = y.h ∧ x.u = y.u ∧ x.v = y.v ∧ x.r = y.r ∧ x.k = y.k ∧ x.j = y.j
  interval_cases s <;> simp [route, repetition, lo_rows, lo_length, hp] at facts same tag <;>
    grind (splits := 20) only [= max_def, = min_def]

/-! ### The errors -/

/-- Each entry of the next stage is the product of a row of a matrix with a row of the table, or
zero if that row isn't stored. -/
theorem advance_address (H : IsLaidOut) (T : ℕ → ℕ) (hx : x.In p (s + 1)) (hy : route p s x = y)
    (present : y.j < y.copies p s ∨ s = 0) :
    advance p s T (x.address p (s + 1)) =
      if y.j < y.copies p s then
        dot (y.length p s) (ofMatrix lo_row p s y y.k) fun k => T ({ y with k }.address p s)
      else lo_zero := by
  obtain ⟨hp, hs⟩ : p < 6 ∧ s < 9 := by have := hx.table; omega
  -- The checker packs two addresses, a step and a length into one word.
  have pack : lo_route p s x.h x.u x.v x.r x.k =
      ((lo_address p s y.h y.u y.v y.r 0 0 * 8388608 + ofMatrix lo_row p s y y.k) * 64 +
        y.copies p s) * 128 + y.length p s := by
    let job (y : Slot) := lo_pack p s y.h y.u y.v y.r y.k
    refine .trans (b := job y) ?_ rfl
    --> ⊢ lo_route p s x.h x.u x.v x.r x.k = job y
    simp only [← hy, route, apply_ite job]
    rfl
  -- None of these overflows its field, so unpacking returns them.
  have copies := H.copies_lt p s y
  --> copies : Slot.copies p s y < 64
  have length : y.length p s < 128 := by
    have := H.pass_order_le p
    --> this : lo_pass_order p ≤ lo_top ∧ lo_top ≤ 48
    obtain copy | rfl := present
    --> copy : y.j < Slot.copies p s y
    · exact (length_le H hp hs copy).2.2.trans_lt (by unfold lo_longest; /-> ⊢ (if s = 5 then 2 * lo_pass_order p + 1 else lo_pass_order p + 1) < 128 -/ split_ifs <;> omega)
    --> hx : Slot.In p (0 + 1) x;  hy : route p 0 x = y;  hs : 0 < 9
    --> pack : lo_route p 0 x.h x.u x.v x.r x.k = ((lo_address p 0 y.h y.u y.v y.r 0 0 * 8388608 + ofMatrix lo_row p 0 y y.k) * 64 + Slot.copies p 0 y) * 128 + Slot.length p 0 y
    --> copies : Slot.copies p 0 y < 64  ⊢ Slot.length p 0 y < 128
    · simp [lo_length, hp.ne]
      --> ⊢ min y.u y.v + 1 < 128 ∨ lo_pass_order p + 1 - y.h - max y.u y.v < 128
      omega
  have step : lo_step (lo_route p s x.h x.u x.v x.r x.k) = y.copies p s := by
    unfold lo_step
    --> ⊢ lo_route p s x.h x.u x.v x.r x.k / 128 % 64 = Slot.copies p s y
    omega
  simp only [advance, H.job_address hx, step, ← route_j p s x, hy]
  split_ifs with copy
  --> copy : y.j < Slot.copies p s y
  --> ⊢ (dot (lo_count (lo_route p s x.h x.u x.v x.r x.k + y.j * 2 ^ 36)) (lo_left (lo_route p s x.h x.u x.v x.r x.k + y.j * 2 ^ 36)) fun k => T (lo_right (lo_route p s x.h x.u x.v x.r x.k + y.j * 2 ^ 36) + k * lo_step (lo_route p s x.h x.u x.v x.r x.k + y.j * 2 ^ 36))) = …
  · obtain ⟨pos, width, -⟩ := length_le H hp hs copy
    --> pos : 0 < Slot.length p s y;  width : Slot.length p s y ≤ ofMatrix lo_width p s y
    have row : ofMatrix lo_row p s y y.k < 2 ^ 23 :=
      (H.address_lt (matrix_in (route_lt H hx hy).2 (pos.trans_le width))).trans_le H.sizes.2.2.2.2
    have job : ∀ job, lo_route p s x.h x.u x.v x.r x.k + y.j * 2 ^ 36 = job →
        lo_count job = y.length p s ∧ lo_left job = ofMatrix lo_row p s y y.k ∧
        lo_right job = lo_address p s y.h y.u y.v y.r 0 0 + y.j ∧ lo_step job = y.copies p s := by
      unfold lo_count lo_left lo_right lo_step
      --> ⊢ ∀ (job : ℕ), … → job % 128 = Slot.length p s y ∧ job / 8192 % 8388608 = ofMatrix lo_row p s y y.k ∧ job / 68719476736 = … ∧ job / 128 % 64 = Slot.copies p s y
      omega
    simp only [job _ rfl, Slot.address_eq]
  --> copy : ¬y.j < Slot.copies p s y
  --> ⊢ (dot (lo_count 0) (lo_left 0) fun k => T (lo_right 0 + k * lo_step 0)) = lo_zero
  · simp [lo_count]

/-- **One stage.** If the exact arrays `z` and `z'` differ by this stage, then the next table stands
for `z'`. Entries whose source isn't stored must vanish. -/
theorem Stores.advance {T : ℕ → ℕ} {z z' : Slot → ℝ} {ε : ℝ} (h : Stores p s T z ε)
    (H : HasMatrices) (hp : p < 6) (hs : s < 9)
    (eq : ∀ x, x.In p (s + 1) → z' x = transform p s z (route p s x))
    (zero : ∀ x, x.In p (s + 1) → ¬x.j < (route p s x).copies p s → s = 0 ∧ z' x = 0) :
    Stores p (s + 1) (advance p s T) z' (lo_after p s ε) := by
  -- Split the table into its rows, and multiply each by its matrix.
  let IsRow (y : Slot) := y.k = 0 ∧ y.r < lo_rows p s y.h y.u y.v ∧ y.j < y.copies p s
  have rows := h.comp (Q := fun i : Slot × ℕ => IsRow i.1 ∧ i.2 < i.1.length p s)
    (fun i => { i.1 with k := i.2 })
    (fun i hi => ⟨{ row := hi.1.2.1, entry := hi.2, copy := hi.1.2.2 }, rfl, rfl⟩)
    fun i i' hi hi' => by simp +contextual [Prod.ext_iff, Slot.ext_iff, hi.1.1, hi'.1.1]
  --> rows : Tracks (fun i => IsRow i.1 ∧ i.2 < Slot.length p s i.1) (fun i => T (Slot.address p s (let __src := i.1; { h := __src.h, u := __src.u, v := __src.v, r := __src.r, k := i.2, j := __src.j }))) (fun i => z (let __src := i.1; { h := __src.h, u := __src.u, v := __src.v, r := __src.r, k := i.2, j := __src.j })) ε 0
  have products := rows.dot (P := IsRow) H _ _ fun y hy => (length_le H.1 hp hs hy.2.2).2
  have pos := mul_nonneg (lo_longest p s).cast_nonneg (lo_term_error_nonneg (lo_kind p s))
  --> pos : 0 ≤ ↑(lo_longest p s) * lo_term_error (lo_kind p s)
  refine (Tracks.stores (T := fun x => Cubic.advance p s T (x.address p (s + 1))) ?_ H.1 pos).congr
    fun x hx => ⟨hx, by simp only [H.ofAddress_address hx], rfl⟩
  -- Regroup the products, and put zeros where there is no source.
  --> ⊢ Tracks (Slot.In p (s + 1)) (fun x => Cubic.advance p s T (Slot.address p (s + 1) x)) z' (√↑(lo_repeats p s) * (lo_gain (lo_kind p s) * ε)) (↑(lo_longest p s) * lo_term_error (lo_kind p s))
  refine (products.comp_tagged (Q := fun x => x.In p (s + 1) ∧ x.j < (route p s x).copies p s)
    (fun x => ({ route p s x with k := 0 }, (route p s x).k)) (repetition p s)
    (fun x ⟨hx, copy⟩ => ?_) fun x y hx hy same => ?_).extend pos fun x hx absent => ?_
  --> x : Slot;  x✝ : Slot.In p (s + 1) x ∧ x.j < Slot.copies p s (route p s x);  hx : Slot.In p (s + 1) x
  --> copy : x.j < Slot.copies p s (route p s x)  ⊢ (long)
  · rw [← route_j p s x] at copy
    --> copy : (route p s x).j < Slot.copies p s (route p s x)  ⊢ (long)
    obtain ⟨row, height⟩ := route_lt H.1 hx rfl
    --> row : (route p s x).r < lo_rows p s (route p s x).h (route p s x).u (route p s x).v
    --> height : (route p s x).k < ofMatrix lo_height p s (route p s x)  ⊢ (long)
    exact ⟨⟨⟨⟨rfl, row, copy⟩, height⟩, by unfold repetition lo_repeats; /-> ⊢ (if s = 2 then (if x.k < x.r then 1 else 0) + if p = 3 ∧ 2 * (x.h - max x.k x.r) + x.v < 2 * min x.k x.r + x.u then 2 else 0 else 0) < if s = 2 then if p = 3 then 4 else 2 else 1 -/ split_ifs <;> omega⟩,
      (advance_address H.1 T hx rfl (.inl copy)).trans (ite_eq_left copy), eq x hx⟩
  --> x y : Slot;  hx : Slot.In p (s + 1) x ∧ x.j < Slot.copies p s (route p s x)
  --> hy : Slot.In p (s + 1) y ∧ y.j < Slot.copies p s (route p s y)
  --> same : (let __src := route p s x; { h := __src.h, u := __src.u, v := __src.v, r := __src.r, k := 0, j := __src.j }, (route p s x).k) = (let __src := route p s y; { h := __src.h, u := __src.u, v := __src.v, r := __src.r, k := 0, j := __src.j }, (route p s y).k)
  --> ⊢ repetition p s x = repetition p s y → x = y
  · exact route_inj hx.1 hy.1 (congrArg (fun i : Slot × ℕ => { i.1 with k := i.2 }) same)
  --> x : Slot;  hx : Slot.In p (s + 1) x
  --> absent : ¬(Slot.In p (s + 1) x ∧ x.j < Slot.copies p s (route p s x))
  --> ⊢ Cubic.advance p s T (Slot.address p (s + 1) x) = lo_zero ∧ z' x = 0
  · obtain ⟨first, zero⟩ := zero x hx (absent ⟨hx, ·⟩)
    --> first : s = 0;  zero : z' x = 0
    rw [advance_address H.1 T hx rfl (.inr first), route_j]
    --> ⊢ (if x.j < Slot.copies p s (route p s x) then dot (Slot.length p s (route p s x)) (ofMatrix lo_row p s (route p s x) (route p s x).k) fun k => T (Slot.address p s { h := (route p s x).h, u := (route p s x).u, v := (route p s x).v, r := (route p s x).r, k := k, j := x.j }) else lo_zero) = lo_zero ∧ z' x = 0
    exact ⟨ite_eq_right (absent ⟨hx, ·⟩), zero⟩

end Jellium.Cubic

end

end Jellium.Lower.Cubic.Stages

section Jellium.Lower.Cubic.Passes

/-!
# A pass changes the vectors of a kernel

The first stage of a pass leads from coefficients to matrices on the axis. The next seven mix two
vectors, and the last leads back to coefficients. `content` lists what each stage holds.

So a pass is the transformation of `Math/Invariants/Mixing.lean`, with one table for each of its
small matrices. The first vector is only a spectator, whose radial functions or nodes are the copies
`j`. The main statements are `Stores.helicities` and `Stores.mix`.
-/

open Finset Numerics Jellium.Oscillator
open scoped Shortcuts

noncomputable section

namespace Jellium.Cubic

/-! ### Tables of coefficients -/

/-- Numbers in fixed point, as a function of `n₀`, `l₀`, `n₁`, `l₁`, `n₂` and `l₂`. -/
abbrev Table := ℕ → ℕ → ℕ → ℕ → ℕ → ℕ → ℕ

/-- Three subshells. -/
abbrev Label := Subshell × Subshell × Subshell

/-- The entry of a table for three subshells. -/
abbrev Table.get (T : Table) (a b c : Subshell) : ℕ := T a.1 a.2 b.1 b.2 c.1 c.2

/-- Where `P` holds, the table `T` stands for the coefficients `C`. -/
abbrev Lists (P : Subshell → Subshell → Subshell → Prop) (T : Table) (C : Coeffs) (ε η : ℝ) :
    Prop :=
  Tracks (fun i : Label => P i.1 i.2.1 i.2.2) (fun i => T.get i.1 i.2.1 i.2.2)
    (fun i => C i.1 i.2.1 i.2.2) ε η

variable {P Q : Subshell → Subshell → Subshell → Prop} {T S : Table} {C D : Coeffs} {ε η : ℝ}
  {p s : ℕ} {x : Slot} {a b c : Subshell}

theorem lo_row_error_nonneg (kind : ℕ) : 0 ≤ lo_row_error kind :=
  mul_nonneg (Nat.cast_nonneg _) (lo_term_error_nonneg kind)

namespace Lists

theorem restrict (h : Lists P T C ε η) (imp : ∀ a b c, Q a b c → P a b c) : Lists Q T C ε η :=
  h.congr fun _ hi => ⟨imp _ _ _ hi, rfl, rfl⟩

theorem of_eq (h : Lists P T C ε η) (eq : ∀ a b c, P a b c → D a b c = C a b c) : Lists P T D ε η :=
  h.congr fun _ hi => ⟨hi, rfl, eq _ _ _ hi⟩

theorem swap₀₁ (h : Lists P T C ε η) :
    Lists (fun a b => P b a) (fun n₀ l₀ n₁ l₁ => T n₁ l₁ n₀ l₀) (fun a b => C b a) ε η :=
  h.comp (fun i => (i.2.1, i.1, i.2.2)) (fun _ hi => ⟨hi, rfl, rfl⟩) (by grind only)

theorem swap₁₂ (h : Lists P T C ε η) :
    Lists (fun a b c => P a c b)
      (fun n₀ l₀ n₁ l₁ n₂ l₂ => T n₀ l₀ n₂ l₂ n₁ l₁) (fun a b c => C a c b) ε η :=
  h.comp (fun i => (i.1, i.2.2, i.2.1)) (fun _ hi => ⟨hi, rfl, rfl⟩) (by grind only)

/-- Matrices of one kind act on the first radial index. Their parameters `A` and `B`, and the number
`count` of terms, may depend on the other five indices. -/
theorem radial (h : Lists P T C ε 0) (H : HasMatrices) (kind : ℕ)
    (A B count : ℕ → Subshell → Subshell → ℕ)
    (fits : ∀ n l b c, Q (n, l) b c →
      (n < lo_height kind (A l b c) (B l b c) ∧ count l b c ≤ lo_width kind (A l b c) (B l b c) ∧
        count l b c ≤ lo_top + 1) ∧
      ∀ k < count l b c, P (k, l) b c) :
    Lists Q (fun n l n₁ l₁ n₂ l₂ => dot (count l (n₁, l₁) (n₂, l₂))
        (lo_row kind (A l (n₁, l₁) (n₂, l₂)) (B l (n₁, l₁) (n₂, l₂)) n) (T · l n₁ l₁ n₂ l₂))
      (fun a b c =>
        ∑ k ∈ range (count a.2 b c), lo_matrix kind (A a.2 b c) (B a.2 b c) a.1 k * C (k, a.2) b c)
      (lo_gain kind * ε) (lo_row_error kind) := by
  let IsRow (i : ℕ × Subshell × Subshell) := ∃ n, Q (n, i.1) i.2.1 i.2.2
  have rows := h.comp (Q := fun i : _ × ℕ => IsRow i.1 ∧ i.2 < count i.1.1 i.1.2.1 i.1.2.2)
    (fun i => ((i.2, i.1.1), i.1.2)) (fun i ⟨⟨_, hn⟩, hk⟩ => ⟨(fits _ _ _ _ hn).2 _ hk, rfl, rfl⟩)
    (by grind only)
  --> rows : Tracks (fun i => IsRow i.1 ∧ i.2 < count i.1.1 i.1.2.1 i.1.2.2) (fun i => T.get ((i.2, i.1.1), i.1.2).1 ((i.2, i.1.1), i.1.2).2.1 ((i.2, i.1.1), i.1.2).2.2) (fun i => C ((i.2, i.1.1), i.1.2).1 ((i.2, i.1.1), i.1.2).2.1 ((i.2, i.1.1), i.1.2).2.2) ε 0
  exact (rows.dot (P := IsRow) H _ _ fun _ ⟨_, hn⟩ => (fits _ _ _ _ hn).1.2).comp
    (fun i => ((i.1.2, i.2), i.1.1)) (fun i hi => ⟨⟨⟨_, hi⟩, (fits _ _ _ _ hi).1.1⟩, rfl, rfl⟩)
    (by grind only)

/-- Beyond the order `K`, a table is set to zero. -/
theorem truncate {K : ℕ} {f : Triple → ℝ} (h : Lists P T C ε η) (hη : 0 ≤ η) (hC : Expands K f C)
    (imp : ∀ a b c, Q a b c → Fits K a b c → P a b c) :
    Lists Q (fun n₀ l₀ n₁ l₁ n₂ l₂ =>
      if n₀ + n₁ + n₂ < lo_room K l₀ l₁ l₂ then T n₀ l₀ n₁ l₁ n₂ l₂ else lo_zero) C ε η :=
  .extend (P := fun i => Q i.1 i.2.1 i.2.2 ∧ Fits K i.1 i.2.1 i.2.2)
    (h.congr fun _ hi => ⟨imp _ _ _ hi.1 hi.2, ite_eq_left (lt_room_iff.2 hi.2), rfl⟩) hη
    fun _ hi out => ⟨ite_eq_right (out ⟨hi, lt_room_iff.1 ·⟩), hC.eq_zero (out ⟨hi, ·⟩)⟩

end Lists

/-! ### The first and the last stage hold coefficients -/

/-- The subshells of a slot. The index `j` may also count nodes. -/
abbrev Slot.label (x : Slot) : Label := ((x.j, thirdDegree x.u x.v x.k), (x.r, x.u), x.h - x.r, x.v)

/-- The slot of three subshells. -/
abbrev place (a b c : Subshell) : Slot :=
  ⟨b.1 + c.1, b.2, c.2, b.1, (a.2 - thirdDegree b.2 c.2 0) / 2, a.1⟩

/-- The stage has a slot for these subshells. -/
abbrev Kept (p s : ℕ) (a b c : Subshell) : Prop :=
  Fits (lo_pass_order p) (0, a.2) b c ∧ a.1 < lo_copies p s (b.1 + c.1) b.2 c.2

/-- Coefficients, as the content of a stage. -/
abbrev onLabels (C : Coeffs) (x : Slot) : ℝ := C x.label.1 x.label.2.1 x.label.2.2

/-- A stage with the entries of `T`. -/
def fill (p s : ℕ) (T : Table) (i : ℕ) : ℕ :=
  let x := lo_slot p s i
  T (lo_j x) (lo_l x) (lo_r x) (lo_u x) (lo_h x - lo_r x) (lo_v x)

theorem rows_length_eq (hs : p < 6 ∧ (s = 0 ∨ s = 9)) (h u v : ℕ) :
    lo_rows p s h u v = h + 1 ∧
    lo_length p s h u v = min (min u v + 1) (lo_pass_order p + 1 - h - max u v) := by
  obtain ⟨hp, rfl | rfl⟩ := hs <;> simp [lo_rows, lo_length, hp.ne]

/-- `place` undoes `label`. -/
theorem Slot.In.kept (hx : x.In p s) (hs : p < 6 ∧ (s = 0 ∨ s = 9)) :
    Kept p s x.label.1 x.label.2.1 x.label.2.2 ∧ place x.label.1 x.label.2.1 x.label.2.2 = x := by
  obtain ⟨row, entry, copy, -⟩ := hx
  --> row : x.r < lo_rows p s x.h x.u x.v;  entry : x.k < lo_length p s x.h x.u x.v
  --> copy : x.j < lo_copies p s x.h x.u x.v
  simp only [rows_length_eq hs, Nat.lt_succ_iff] at row entry
  --> row : x.r ≤ x.h;  entry : x.k < min (min x.u x.v + 1) (lo_pass_order p + 1 - x.h - max x.u x.v)
  simp [Kept, Fits, thirdDegree, row, copy, Slot.ext_iff]
  --> ⊢ IsTriad (max x.u x.v - min x.u x.v + 2 * x.k) x.u x.v ∧ 2 * x.h + (max x.u x.v - min x.u x.v + 2 * x.k + x.u + x.v) ≤ 2 * lo_pass_order p
  omega

/-- `label` undoes `place`. -/
theorem Kept.place_in (h : Kept p s a b c) (hs : p < 6 ∧ (s = 0 ∨ s = 9)) :
    (place a b c).In p s ∧ (place a b c).label = (a, b, c) := by
  obtain ⟨fits, copy⟩ := h
  --> fits : Fits (lo_pass_order p) (0, a.2) b c;  copy : a.1 < lo_copies p s (b.1 + c.1) b.2 c.2
  refine ⟨{ row := ?_, entry := ?_, copy }, ?_⟩ <;>
    simp [rows_length_eq hs, thirdDegree, Prod.ext_iff] <;> omega

/-- Copying a table of coefficients into a stage. -/
theorem Lists.fill (h : Lists (Kept p s) T C ε η) (H : IsLaidOut) (hη : 0 ≤ η)
    (hs : p < 6 ∧ (s = 0 ∨ s = 9) := by omega) :
    Stores p s (fill p s T) (onLabels C) (ε + √(lo_size p s) * η) :=
  (h.comp (Q := Slot.In p s) Slot.label (fun _ hx => ⟨(hx.kept hs).1, rfl, rfl⟩)
    fun _ _ hx hy same => by rw [← (hx.kept hs).2, same, (hy.kept hs).2]).stores H hη

/-- Reading a table of coefficients from a stage. -/
theorem Stores.read {T : ℕ → ℕ} (h : Stores p s T (onLabels C) ε)
    (hs : p < 6 ∧ (s = 0 ∨ s = 9) := by omega) :
    Lists (Kept p s) (fun j l₀ n₁ l₁ n₂ l₂ => T (lo_place p s j l₀ n₁ l₁ n₂ l₂)) C ε 0 :=
  h.comp (fun i => place i.1 i.2.1 i.2.2)
    (fun _ hi => ⟨(hi.place_in hs).1, rfl, by rw [onLabels, (hi.place_in hs).2]⟩)
    fun _ _ hi hj same => (hi.place_in hs).2.symm.trans (same ▸ (hj.place_in hs).2)

/-! ### The stages in between hold matrices -/

/-- The matrices of the copy `j`. -/
abbrev matrices (C : Coeffs) (j : ℕ) : Blocks := axial fun l => C (j, l)

/-- Matrices, as the content of the stage `1`. -/
abbrev onHelicities (X : ℕ → Blocks) (x : Slot) : ℝ :=
  X x.j x.h (subshell x.h x.u x.k) (subshell x.h x.v x.r)

/-- Whatever stage `1` needs has been stored in stage `0`, unless the order makes it vanish. -/
theorem lt_copies_first {j l m u v : ℕ} (hp : p < 6 ∧ p ≠ 3) (copy : j < lo_copies p 1 m u v)
    (fits : Fits (lo_pass_order p) (if p ≤ 2 then j else 0, l) b c)
    (degree : 2 * (b.1 + c.1) + b.2 + c.2 = 2 * m + u + v ∧ c.2 ≤ m + v) :
    j < lo_copies p 0 (b.1 + c.1) b.2 c.2 := by
  replace fits : (if p ≤ 2 then j else 0) + (b.1 + c.1 + max b.2 c.2) ≤ lo_pass_order p := by omega
  simp only [lo_copies, ite_eq_right hp.1.ne, lt_ite_zero, true_or, ite_true] at copy ⊢
  --> copy : ¬((lo_pass_order p < m + if 1 = 0 ∨ 8 ≤ 1 then max u v else (u + v + 1) / 2) ∨ (p = 3 ∨ p = 5) ∧ (u + v) % 2 = 1 ∨ p = 3 ∧ 1 ≤ 4 ∧ v < u ∨ 4 ≤ p ∧ 2 ≤ 1 ∨ 1 = 5 ∧ u % 2 = 1 ∨ 2 ≤ p ∧ 6 ≤ 1 ∧ (if 1 ≤ 7 then m + u else u) % 2 = 1) ∧ j < if p ≤ 2 then lo_pass_order p + 1 - (m + if 1 = 0 ∨ 8 ≤ 1 then max u v else (u + v + 1) / 2) else if p = 4 then lo_top + 1 - m - (v + 1) / 2 else lo_top + 1 - m - (u + v) / 2
  --> ⊢ ¬(lo_pass_order p < b.1 + c.1 + max b.2 c.2 ∨ (p = 3 ∨ p = 5) ∧ (b.2 + c.2) % 2 = 1 ∨ p = 3 ∧ 0 ≤ 4 ∧ c.2 < b.2 ∨ 4 ≤ p ∧ 2 ≤ 0 ∨ 0 = 5 ∧ b.2 % 2 = 1 ∨ 2 ≤ p ∧ 6 ≤ 0 ∧ (if 0 ≤ 7 then b.1 + c.1 + b.2 else b.2) % 2 = 1) ∧ j < if p ≤ 2 then lo_pass_order p + 1 - (b.1 + c.1 + max b.2 c.2) else if p = 4 then (lo_top + 1 - if 0 = 1 then b.1 + c.1 else 0) - (c.2 + 1) / 2 else lo_top + 1 - (b.1 + c.1) - (b.2 + c.2) / 2
  generalize max b.2 c.2 = most at fits
  --> most : ℕ;  fits : (if p ≤ 2 then j else 0) + (b.1 + c.1 + most) ≤ lo_pass_order p
  --> ⊢ ¬(lo_pass_order p < b.1 + c.1 + most ∨ …) ∧ j < if p ≤ 2 then lo_pass_order p + 1 - (b.1 + c.1 + most) else …
  obtain small | rfl | rfl : p ≤ 2 ∨ p = 4 ∨ p = 5 := by omega
  · simp [small, Nat.lt_sub_iff_add_lt] at fits ⊢
    --> fits : j + (b.1 + c.1 + most) ≤ lo_pass_order p
    --> ⊢ (b.1 + c.1 + most ≤ lo_pass_order p ∧ (p = 3 ∨ p = 5 → (b.2 + c.2) % 2 = 0) ∧ (p = 3 → b.2 ≤ c.2)) ∧ j + (b.1 + c.1 + most) ≤ lo_pass_order p
    clear copy
    omega
  --> ⊢ ¬(lo_pass_order 4 < b.1 + c.1 + most ∨ (4 = 3 ∨ 4 = 5) ∧ (b.2 + c.2) % 2 = 1 ∨ 4 = 3 ∧ 0 ≤ 4 ∧ c.2 < b.2 ∨ 4 ≤ 4 ∧ 2 ≤ 0 ∨ 0 = 5 ∧ b.2 % 2 = 1 ∨ 2 ≤ 4 ∧ …) ∧ j < if 4 ≤ 2 then lo_pass_order 4 + 1 - (b.1 + c.1 + most) else if 4 = 4 then … else …
  all_goals simp [Nat.lt_sub_iff_add_lt] at copy fits ⊢; omega

/-- The step from angular momenta to helicities, in fixed point. -/
theorem Stores.helicities {T : ℕ → ℕ} (h : Stores p 0 T (onLabels C) ε) (H : HasMatrices)
    (zero : ∀ j l b c, ¬Fits (lo_pass_order p) (if p ≤ 2 then j else 0, l) b c → C (j, l) b c = 0)
    (hp : p < 6 ∧ p ≠ 3 := by omega) :
    Stores p 1 (Cubic.advance p 0 T) (onHelicities (matrices C)) (lo_after p 0 ε) := by
  have top := H.pass_order_le p
  --> top : lo_pass_order p ≤ lo_top ∧ lo_top ≤ 48
  refine h.advance H hp.1 (by decide) (fun ⟨m, u, v, n₂, n₁, j⟩ _ => .symm ?_)
    fun ⟨m, u, v, n₂, n₁, j⟩ ⟨row, entry, copy, _⟩ absent =>
      ⟨rfl, sum_eq_zero fun i _ => mul_eq_zero_of_right _ (zero _ _ _ _ fun fits => absent ?_)⟩
  -- A row ends where the order makes the remaining coefficients vanish,
  --> x✝¹ : Slot;  m u v n₂ n₁ j : ℕ
  --> x✝ : Slot.In p (0 + 1) { h := m, u := u, v := v, r := n₂, k := n₁, j := j }
  --> ⊢ transform p 0 (onLabels C) (route p 0 { h := m, u := u, v := v, r := n₂, k := n₁, j := j }) = onHelicities (matrices C) { h := m, u := u, v := v, r := n₂, k := n₁, j := j }
  · simp only [transform, route, ite_true, Slot.length, rows_length_eq ⟨hp.1, .inl rfl⟩, onLabels,
      Nat.add_sub_cancel_left, onHelicities, axial, subshell]
    generalize m + (u - 2 * n₁) = l₁, m + (v - 2 * n₂) = l₂
    --> l₁ l₂ : ℕ
    --> ⊢ ∑ x ∈ range (min (min l₁ l₂ + 1) (lo_pass_order p + 1 - (n₁ + n₂) - max l₁ l₂)), ofMatrix lo_matrix p 0 { h := n₁ + n₂, u := l₁, v := l₂, r := n₁, k := m, j := j } m x * C (j, thirdDegree l₁ l₂ x) (n₁, l₁) (n₂, l₂) = ∑ x ∈ range (min l₁ l₂ + 1), clebschGordan (thirdDegree l₁ l₂ x) l₁ l₂ m * C (j, thirdDegree l₁ l₂ x) (n₁, l₁) (n₂, l₂)
    refine sum_subset_zero_on_sdiff (by simp) (fun i hi => ?_) fun i hi => ?_
    --> i : ℕ
    --> hi : i ∈ range (min l₁ l₂ + 1) \ range (min (min l₁ l₂ + 1) (lo_pass_order p + 1 - (n₁ + n₂) - max l₁ l₂))
    --> ⊢ clebschGordan (thirdDegree l₁ l₂ i) l₁ l₂ m * C (j, thirdDegree l₁ l₂ i) (n₁, l₁) (n₂, l₂) = 0
    · exact mul_eq_zero_of_right _ (zero _ _ _ _ (by simp at hi; unfold thirdDegree; /-> hi : (i ≤ l₁ ∧ i ≤ l₂) ∧ (i ≤ l₁ → i ≤ l₂ → lo_pass_order p < i + max l₁ l₂ + (n₁ + n₂))  ⊢ ¬Fits (lo_pass_order p) (if p ≤ 2 then j else 0, max l₁ l₂ - min l₁ l₂ + 2 * i) (n₁, l₁) (n₂, l₂) -/ omega))
    --> i : ℕ;  hi : i ∈ range (min (min l₁ l₂ + 1) (lo_pass_order p + 1 - (n₁ + n₂) - max l₁ l₂))
    --> ⊢ ofMatrix lo_matrix p 0 … m i * C (j, thirdDegree l₁ l₂ i) (n₁, l₁) (n₂, l₂) = clebschGordan (thirdDegree l₁ l₂ i) l₁ l₂ m * C (j, thirdDegree l₁ l₂ i) (n₁, l₁) (n₂, l₂)
    · simp only [ofMatrix, lo_matrix, lo_kind, lo_matrix_a, lo_matrix_b, Nat.reduceEqDiff, or_false,
        ite_true, ite_false, lo_coupling_eq (show max l₁ l₂ + i ≤ lo_top by simp at hi; /-> hi : (i ≤ l₁ ∧ i ≤ l₂) ∧ i < lo_pass_order p + 1 - (n₁ + n₂) - max l₁ l₂ -/ omega)]
  -- and a row that isn't stored vanishes altogether.
  --> x✝² : Slot;  m u v n₂ n₁ j : ℕ
  --> x✝¹ : Slot.In p (0 + 1) { h := m, u := u, v := v, r := n₂, k := n₁, j := j }
  --> absent : ¬{ h := m, u := u, v := v, r := n₂, k := n₁, j := j }.j < Slot.copies p 0 (route p 0 { h := m, u := u, v := v, r := n₂, k := n₁, j := j })
  --> row : { h := m, u := u, v := v, r := n₂, k := n₁, j := j }.r < lo_rows p (0 + 1) { h := m, u := u, v := v, r := n₂, k := n₁, j := j }.h { h := m, u := u, v := v, r := n₂, k := n₁, j := j }.u { h := m, u := u, v := v, r := n₂, k := n₁, j := j }.v
  --> entry : { h := m, u := u, v := v, r := n₂, k := n₁, j := j }.k < lo_length p (0 + 1) { h := m, u := u, v := v, r := n₂, k := n₁, j := j }.h { h := m, u := u, v := v, r := n₂, k := n₁, j := j }.u { h := m, u := u, v := v, r := n₂, k := n₁, j := j }.v
  --> copy : { h := m, u := u, v := v, r := n₂, k := n₁, j := j }.j < lo_copies p (0 + 1) { h := m, u := u, v := v, r := n₂, k := n₁, j := j }.h { h := m, u := u, v := v, r := n₂, k := n₁, j := j }.u { h := m, u := u, v := v, r := n₂, k := n₁, j := j }.v
  --> table✝ : 0 + 1 < 10 ∧ p * 10 + (0 + 1) ≤ 60;  i : ℕ
  --> x✝ : i ∈ range (min (subshell { h := m, u := u, v := v, r := n₂, k := n₁, j := j }.h { h := m, u := u, v := v, r := n₂, k := n₁, j := j }.u { h := m, u := u, v := v, r := n₂, k := n₁, j := j }.k).2 (subshell { h := m, u := u, v := v, r := n₂, k := n₁, j := j }.h { h := m, u := u, v := v, r := n₂, k := n₁, j := j }.v { h := m, u := u, v := v, r := n₂, k := n₁, j := j }.r).2 + 1)
  --> ⊢ { h := m, u := u, v := v, r := n₂, k := n₁, j := j }.j < Slot.copies p 0 (route p 0 { h := m, u := u, v := v, r := n₂, k := n₁, j := j })
  · replace row : n₂ < v / 2 + 1 := row.trans_eq (ite_eq_right hp.1.ne)
    replace entry : n₁ < u / 2 + 1 := entry.trans_eq (ite_eq_right hp.1.ne)
    simpa only [route, ite_true] using lt_copies_first hp copy fits (by dsimp only; /-> ⊢ 2 * (n₁ + n₂) + (m + (u - 2 * n₁)) + (m + (v - 2 * n₂)) = 2 * m + u + v ∧ m + (v - 2 * n₂) ≤ m + v -/ omega)

/-- The stage `s + 1` of a pass, given its stage `1`. -/
def stages (p : ℕ) (T : ℕ → ℕ) : ℕ → ℕ → ℕ
  | 0 => T
  | s + 1 => advance p (s + 1) (stages p T s)

/-- What the stages hold, on the way from the matrices `X` to the coefficients `D`. -/
def content (cos sin : ℝ) (X : ℕ → Blocks) (D : Coeffs) (s : ℕ) (x : Slot) : ℝ :=
  let ⟨h, u, v, r, k, j⟩ := x
  match s with
  | 1 => onHelicities X x
  | 2 => halfCylindrical (X j) h u v r k
  | 3 => byQuanta (X j) h u v k r
  | 4 => ∑ i ∈ range (h + 1), beamSplitter cos sin h r i * byQuanta (X j) h u v i k
  | 5 => mixTransverse cos sin (X j) (h + u / 2) k (v - k) (r + u / 2) r
  | 6 => toCylindrical (matrices D j) h u v r k
  | 7 => halfCylindrical (matrices D j) h u v k r
  | 8 => matrices D j k (r, u) (h - r, v)
  | _ => onLabels D x

theorem lo_splitter_eq (a : ℕ) : lo_splitter a = beamSplitter (lo_cosine a) (lo_sine a) := rfl

theorem lo_sine_zero : lo_sine 0 = lo_cosine 0 := by simp [lo_sine, lo_cosine]

variable {X : ℕ → Blocks} (H : HasMatrices) (hp : p ≤ 3)
  (mixes : ∀ j, Mixes (lo_cosine (lo_angle p)) (lo_sine (lo_angle p)) (X j) (matrices D j))
  (symmetric : p = 3 → ∀ j m a b, X j m a b = X j m b a)
include H hp mixes symmetric

/-- Without rounding, each stage leads to the content of the next. So together they are the
transformation of Talmi and Moshinsky. -/
theorem content_succ (hs : 1 ≤ s) (hx : x.In p (s + 1)) :
    let z := content (lo_cosine (lo_angle p)) (lo_sine (lo_angle p)) X D
    z (s + 1) x = transform p s (z s) (route p s x) := by
  obtain ⟨h, u, v, r, k, j⟩ := x
  --> h u v r k j : ℕ;  hx : Slot.In p (s + 1) { h := h, u := u, v := v, r := r, k := k, j := j }
  --> ⊢ let z := …; z (s + 1) { h := h, u := u, v := v, r := r, k := k, j := j } = transform p s (z s) (route p s { h := h, u := u, v := v, r := r, k := k, j := j })
  obtain ⟨row, entry, copy, _, -⟩ := hx
  --> row : { h := h, u := u, v := v, r := r, k := k, j := j }.r < lo_rows p (s + 1) { h := h, u := u, v := v, r := r, k := k, j := j }.h { h := h, u := u, v := v, r := r, k := k, j := j }.u { h := h, u := u, v := v, r := r, k := k, j := j }.v
  --> entry : { h := h, u := u, v := v, r := r, k := k, j := j }.k < lo_length p (s + 1) { h := h, u := u, v := v, r := r, k := k, j := j }.h { h := h, u := u, v := v, r := r, k := k, j := j }.u { h := h, u := u, v := v, r := r, k := k, j := j }.v
  --> copy : { h := h, u := u, v := v, r := r, k := k, j := j }.j < lo_copies p (s + 1) { h := h, u := u, v := v, r := r, k := k, j := j }.h { h := h, u := u, v := v, r := r, k := k, j := j }.u { h := h, u := u, v := v, r := r, k := k, j := j }.v
  --> left✝ : s + 1 < 10
  obtain ⟨p6, last⟩ : p ≠ 6 ∧ s < 9 := by omega
  simp only [transform, Slot.length, lo_length, lo_rows, ite_eq_right p6] at row entry ⊢
  --> row : r < if s + 1 = 1 ∨ s + 1 = 7 then v / 2 + 1 else if s + 1 = 2 ∨ s + 1 = 6 then u / 2 + 1 else h + 1
  --> entry : k < if s + 1 = 1 ∨ s + 1 = 7 then u / 2 + 1 else if s + 1 = 2 ∨ s + 1 = 6 ∨ s + 1 = 5 ∧ p = 3 then v / 2 + 1 else if s + 1 = 3 ∨ s + 1 = 4 then h + 1 else if s + 1 = 5 then v + 1 else if s + 1 = 8 then min u v + 1 else min (min u v + 1) (lo_pass_order p + 1 - h - max u v)
  --> ⊢ (long)
  interval_cases s <;> simp at row entry
  -- Two brackets lead from spherical to cylindrical states. A symmetric kernel needs only half.
  --> hs : 1 ≤ 1;  copy : … < lo_copies p (1 + 1) … … …;  left✝ : 1 + 1 < 10;  last : 1 < 9
  --> row : r ≤ u / 2;  entry : k ≤ v / 2  ⊢ (long)
  · rfl
  --> hs : 1 ≤ 2;  copy : … < lo_copies p (2 + 1) … … …;  left✝ : 2 + 1 < 10;  last : 2 < 9;  row : r ≤ h
  --> entry : k ≤ h  ⊢ (long)
  · simp only [route, Nat.reduceEqDiff, ite_false, ite_true]
    by_cases swap : p = 3 ∧ 2 * (h - max k r) + v < 2 * min k r + u
    --> swap : p = 3 ∧ 2 * (h - max k r) + v < 2 * min k r + u  ⊢ (long)
    · rw [ite_eq_left swap]
      exact toCylindrical_comm (symmetric swap.1 j) ..
    --> swap : ¬(p = 3 ∧ 2 * (h - max k r) + v < 2 * min k r + u)  ⊢ (long)
    · rw [ite_eq_right swap]
      rfl
  -- A beam splitter acts on each transverse component, and then on the axial one.
  --> hs : 1 ≤ 3;  copy : … < lo_copies p (3 + 1) … … …;  left✝ : 3 + 1 < 10;  last : 3 < 9;  row : r ≤ h
  --> entry : k ≤ h  ⊢ (long)
  · rfl
  --> hs : 1 ≤ 4;  copy : … < lo_copies p (4 + 1) … … …;  left✝ : 4 + 1 < 10;  last : 4 < 9;  row : r ≤ h
  --> entry : k < if p = 3 then v / 2 + 1 else v + 1  ⊢ (long)
  · rfl
  --> hs : 1 ≤ 5;  copy : … < lo_copies p (5 + 1) … … …;  left✝ : 5 + 1 < 10;  last : 5 < 9
  --> row : r ≤ u / 2;  entry : k ≤ v / 2  ⊢ (long)
  · trans byQuanta (matrices D j) (r + k + h) (u - 2 * r) (v - 2 * k) (r + h) r
    --> ⊢ content (lo_cosine (lo_angle p)) (lo_sine (lo_angle p)) X D (5 + 1) … = byQuanta (matrices D j) (r + k + h) (u - 2 * r) (v - 2 * k) (r + h) r
    · simp only [content, byQuanta]
      --> ⊢ toCylindrical (matrices D j) h u v r k = toCylindrical (matrices D j) (max (r + h) r - min (r + h) r) (2 * min (r + h) r + (u - 2 * r)) (2 * (r + k + h - max (r + h) r) + (v - 2 * k)) (min (r + h) r) (r + k + h - max (r + h) r)
      congr 1 <;> omega
    obtain rfl | p3 := eq_or_ne p 3
    --> hp : 3 ≤ 3
    --> mixes : ∀ (j : ℕ), Mixes (lo_cosine (lo_angle 3)) (lo_sine (lo_angle 3)) (X j) (matrices D j)
    --> symmetric : 3 = 3 → ∀ (j m : ℕ) (a b : Subshell), X j m a b = X j m b a;  p6 : 3 ≠ 6
    --> copy : … < lo_copies 3 (5 + 1) … … …  ⊢ (long)
    · have equal : Mixes (lo_cosine 0) (lo_sine 0) _ _ := mixes j
      --> equal : Mixes (lo_cosine 0) (lo_sine 0) (X j) (matrices D j)  ⊢ (long)
      rw [lo_sine_zero] at equal
      --> equal : Mixes (lo_cosine 0) (lo_cosine 0) (X j) (matrices D j)  ⊢ (long)
      simp [lt_copies_iff] at copy
      --> copy : (h + u) % 2 = 0 ∧ h + (u + v + 1) / 2 ≤ lo_pass_order 3 ∧ (u + v) % 2 = 0 ∧ j + h + (u + v) / 2 ≤ lo_top
      --> ⊢ (long)
      rw [equal.folded (symmetric rfl j) (by omega) (by omega) (by omega)]
      simp [route, content, ofMatrix, lo_matrix, lo_kind, lo_matrix_a, lo_matrix_b, lo_angle,
        lo_splitter_eq, lo_sine_zero, lo_degeneracy, degeneracy]
    --> p3 : p ≠ 3  ⊢ (long)
    · rw [mixes j _ _ _ _ (by omega) _ (by omega)]
      simp [route, content, ofMatrix, lo_matrix, lo_kind, lo_matrix_a, lo_matrix_b, lo_splitter_eq,
        p3]
  -- Two more brackets lead back to spherical states,
  --> hs : 1 ≤ 6;  copy : … < lo_copies p (6 + 1) … … …;  left✝ : 6 + 1 < 10;  last : 6 < 9
  --> row : r ≤ v / 2;  entry : k ≤ u / 2  ⊢ (long)
  · exact ((isOrthogonal_bracket h v).transpose.invert (halfCylindrical _ h u v k) (by omega)).symm
  --> hs : 1 ≤ 7;  copy : … < lo_copies p (7 + 1) … … …;  left✝ : 7 + 1 < 10;  last : 7 < 9;  row : r ≤ h
  --> entry : k ≤ u ∧ k ≤ v  ⊢ (long)
  · refine .trans ?_ ((isOrthogonal_bracket k (2 * r + u - k)).transpose.invert (k := r)
      (fun n => matrices D j k (subshell k (2 * r + u - k) n)
        (subshell k (2 * (h - r) + v - k) (h - r))) (by omega)).symm
    --> ⊢ content (lo_cosine (lo_angle p)) (lo_sine (lo_angle p)) X D (7 + 1) … = matrices D j k (subshell k (2 * r + u - k) r) (subshell k (2 * (h - r) + v - k) (h - r))
    exact congrArg₂ (matrices D j k) (by simp; omega) (by simp; /-> ⊢ v = k + (2 * (h - r) + v - k - 2 * (h - r)) -/ omega)
  -- and the coefficients of Clebsch and Gordan lead from helicities to angular momenta.
  --> hs : 1 ≤ 8;  copy : … < lo_copies p (8 + 1) … … …;  left✝ : 8 + 1 < 10;  last : 8 < 9;  row : r ≤ h
  --> entry : (k ≤ u ∧ k ≤ v) ∧ k < lo_pass_order p + 1 - h - max u v  ⊢ (long)
  · have := H.pass_order_le p
    --> this : lo_pass_order p ≤ lo_top ∧ lo_top ≤ 48  ⊢ (long)
    refine (sum_clebschGordan_mul_axial (b := (r, u)) (c := (h - r, v)) (fun l => D (j, l)) (i := k)
      (by omega)).symm.trans ?_
    simp only [← lo_coupling_eq (show max u v + k ≤ lo_top by omega)]
    rfl

/-- **A pass.** If stage `1` holds the matrices `X`, then stage `9` holds the coefficients `D` of
the kernel with its last two vectors mixed. -/
theorem Stores.mix {T : ℕ → ℕ} (h : Stores p 1 T (onHelicities X) ε) :
    Stores p 9 (stages p T 8) (onLabels D) (lo_through p 8 ε) := by
  suffices ∀ s ≤ 8, Stores p (s + 1) (stages p T s)
      (content (lo_cosine (lo_angle p)) (lo_sine (lo_angle p)) X D (s + 1)) (lo_through p s ε) from
    this 8 le_rfl
  intro s hs
  --> s : ℕ;  hs : s ≤ 8
  induction s with
  --> hs : 0 ≤ 8
  --> ⊢ Stores p (0 + 1) (stages p T 0) (content (lo_cosine (lo_angle p)) (lo_sine (lo_angle p)) X D (0 + 1)) (lo_through p 0 ε)
  | zero => rwa [lo_through, ite_eq_left rfl]
  | succ s ih =>
    --> ih : s ≤ 8 → Stores p (s + 1) (stages p T s) (content (lo_cosine (lo_angle p)) (lo_sine (lo_angle p)) X D (s + 1)) (lo_through p s ε)
    --> hs : s + 1 ≤ 8
    --> ⊢ Stores p (s + 1 + 1) (stages p T (s + 1)) (content (lo_cosine (lo_angle p)) (lo_sine (lo_angle p)) X D (s + 1 + 1)) (lo_through p (s + 1) ε)
    rw [lo_through, ite_eq_right s.succ_ne_zero]
    --> ⊢ Stores p (s + 1 + 1) (stages p T (s + 1)) … (lo_after p (s + 1) (lo_through p (s + 1 - 1) ε))
    exact (ih (by omega)).advance H (by omega) (by omega)
      (fun _ => content_succ H hp mixes symmetric s.succ_pos)
      fun _ hx absent => (absent (lt_copies_route hp s.succ_pos hx)).elim

end Jellium.Cubic

end

end Jellium.Lower.Cubic.Passes

section Jellium.Lower.Cubic.Repulsion

/-!
# The linear term of a pair square

`repulsionTerm` replaces each radial function of the second vector of a pair kernel by a state of
the repulsion, times a plateau in the total momentum. The result is a kernel of twice the order.

That is `repulsionTerm_mem`, and it lets us interpolate the term from its values at the nodes. There
the plateau is just a number (`hasMatrix_repulsionTerm`).
-/

open Finset MeasureTheory Numerics Jellium.Oscillator
open scoped Shortcuts

noncomputable section

namespace Jellium.Cubic

/-- The linear term in the basis. The coefficients `lo_chi` of the repulsion's states act only on
the radial index of the second vector. -/
theorem repulsionTerm_eq (r : ℕ) (P x y : Space) :
    repulsionTerm r P x y =
      ∑ b ∈ subshells lo_order, ∑ c ∈ subshells lo_order, ∑ a ∈ subshells lo_order,
        let i := lo_pair_rank * b.1 + r
        let count := lo_order + 1 + b.1 - i
        coeffs (lo_rank + 1 + r) a b c * ∑ n ∈ range (i + 1), lo_chi b.2 i n *
          (sWave count (lo_plateau count) (‖P‖ ^ 2) * basis a (n, b.2) c (P, x, y)) := by
  have expansion := (expands_kernel (lo_rank + 1 + r)).swap₁₂.eq_wave P y
  --> expansion : ∀ (z : Space), kernel (lo_rank + 1 + r) ((P, y, z).1, (P, y, z).2.2, (P, y, z).2.1) = wave lo_order (fun c m₂ => wave lo_order (fun b m₁ => wave lo_order (fun a m₀ => coeffs (lo_rank + 1 + r) a c b * threeJ a.2 b.2 c.2 m₀ m₁ m₂) P) y) z
  simp +contextual only [repulsionTerm, pairKernel, expansion, integral_wave_mul_orbital,
    basis_swap₁₂ _ _ _ P y x]
  simp only [wave, mul_sum, sum_mul, sum_comm (s := helicities _) (t := subshells _)]
  simp only [repulsionState, basis, coupled, orbital, mul_sum, sum_mul,
    sum_comm (s := helicities _) (t := range _)]
  iterate 7 refine sum_congr rfl fun _ _ => ?_
  --> x✝¹³ : Subshell;  x✝¹² : x✝¹³ ∈ subshells lo_order;  x✝¹¹ : Subshell
  --> x✝¹⁰ : x✝¹¹ ∈ subshells lo_order;  x✝⁹ : Subshell;  x✝⁸ : x✝⁹ ∈ subshells lo_order
  --> x✝⁶ : x✝⁷ ∈ range (lo_pair_rank * x✝¹³.1 + r + 1);  x✝⁵ : ℤ;  x✝⁴ : x✝⁵ ∈ helicities x✝¹³.2;  x✝³ : ℤ
  --> x✝² : x✝³ ∈ helicities x✝¹¹.2;  x✝¹ : ℤ;  x✝ : x✝¹ ∈ helicities x✝⁹.2  ⊢ (long)
  ring

theorem sum_mem_kernels {ι : Type*} {s : Finset ι} {f : ι → Triple → ℝ} {K : ℕ}
    (h : ∀ i ∈ s, f i ∈ kernels K) : (fun x => ∑ i ∈ s, f i x) ∈ kernels K :=
  sum_fn s f ▸ sum_mem h

theorem const_mul_mem_kernels {f : Triple → ℝ} {K : ℕ} {r : ℝ} (h : r ≠ 0 → f ∈ kernels K) :
    (fun x => r * f x) ∈ kernels K := by
  obtain rfl | hr := eq_or_ne r 0
  --> h : 0 ≠ 0 → f ∈ kernels K  ⊢ (fun x => 0 * f x) ∈ kernels K
  exacts [by simp [← Pi.zero_def], Submodule.smul_mem _ r (h hr)]

/-- The repulsion's term has at most twice the order of the kernels. -/
theorem repulsionTerm_mem (r : ℕ) :
    (fun x : Triple => repulsionTerm r ((√2)⁻¹ • x.1) x.2.1 x.2.2) ∈ kernels (2 * lo_order) := by
  simp only [repulsionTerm_eq]
  refine sum_mem_kernels fun b _ => sum_mem_kernels fun c _ => sum_mem_kernels fun a _ => ?_
  --> b : Subshell;  x✝² : b ∈ subshells lo_order;  c : Subshell;  x✝¹ : c ∈ subshells lo_order
  --> a : Subshell;  x✝ : a ∈ subshells lo_order
  --> ⊢ (fun x => coeffs (lo_rank + 1 + r) a b c * ∑ n ∈ range (lo_pair_rank * b.1 + r + 1), lo_chi b.2 (lo_pair_rank * b.1 + r) n * (sWave (lo_order + 1 + b.1 - (lo_pair_rank * b.1 + r)) (lo_plateau (lo_order + 1 + b.1 - (lo_pair_rank * b.1 + r))) (‖(√2)⁻¹ • x.1‖ ^ 2) * basis a (n, b.2) c ((√2)⁻¹ • x.1, x.2.1, x.2.2))) ∈ kernels (2 * lo_order)
  generalize lo_pair_rank * b.1 + r = i
  --> i : ℕ
  --> ⊢ (fun x => coeffs (lo_rank + 1 + r) a b c * ∑ n ∈ range (i + 1), lo_chi b.2 i n * (sWave (lo_order + 1 + b.1 - i) (lo_plateau (lo_order + 1 + b.1 - i)) (‖(√2)⁻¹ • x.1‖ ^ 2) * …)) ∈ kernels (2 * lo_order)
  refine const_mul_mem_kernels fun ne =>
    sum_mem_kernels fun n hn => const_mul_mem_kernels fun _ => ?_
  --> ne : coeffs (lo_rank + 1 + r) a b c ≠ 0;  n : ℕ;  hn : n ∈ range (i + 1);  x✝ : lo_chi b.2 i n ≠ 0
  --> ⊢ (fun x => … * …) ∈ kernels (2 * lo_order)
  have fits : Fits lo_order a b c := not_imp_comm.1 (expands_kernel _).eq_zero ne
  -- The plateau vanishes, or has just the degree `L` that the rest of the term leaves.
  obtain ⟨_ | L, hL⟩ : ∃ count, lo_order + 1 + b.1 - i = count := ⟨_, rfl⟩
  · simp [hL, sWave, ← Pi.zero_def]
  obtain ⟨C, hC⟩ := exists_expands (Fits.basis_mem (K := 2 * lo_order - L) (a := a) (b := (n, b.2))
    (c := c) (by rw [mem_range] at hn; /-> hn : n < i + 1  ⊢ Fits (2 * lo_order - L) a (n, b.2) c -/ omega))
  --> C : Coeffs;  hC : Expands (2 * lo_order - L) (basis a (n, b.2) c) C
  simp only [hL, sWave, sum_mul_profile, norm_smul, mul_pow]
  --> ⊢ (fun x => polynomial L (fun k => ∑ n ∈ range (L + 1), lo_plateau (L + 1) n * laguerre n 0 k) (‖(√2)⁻¹‖ ^ 2 * ‖x.1‖ ^ 2) * gauss (‖(√2)⁻¹‖ ^ 2 * ‖x.1‖ ^ 2) * …) ∈ kernels (2 * lo_order)
  exact ((hC.polynomial_mul L _ (by norm_num)).mono (by omega)).mem

/-- With the total momentum at a node, `lo_repulsion` lists the components of a state of the
repulsion. -/
theorem hasRow_repulsionState (r j : ℕ) (a : Subshell) (m : ℤ) :
    HasRow (repulsionState r a m ((lo_node j / √2) • polarAxis)) m
      fun b => if b.2 = a.2 then lo_repulsion r j a.2 b.1 a.1 else 0 := by
  unfold repulsionState
  --> ⊢ HasRow (fun x => have i := lo_pair_rank * a.1 + r; have count := lo_order + 1 + a.1 - i; sWave count (lo_plateau count) (‖(lo_node j / √2) • polarAxis‖ ^ 2) * ∑ n ∈ range (i + 1), lo_chi a.2 i n * orbital n a.2 m x) m …
  simp only [mul_sum, ← mul_assoc, norm_smul, norm_polarAxis, mul_one, Real.norm_eq_abs, sq_abs]
  --> ⊢ HasRow (fun x => ∑ x_1 ∈ range (lo_pair_rank * a.1 + r + 1), sWave (lo_order + 1 + a.1 - (lo_pair_rank * a.1 + r)) (lo_plateau (lo_order + 1 + a.1 - (lo_pair_rank * a.1 + r))) ((lo_node j / √2) ^ 2) * lo_chi a.2 (lo_pair_rank * a.1 + r) x_1 * orbital x_1 a.2 m x) m …
  refine hasRow_sum _ _ (·, a.2) m fun b => ?_
  --> b : Subshell
  --> ⊢ (∑ i ∈ range (lo_pair_rank * a.1 + r + 1), if b = (i, a.2) then … * lo_chi a.2 (lo_pair_rank * a.1 + r) i else 0) = …
  simp only [Prod.ext_iff, ite_and, sum_ite_eq, mem_range_succ_iff, lo_repulsion]
  --> ⊢ (if b.1 ≤ lo_pair_rank * a.1 + r then if b.2 = a.2 then … * lo_chi a.2 (lo_pair_rank * a.1 + r) b.1 else 0 else 0) = if b.2 = a.2 then if b.1 ≤ lo_pair_rank * a.1 + r then if lo_pair_rank * a.1 + r ≤ lo_order + a.1 then lo_plateau_at (lo_order + 1 + a.1 - (lo_pair_rank * a.1 + r)) j * lo_chi a.2 (lo_pair_rank * a.1 + r) b.1 else 0 else 0 else 0
  split_ifs <;> try rfl
  --> h✝² : b.1 ≤ lo_pair_rank * a.1 + r;  h✝¹ : b.2 = a.2;  h✝ : ¬lo_pair_rank * a.1 + r ≤ lo_order + a.1
  --> ⊢ sWave (lo_order + 1 + a.1 - (lo_pair_rank * a.1 + r)) (lo_plateau (lo_order + 1 + a.1 - (lo_pair_rank * a.1 + r))) ((lo_node j / √2) ^ 2) * lo_chi a.2 (lo_pair_rank * a.1 + r) b.1 = 0
  rw [Nat.sub_eq_zero_of_le (by omega), sWave, sum_range_zero, zero_mul]

/-- At each node, the repulsion acts as a matrix on one radial index. -/
theorem hasMatrix_repulsionTerm {r : ℕ} {C : Coeffs} (h : Expands lo_order (pairKernel r) C)
    (j : ℕ) :
    HasMatrix (fun x => repulsionTerm r ((√2)⁻¹ • lo_node j • polarAxis) x.1 x.2) fun m b c =>
      ∑ k ∈ range (lo_order + 1),
        lo_repulsion r j b.2 b.1 k * onAxis lo_order C (lo_node j / √2) m (k, b.2) c := by
  let X : Blocks := fun _ a b => if b.2 = a.2 then lo_repulsion r j a.2 b.1 a.1 else 0
  refine (hasMatrix_sum_mul (X := X) (hasRow_repulsionState r j)
    (h.hasRow (radial · · (lo_node j / √2))) lo_order).congr
    (fun x => ?_) fun m b c _ _ => .symm ?_
  --> x : Space × Space
  --> ⊢ … = ∑ a ∈ subshells lo_order, ∑ m ∈ helicities a.2, repulsionState r a m ((lo_node j / √2) • polarAxis) x.1 * row lo_order (axial (withRadials lo_order (fun x1 x2 => radial x1 x2 (lo_node j / √2)) C)) a m x.2
  · simp +contextual only [repulsionTerm, smul_smul, inv_mul_eq_div, h.apply_polarAxis,
      integral_wave_mul_orbital]
  --> m : ℕ;  b c : Subshell;  x✝¹ : m ≤ b.2;  x✝ : m ≤ c.2
  --> ⊢ ∑ a ∈ subshells lo_order, X m a b * axial (withRadials lo_order (fun x1 x2 => radial x1 x2 (lo_node j / √2)) C) m a c = …
  · refine (sum_product ..).trans (sum_congr rfl fun k _ => ?_)
    --> k : ℕ;  x✝ : k ∈ range (lo_order + 1)
    --> ⊢ ∑ y ∈ range (lo_order + 1), X m (k, y) b * axial … m (k, y) c = …
    simp only [X, ite_mul, zero_mul, sum_ite_eq, ite_eq_left_iff, mem_range]
    --> ⊢ ¬b.2 < lo_order + 1 → 0 = lo_repulsion r j b.2 b.1 k * axial … m (k, b.2) c
    exact fun _ => (mul_eq_zero_of_right _ (h.axial_eq_zero _ _ (by omega))).symm

end Jellium.Cubic

end

end Jellium.Lower.Cubic.Repulsion

section Jellium.Lower.Cubic.Samples

/-!
# The factors and the linear terms at the nodes

We follow the first half of the long function in `numerics.py`. Each of its tables is restated in
the namespace `Table`, and shown to stand for the kernel of the same name.

A *node* is a length of the first vector, which we put on the axis. The results are `stores_sampled`
for the factors, and `stores_linearPart` for the terms that are linear in the kernels.
-/

open Finset Numerics Jellium.Oscillator
open scoped Shortcuts

noncomputable section

namespace Jellium.Cubic

variable {T S : Table} {C : Coeffs} {f g : Triple → ℝ} {ε ε' η η' : ℝ} {p K : ℕ}

/-! ### Operations on kernels -/

/-- One of the passes `0`, `1` and `2`. -/
def Table.turned (p : ℕ) (T : Table) : Table := fun n₀ l₀ n₁ l₁ n₂ l₂ =>
  if n₀ + n₁ + n₂ < lo_room (lo_pass_order p) l₀ l₁ l₂
    then stages p (advance p 0 (fill p 0 T)) 8 (lo_place p 9 n₀ l₀ n₁ l₁ n₂ l₂) else lo_zero

theorem exists_expands_turned (h : f ∈ kernels K) (angle : ℕ) : ∃ C, Expands K (turned angle f) C :=
  exists_expands (comp_mix_mem_kernels h (lo_cosine_sq_add angle))

/-- A whole pass turns a table of the coefficients of a kernel into one of the turned kernel. Pass
`2` keeps only the part that is even in the second vector. -/
theorem Lists.turned (h : Lists (Kept p 0) T C ε η) (H : HasMatrices) (hη : 0 ≤ η) (hp : p ≤ 2)
    (hC : Expands (lo_pass_order p) f C) :
    ∃ D, Expands (lo_pass_order p) (turned (lo_angle p) f) D ∧
      Lists (fun _ b _ => p = 2 → b.2 % 2 = 0) (T.turned p) D (lo_turn_error p ε η) 0 := by
  obtain ⟨D, hD⟩ := exists_expands_turned hC.mem (lo_angle p)
  -- Each copy is the component along one radial function of the first vector, which mixing the
  -- other two leaves alone.
  --> D : Coeffs;  hD : Expands (lo_pass_order p) (Cubic.turned (lo_angle p) f) D
  have single {K f C} (h : Expands K f C) (j) :
      withRadials K (fun n _ => if j = n then 1 else 0) C = fun l => C (j, l) := by
    ext l b c
    --> l : ℕ;  b c : Subshell  ⊢ withRadials K (fun n x => if j = n then 1 else 0) C l b c = C (j, l) b c
    simp only [withRadials, boole_mul, sum_ite_eq, ite_eq_left_iff, mem_range]
    --> ⊢ ¬j < K + 1 → 0 = C (j, l) b c
    exact fun _ => (h.eq_zero (by omega)).symm
  --> single : ∀ {K : ℕ} {f : Triple → ℝ} {C : Coeffs}, Expands K f C → ∀ (j : ℕ), withRadials K (fun n x => if j = n then 1 else 0) C = fun l => C (j, l)
  have first := (h.fill H.1 hη).helicities H fun j l b c => by
    --> j l : ℕ;  b c : Subshell
    --> ⊢ ¬Fits (lo_pass_order p) (if p ≤ 2 then j else 0, l) b c → C (j, l) b c = 0
    simpa only [ite_eq_left hp] using hC.eq_zero
  --> first : Stores p 1 (advance p 0 (Cubic.fill p 0 T)) (onHelicities (matrices C)) (lo_after p 0 (ε + √↑(lo_size p 0) * η))
  have last := first.mix (D := D) H (by omega) (fun j => ?_) (by omega)
  --> last : Stores p 9 (stages p (advance p 0 (Cubic.fill p 0 T)) 8) (onLabels D) (lo_through p 8 (lo_after p 0 (ε + √↑(lo_size p 0) * η)))
  · exact ⟨D, hD, last.read.truncate le_rfl hD fun a b c even fits =>
      ⟨by omega, (lt_copies_iff (by omega)).2 (by simp; /-> a b c : Subshell;  even : p = 2 → b.2 % 2 = 0;  fits : Fits (lo_pass_order p) a b c  ⊢ (2 ≤ p → b.2 % 2 = 0) ∧ (p ≤ 2 ∧ a.1 + (b.1 + c.1 + max b.2 c.2) ≤ lo_pass_order p ∨ p = 3 ∧ b.1 + c.1 + max b.2 c.2 ≤ lo_pass_order p ∧ (b.2 + c.2) % 2 = 0 ∧ a.1 + (b.1 + c.1) + (b.2 + c.2) / 2 ≤ lo_top) -/ omega)⟩⟩
  --> j : ℕ  ⊢ Mixes (lo_cosine (lo_angle p)) (lo_sine (lo_angle p)) (matrices C j) (matrices D j)
  obtain ⟨g, before, after⟩ := hC.exists_hasMatrix_comp hD fun n _ => if j = n then 1 else 0
  --> g : Space × Space → ℝ
  --> before : HasMatrix g (axial (withRadials (lo_pass_order p) (fun n x => if j = n then 1 else 0) C))
  --> after : HasMatrix (fun x => g (mix (lo_cosine (lo_angle p)) (lo_sine (lo_angle p)) x)) (axial (withRadials (lo_pass_order p) (fun n x => if j = n then 1 else 0) D))
  simpa only [single hC, single hD] using before.mixes (lo_cosine_sq_add _) after

/-- The table `T` stands for all the coefficients of the kernel `f`, with the errors `ε` and `η` of
`Tracks`. -/
def Computes (T : Table) (f : Triple → ℝ) (ε η : ℝ) : Prop :=
  ∃ C, Expands lo_order f C ∧ Lists (fun _ _ _ => True) T C ε η

namespace Computes

theorem swap₀₁ (h : Computes T f ε η) :
    Computes (fun n₀ l₀ n₁ l₁ => T n₁ l₁ n₀ l₀) (fun x => f (x.2.1, x.1, x.2.2)) ε η :=
  have ⟨_, hC, h⟩ := h
  ⟨_, hC.swap₀₁, h.swap₀₁⟩

theorem swap₁₂ (h : Computes T f ε η) :
    Computes (fun n₀ l₀ n₁ l₁ n₂ l₂ => T n₀ l₀ n₂ l₂ n₁ l₁) (fun x => f (x.1, x.2.2, x.2.1)) ε η :=
  have ⟨_, hC, h⟩ := h
  ⟨_, hC.swap₁₂, h.swap₁₂⟩

theorem turned (h : Computes T f ε η) (H : HasMatrices) (hη : 0 ≤ η) (hp : p ≤ 1) :
    Computes (T.turned p) (turned p f) (lo_turn_error p ε η) 0 := by
  obtain ⟨C, hC, h⟩ := h
  --> C : Coeffs;  hC : Expands lo_order f C;  h : Lists (fun x x_1 x_2 => True) T C ε η
  have : lo_pass_order p = lo_order ∧ lo_angle p = p := by interval_cases p <;> exact ⟨rfl, rfl⟩
  obtain ⟨D, hD, h⟩ :=
    (h.restrict fun _ _ _ _ => trivial).turned H hη (p := p) (by omega) (this.1 ▸ hC)
  --> D : Coeffs;  hD : Expands (lo_pass_order p) (Cubic.turned (lo_angle p) f) D
  --> h : Lists (fun x b x_1 => p = 2 → b.2 % 2 = 0) (Table.turned p T) D (lo_turn_error p ε η) 0
  exact ⟨D, by simpa only [this] using hD, h.restrict (by omega)⟩

end Computes

theorem lo_room_le (K l₀ l₁ l₂ : ℕ) : lo_room K l₀ l₁ l₂ ≤ K + 1 - max l₀ l₁ := by
  unfold lo_room
  --> ⊢ (if (l₀ + l₁ + l₂) % 2 = 0 ∧ l₀ ≤ l₁ + l₂ ∧ l₁ ≤ l₀ + l₂ ∧ l₂ ≤ l₀ + l₁ then K + 1 - (l₀ + l₁ + l₂) / 2 else 0) ≤ K + 1 - max l₀ l₁
  split_ifs <;> omega

/-- A sum over the first radial index stops where the order is used up. -/
theorem withRadials_eq_sum (h : Expands K f C) (w : ℕ → ℕ → ℝ) {l count : ℕ} {b c : Subshell}
    (iff : ∀ k, k < count ↔ Fits K (k, l) b c := by
      intro; rw [Nat.lt_sub_iff_add_lt, lt_room_iff]; omega) :
    withRadials K w C l b c = ∑ k ∈ range count, w k l * C (k, l) b c :=
  eventually_constant_sum (fun k hk => mul_eq_zero_of_right _ (h.eq_zero (mt (iff k).2 hk.not_gt)))
    (not_lt.1 (mt (iff _).1 (by omega)))

/-! ### The factors -/

/-- The coefficients of the data are exact in fixed point. -/
theorem computes_kernel (f : ℕ) (hε : 0 ≤ ε) (hη : 0 ≤ η) : Computes (lo_given f) (kernel f) ε η :=
  ⟨_, expands_kernel f, .mono (.of_near fun _ _ _ => (abs_eq_zero.2
    (by push_cast [Table.get, lo_given, lo_value, lo_one, coeffs, lo_coefficient]; ring)).le) hε hη⟩

/-- Each factor starts as a kernel of the data, or as twice that less its exchange. So its only
error is one of rounding. -/
theorem computes_unpaired (f : ℕ) : Computes (lo_unpaired f) (unpaired f) 0 (2 / lo_one) := by
  have given (f) := computes_kernel (η := 2 / lo_one) f le_rfl (by positivity)
  --> given : ∀ (f : ℕ), Computes (lo_given f) (kernel f) 0 (2 / ↑lo_one)
  unfold lo_unpaired unpaired
  split_ifs
  --> h✝ : f < lo_rank
  --> ⊢ Computes (fun n0 l0 n1 l1 n2 l2 => lo_given f n1 l1 n2 l2 n0 l0) (fun x => match x with | (p, k, k') => kernel f (k, k', p)) 0 (2 / ↑lo_one)
  · exact (given f).swap₁₂.swap₀₁
  --> h✝¹ : ¬f < lo_rank;  h✝ : f < 2 * lo_rank
  --> ⊢ Computes (fun n0 l0 n1 l1 n2 l2 => lo_sum 2 (lo_times (4 * lo_one) (lo_given (f - lo_rank) n1 l1 n0 l0 n2 l2) + lo_times (1 * lo_one) (lo_given (f - lo_rank) n1 l1 n2 l2 n0 l0))) (fun x => match x with | (p, k, k') => 2 * kernel (f - lo_rank) (k, p, k') - kernel (f - lo_rank) (k, k', p)) 0 (2 / ↑lo_one)
  · obtain ⟨C, hC, h⟩ := computes_kernel (f - lo_rank) le_rfl le_rfl
    --> C : Coeffs;  hC : Expands lo_order (kernel (f - lo_rank)) C
    --> h : Lists (fun x x_1 x_2 => True) (lo_given (f - lo_rank)) C 0 0
    exact ⟨_, (hC.swap₀₁.const_mul 2).sub hC.swap₁₂.swap₀₁,
      (((h.swap₀₁.scale 4).add (h.swap₁₂.swap₀₁.scale 1)).mono (by simp) (le_of_eq (by ring))).congr
        fun _ _ => ⟨trivial, rfl, by ring⟩⟩
  --> h✝² : ¬f < lo_rank;  h✝¹ : ¬f < 2 * lo_rank;  h✝ : f = 2 * lo_rank
  --> ⊢ Computes (fun n0 l0 n1 l1 n2 l2 => lo_given lo_rank n0 l0 n2 l2 n1 l1) (fun x => match x with | (p, k, k') => hop (p, k', k)) 0 (2 / ↑lo_one)
  · exact (given _).swap₁₂
  --> h✝² : ¬f < lo_rank;  h✝¹ : ¬f < 2 * lo_rank;  h✝ : ¬f = 2 * lo_rank
  --> ⊢ Computes (fun n0 l0 n1 l1 n2 l2 => lo_given (f - lo_first 2) n0 l0 n1 l1 n2 l2) (fun x => match x with | (p, k, k') => kernel (f - lo_first 2) x) 0 (2 / ↑lo_one)
  · exact given _

/-- The factors after pass `0`. -/
def Table.paired (f : ℕ) : Table := .turned 0 (lo_unpaired f)

/-- The coefficients of a factor, with its vectors in the order that the products need. -/
def Table.factor (f : ℕ) : Table := fun n₀ l₀ n₁ l₁ n₂ l₂ =>
  if f < lo_first 2 then paired f n₁ l₁ n₂ l₂ n₀ l₀
  else if f < lo_turned then paired f n₁ l₁ n₀ l₀ n₂ l₂
  else lo_given (f - 2 * lo_rank) n₀ l₀ n₁ l₁ n₂ l₂

/-- The values of a factor at the nodes, which are the stage `0` of pass `4`. -/
def Table.sampled (f : ℕ) : ℕ → ℕ := fill 4 0 fun j l₀ n₁ l₁ n₂ l₂ =>
  dot (lo_room lo_order l₀ l₁ l₂ - (n₁ + n₂)) (lo_row 7 0 l₀ j) (factor f · l₀ n₁ l₁ n₂ l₂)

/-- The values of a kernel at the nodes `q`, with the weights `w`. -/
def atNodes (K : ℕ) (w q : ℕ → ℝ) (C : Coeffs) : Coeffs := fun a =>
  withRadials K (fun n l => w a.1 * radial n l (q a.1)) C a.2

theorem matrices_atNodes (w q : ℕ → ℝ) (j m : ℕ) (b c : Subshell) :
    matrices (atNodes K w q C) j m b c = w j * onAxis K C (q j) m b c := by
  simp only [axial, atNodes, withRadials, mul_sum, mul_assoc, mul_left_comm (w j)]

theorem lt_copies_four {h u v j : ℕ} :
    j < lo_copies 4 0 h u v ↔ h + max u v ≤ lo_order ∧ j + (v + 1) / 2 ≤ lo_top := by
  simp only [lo_copies, Nat.reduceEqDiff, ite_false, lt_ite_zero]
  --> ⊢ (¬((lo_pass_order 4 < h + if True ∨ 8 ≤ 0 then max u v else (u + v + 1) / 2) ∨ (False ∨ False) ∧ (u + v) % 2 = 1 ∨ False ∧ 0 ≤ 4 ∧ v < u ∨ 4 ≤ 4 ∧ 2 ≤ 0 ∨ False ∧ u % 2 = 1 ∨ 2 ≤ 4 ∧ 6 ≤ 0 ∧ (if 0 ≤ 7 then h + u else u) % 2 = 1) ∧ j < if 4 ≤ 2 then lo_pass_order 4 + 1 - (h + if True ∨ 8 ≤ 0 then max u v else (u + v + 1) / 2) else if True then lo_top + 1 - 0 - (v + 1) / 2 else lo_top + 1 - h - (u + v) / 2) ↔ …
  simp [lo_pass_order, Nat.lt_sub_iff_add_lt]

variable (H : HasMatrices)
include H

theorem computes_paired (f : ℕ) : Computes (.paired f) (turned 0 (unpaired f)) lo_paired_error 0 :=
  (computes_unpaired f).turned H (by positivity) zero_le

/-- The tables of the factors hold their coefficients, within the stated error. -/
theorem computes_factor (f : ℕ) : Computes (.factor f) (factor f) lo_paired_error 0 := by
  have h := computes_paired H f
  --> h : Computes (Table.paired f) (turned 0 (unpaired f)) lo_paired_error 0
  unfold Table.factor factor
  --> ⊢ Computes (fun n₀ l₀ n₁ l₁ n₂ l₂ => if f < lo_first 2 then Table.paired f n₁ l₁ n₂ l₂ n₀ l₀ else if f < lo_turned then Table.paired f n₁ l₁ n₀ l₀ n₂ l₂ else lo_given (f - 2 * lo_rank) n₀ l₀ n₁ l₁ n₂ l₂) (fun x => match x with | (q, p, y) => if f < lo_first 2 then turned 0 (unpaired f) (p, y, q) else if f < lo_turned then turned 0 (unpaired f) (p, q, y) else kernel (f - 2 * lo_rank) x) lo_paired_error 0
  split_ifs
  --> h✝ : f < lo_first 2
  --> ⊢ Computes (fun n₀ l₀ n₁ l₁ n₂ l₂ => Table.paired f n₁ l₁ n₂ l₂ n₀ l₀) (fun x => match x with | (q, p, y) => turned 0 (unpaired f) (p, y, q)) lo_paired_error 0
  exacts [h.swap₁₂.swap₀₁, h.swap₀₁, computes_kernel _ h.choose_spec.2.nonneg le_rfl]

/-- The values of the factors at the nodes, in fixed point. -/
theorem stores_sampled (f : ℕ) :
    ∃ C, Expands lo_order (factor f) C ∧
      Stores 4 0 (Table.sampled f)
        (onLabels (atNodes lo_order lo_node_weight (lo_node · / √2) C)) lo_sampled_error := by
  obtain ⟨C, hC, h⟩ := computes_factor H f
  --> C : Coeffs;  hC : Expands lo_order (factor f) C
  --> h : Lists (fun x x_1 x_2 => True) (Table.factor f) C lo_paired_error 0
  refine ⟨C, hC, ((h.radial H 7 (fun _ _ _ => 0) (fun l _ _ => l)
    (fun l b c => lo_room lo_order l b.2 c.2 - (b.1 + c.1)) fun j l b c kept => ?_).of_eq
    fun _ _ _ _ => withRadials_eq_sum hC _).fill H.1 (lo_row_error_nonneg 7)⟩
  --> j l : ℕ;  b c : Subshell;  kept : Kept 4 0 (j, l) b c
  --> ⊢ (j < lo_height 7 0 l ∧ lo_room lo_order l b.2 c.2 - (b.1 + c.1) ≤ lo_width 7 0 l ∧ lo_room lo_order l b.2 c.2 - (b.1 + c.1) ≤ lo_top + 1) ∧ ∀ k < lo_room lo_order l b.2 c.2 - (b.1 + c.1), True
  have := lt_copies_four.1 kept.2
  --> this : b.1 + c.1 + max b.2 c.2 ≤ lo_order ∧ (j, l).1 + (c.2 + 1) / 2 ≤ lo_top
  have := lo_room_le lo_order l b.2 c.2
  --> this : lo_room lo_order l b.2 c.2 ≤ lo_order + 1 - max l b.2
  have := H.orders
  --> this : lo_top = 2 * lo_order ∧ lo_order ≤ lo_linear_order ∧ lo_linear_order ≤ lo_top ∧ lo_top ≤ 48
  simp [lo_height, lo_width]
  --> ⊢ j ≤ lo_top ∧ lo_room lo_order l b.2 c.2 ≤ lo_order + 1 - l + (b.1 + c.1) ∧ lo_room lo_order l b.2 c.2 ≤ lo_top + 1 + (b.1 + c.1)
  omega

/-! ### The linear terms -/

/-- The coefficients of a cubic square, turned so that the missing momentum is its last vector. -/
def Table.leg (r : ℕ) : Table :=
  .turned 1 fun n₀ l₀ n₁ l₁ n₂ l₂ => paired (lo_first 2 + r) n₂ l₂ n₁ l₁ n₀ l₀

/-- The coefficients of `timesLinear`. Multiplying by a radial function of one vector is a matrix on
that vector's radial index. -/
def Table.timesLinear : Table := fun n₀ l₀ n₁ l₁ n₂ l₂ =>
  lo_sum lo_rank <| ∑ r ∈ range lo_rank,
    dot (lo_room lo_order l₀ l₁ l₂ - (n₀ + n₂)) (lo_row 6 r l₁ n₁) (leg r n₀ l₀ n₂ l₂ · l₁)

/-- We turn each cubic square to its missing momentum, multiply it by its linear term there, and
turn the sum back to the channel of pairs. All this errs by at most `lo_cubic_error`. -/
theorem lists_timesLinear :
    ∃ C, Expands lo_linear_order (turned 1 timesLinear) C ∧
      Lists (fun _ b _ => b.2 % 2 = 0) (.turned 2 .timesLinear) C lo_cubic_error 0 := by
  have legs (r) : Computes (.leg r) (leg r) _ 0 :=
    (computes_paired H _).swap₀₁.swap₁₂.swap₀₁.turned H le_rfl le_rfl
  --> legs : ∀ (r : ℕ), Computes (Table.leg r) (leg r) (lo_turn_error 1 lo_paired_error 0) 0
  choose C hC h using fun r => (legs r).swap₁₂.swap₀₁
  --> C : ℕ → Coeffs
  --> hC : ∀ (r : ℕ), Expands lo_order (fun x => leg r ((x.2.1, x.1, x.2.2).1, (x.2.1, x.1, x.2.2).2.2, (x.2.1, x.1, x.2.2).2.1)) (C r)
  --> h : ∀ (r : ℕ), Lists (fun x x_1 x_2 => True) (fun n₀ l₀ n₁ l₁ n₂ l₂ => Table.leg r n₁ l₁ n₂ l₂ n₀ l₀) (C r) (lo_turn_error 1 lo_paired_error 0) 0
  let D (r) : Coeffs := fun a => withRadials lo_order (fun k l => lo_times_d r l a.1 k) (C r) a.2
  have expands : Expands lo_linear_order timesLinear fun a b c => ∑ r ∈ range lo_rank, D r b a c :=
    .sum _ fun r _ => by
      --> r : ℕ;  x✝ : r ∈ range lo_rank
      --> ⊢ Expands lo_linear_order (fun x => sWave (lo_d_order + 1) (lo_d r) (3 / 4 * ‖x.2.1‖ ^ 2) * leg r (x.1, x.2.2, (1 / 2) • x.2.1)) fun a b => D r b a
      simp only [D, lo_times_d_eq, sWave, sum_mul_profile]
      --> ⊢ Expands lo_linear_order (fun x => polynomial lo_d_order (fun k => ∑ n ∈ range (lo_d_order + 1), lo_d r n * laguerre n 0 k) (3 / 4 * ‖x.2.1‖ ^ 2) * gauss (3 / 4 * ‖x.2.1‖ ^ 2) * leg r (x.1, x.2.2, (1 / 2) • x.2.1)) fun a b => withRadials lo_order (fun k l => productMatrix lo_d_order (lo_d_power r) (3 / 4) (1 / 2) l b.1 k) (C r) b.2 a
      exact ((hC r).polynomial_mul lo_d_order (lo_d_power r) (by norm_num)).swap₀₁
  have term (r) (hr : r < lo_rank) := (((h r).radial (Q := fun a b => Kept 2 0 b a) H 6
    (fun _ _ _ => r) (fun l _ _ => l) (fun l b c => lo_room lo_order b.2 l c.2 - (b.1 + c.1))
    fun n l b c ⟨(_ : Fits lo_linear_order _ _ _), _⟩ => by
      --> r : ℕ;  hr : r < lo_rank;  n l : ℕ;  b c : Subshell;  x✝ : Kept 2 0 b (n, l) c
      --> left✝ : Fits lo_linear_order (0, b.2) (n, l) c
      --> right✝ : b.1 < lo_copies 2 0 ((n, l).1 + c.1) (n, l).2 c.2
      --> ⊢ (n < lo_height 6 r l ∧ lo_room lo_order b.2 l c.2 - (b.1 + c.1) ≤ lo_width 6 r l ∧ lo_room lo_order b.2 l c.2 - (b.1 + c.1) ≤ lo_top + 1) ∧ ∀ k < lo_room lo_order b.2 l c.2 - (b.1 + c.1), True
      have := lo_room_le lo_order b.2 l c.2
      --> this : lo_room lo_order b.2 l c.2 ≤ lo_order + 1 - max b.2 l
      have := H.orders
      --> this : lo_top = 2 * lo_order ∧ lo_order ≤ lo_linear_order ∧ lo_linear_order ≤ lo_top ∧ lo_top ≤ 48
      simp [lo_height, lo_width, hr]
      --> ⊢ n < lo_linear_order + 1 - l ∧ lo_room lo_order b.2 l c.2 ≤ lo_order + 1 - l + (b.1 + c.1) ∧ lo_room lo_order b.2 l c.2 ≤ lo_top + 1 + (b.1 + c.1)
      omega).of_eq
    (D := D r) fun _ _ _ _ => withRadials_eq_sum (hC r) _).swap₀₁
  --> term : ∀ r < lo_rank, Lists (fun a b => Kept 2 0 a b) (fun n₀ l₀ n₁ l₁ n₂ l₂ => dot (lo_room lo_order (n₀, l₀).2 l₁ (n₂, l₂).2 - ((n₀, l₀).1 + (n₂, l₂).1)) (lo_row 6 r l₁ n₁) fun x => Table.leg r n₀ l₀ n₂ l₂ x l₁) (fun a b => D r b a) (lo_gain 6 * lo_turn_error 1 lo_paired_error 0) (lo_row_error 6)
  have total : Lists (Kept 2 0) .timesLinear (fun a b c => ∑ r ∈ range lo_rank, D r b a c) _ _ :=
    Tracks.sum term
  --> total : Lists (Kept 2 0) Table.timesLinear (fun a b c => ∑ r ∈ range lo_rank, D r b a c) (∑ k ∈ range lo_rank, lo_gain 6 * lo_turn_error 1 lo_paired_error 0) (∑ k ∈ range lo_rank, lo_row_error 6)
  have := total.turned H (sum_nonneg fun _ _ => lo_row_error_nonneg 6) le_rfl expands
  --> this : ∃ D, Expands (lo_pass_order 2) (turned (lo_angle 2) timesLinear) D ∧ Lists (fun x b x_1 => 2 = 2 → b.2 % 2 = 0) (Table.turned 2 Table.timesLinear) D (lo_turn_error 2 (∑ k ∈ range lo_rank, lo_gain 6 * lo_turn_error 1 lo_paired_error 0) (∑ k ∈ range lo_rank, lo_row_error 6)) 0
  simp only [sum_const, card_range, nsmul_eq_mul, true_imp_iff] at this
  --> this : ∃ D, … ∧ Lists (fun x b x_1 => b.2 % 2 = 0) (Table.turned 2 Table.timesLinear) D (lo_turn_error 2 (↑lo_rank * (lo_gain 6 * lo_turn_error 1 lo_paired_error 0)) (↑lo_rank * lo_row_error 6)) 0
  exact this

/-- The matrices of the linear terms at the nodes, which are the stage `1` of pass `5`. -/
def Table.linearPart : ℕ → ℕ := advance 5 0 <| fill 5 0 fun j l₀ n₁ l₁ n₂ l₂ =>
  lo_sum 2 <| dot (lo_room lo_linear_order l₀ l₁ l₂ - (n₁ + n₂)) (lo_row 8 0 l₀ j)
      (turned 2 timesLinear n₂ l₂ · l₀ n₁ l₁) +
    lo_sum lo_pair_rank (∑ r ∈ range lo_pair_rank,
      dot (lo_room lo_order l₀ l₁ l₂ - n₂) (lo_row (10 + r) j l₁ n₁)
        fun k => sampled (lo_turned + r) (lo_place 4 0 j l₀ k l₁ n₂ l₂))

omit H in
theorem Kept.five {a b c : Subshell} (h : Kept 5 0 a b c) :
    a.2 % 2 = 0 ∧ (b.2 + c.2) % 2 = 0 ∧ a.1 + b.1 + (b.2 + c.2) / 2 ≤ lo_top := by
  obtain ⟨⟨⟨_, -⟩, -⟩, copy⟩ := h
  --> copy : a.1 < lo_copies 5 0 (b.1 + c.1) b.2 c.2;  left✝ : ((0, a.2).2 + b.2 + c.2) % 2 = 0
  simp only [lo_copies, Nat.reduceEqDiff, ite_false, lt_ite_zero] at copy
  simp at copy
  --> copy : (b.1 + c.1 + max b.2 c.2 ≤ lo_pass_order 5 ∧ (b.2 + c.2) % 2 = 0) ∧ a.1 < lo_top + 1 - (b.1 + c.1) - (b.2 + c.2) / 2
  omega

/-- The values of `-repulsionTerm` at the nodes, for the pair kernel with the coefficients `C`. -/
def repelled (r : ℕ) (C : Coeffs) : Coeffs := fun a b c =>
  ∑ k ∈ range (lo_order + 1), -lo_node_weight a.1 * lo_repulsion r a.1 b.2 b.1 k *
    atNodes lo_order lo_node_weight (lo_node · / √2) C a (k, b.2) c

/-- At each node, one matrix on a radial index makes the linear term of a pair square out of its
kernel. -/
theorem lists_repelled (r : ℕ) (hr : r < lo_pair_rank) :
    ∃ C, Expands lo_order (pairKernel r) C ∧
      Lists (Kept 5 0) (fun j l₀ n₁ l₁ n₂ l₂ =>
          dot (lo_room lo_order l₀ l₁ l₂ - n₂) (lo_row (10 + r) j l₁ n₁)
            fun k => Table.sampled (lo_turned + r) (lo_place 4 0 j l₀ k l₁ n₂ l₂))
        (repelled r C) (lo_gain (10 + r) * lo_sampled_error) (lo_row_error (10 + r)) := by
  obtain ⟨C, hC, h⟩ := stores_sampled H (lo_turned + r)
  --> C : Coeffs;  hC : Expands lo_order (factor (lo_turned + r)) C
  --> h : Stores 4 0 (Table.sampled (lo_turned + r)) (onLabels (atNodes lo_order lo_node_weight (fun x => lo_node x / √2) C)) lo_sampled_error
  refine ⟨C, factor_pair r ▸ hC,
    (h.read.swap₀₁.radial (Q := fun a b => Kept 5 0 b a) H (10 + r)
      (fun _ a _ => a.1) (fun l _ _ => l) (fun l a c => lo_room lo_order a.2 l c.2 - c.1)
      fun n l a c kept => ?_).swap₀₁.of_eq fun a b c _ => ?_⟩
  --> n l : ℕ;  a c : Subshell;  kept : Kept 5 0 a (n, l) c
  --> ⊢ (n < lo_height (10 + r) a.1 l ∧ lo_room lo_order a.2 l c.2 - c.1 ≤ lo_width (10 + r) a.1 l ∧ lo_room lo_order a.2 l c.2 - c.1 ≤ lo_top + 1) ∧ ∀ k < lo_room lo_order a.2 l c.2 - c.1, Kept 4 0 a (k, l) c
  · replace kept := kept.five
    --> kept : a.2 % 2 = 0 ∧ ((n, l).2 + c.2) % 2 = 0 ∧ a.1 + (n, l).1 + ((n, l).2 + c.2) / 2 ≤ lo_top
    have := lo_room_le lo_order a.2 l c.2
    --> this : lo_room lo_order a.2 l c.2 ≤ lo_order + 1 - max a.2 l
    have := H.orders
    --> this : lo_top = 2 * lo_order ∧ lo_order ≤ lo_linear_order ∧ lo_linear_order ≤ lo_top ∧ lo_top ≤ 48
    simp (disch := omega) only [lo_height, lo_width, ite_eq_right, ite_eq_left]
    --> ⊢ (n < lo_top + 1 - a.1 - l / 2 ∧ lo_room lo_order a.2 l c.2 - c.1 ≤ lo_order + 1 - l ∧ …) ∧ …
    refine ⟨by omega, fun k hk => ?_⟩
    --> k : ℕ;  hk : k < lo_room lo_order a.2 l c.2 - c.1
    rw [Nat.lt_sub_iff_add_lt, lt_room_iff] at hk
    --> hk : IsTriad a.2 l c.2 ∧ 2 * (k + c.1) + (a.2 + l + c.2) ≤ 2 * lo_order
    exact ⟨show Fits lo_order _ _ _ by omega, lt_copies_four.2 (by omega)⟩
  --> a b c : Subshell;  x✝ : Kept 5 0 a b c
  --> ⊢ repelled r C a b c = ∑ k ∈ range (lo_room lo_order a.2 b.2 c.2 - c.1), lo_matrix (10 + r) a.1 b.2 b.1 k * atNodes lo_order lo_node_weight (fun x => lo_node x / √2) C a (k, b.2) c
  · simp (disch := omega) only [lo_matrix, ite_eq_right, Nat.add_sub_cancel_left]
    --> ⊢ repelled r C a b c = ∑ x ∈ …, -lo_node_weight a.1 * lo_repulsion r a.1 b.2 b.1 x * atNodes lo_order lo_node_weight (fun x => lo_node x / √2) C a (x, b.2) c
    refine eventually_constant_sum
      (fun k hk => mul_eq_zero_of_right _ (hC.withRadials_eq_zero _ ?_))
      (by have := lo_room_le lo_order a.2 b.2 c.2; /-> this : lo_room lo_order a.2 b.2 c.2 ≤ lo_order + 1 - max a.2 b.2  ⊢ lo_room lo_order a.2 b.2 c.2 - c.1 ≤ lo_order + 1 -/ omega)
    --> k : ℕ;  hk : k ≥ lo_room lo_order a.2 b.2 c.2 - c.1  ⊢ ¬Fits lo_order (0, a.2) (k, b.2) c
    rw [ge_iff_le, ← not_lt, Nat.lt_sub_iff_add_lt, lt_room_iff] at hk
    --> hk : ¬(IsTriad a.2 b.2 c.2 ∧ 2 * (k + c.1) + (a.2 + b.2 + c.2) ≤ 2 * lo_order)
    omega

/-- `X` holds the matrices of `f` at the nodes, with the squared weights. -/
def HasSamples (f : Triple → ℝ) (X : ℕ → Blocks) : Prop :=
  ∀ j, HasMatrix (fun x => lo_node_weight j ^ 2 * f (lo_node j • polarAxis, x)) (X j)

omit H in
theorem hasSamples_atNodes (h : Expands K f C) :
    HasSamples f (matrices (atNodes K (lo_node_weight · ^ 2) lo_node C)) := fun _ =>
  ((h.hasMatrix _).const_mul _).congr (fun _ => rfl) fun _ _ _ _ _ => matrices_atNodes ..

omit H in
theorem hasSamples_repelled {r : ℕ} (h : Expands lo_order (pairKernel r) C) :
    HasSamples
      (fun x => -repulsionTerm r ((√2)⁻¹ • x.1) x.2.1 x.2.2) (matrices (repelled r C)) := by
  refine fun j => ((hasMatrix_repulsionTerm h j).const_mul (-lo_node_weight j ^ 2)).congr
    (fun _ => by ring) fun m b c _ _ => ?_
  --> j m : ℕ;  b c : Subshell;  x✝¹ : m ≤ b.2;  x✝ : m ≤ c.2
  --> ⊢ matrices (repelled r C) j m b c = -lo_node_weight j ^ 2 * ∑ k ∈ range (lo_order + 1), lo_repulsion r j b.2 b.1 k * onAxis lo_order C (lo_node j / √2) m (k, b.2) c
  simp only [axial, repelled, atNodes, withRadials, mul_sum]
  exact sum_comm.trans (by congr! 3; /-> a✝² : x✝² ∈ range (lo_order + 1);  a✝¹ : x✝¹ ∈ range (min b.2 c.2 + 1);  a✝ : x✝ ∈ range (lo_order + 1)  ⊢ (long) -/ ring)

/-- The linear terms have a finite order. -/
theorem linearPart_mem : linearPart ∈ kernels lo_top := by
  obtain ⟨C, hC, -⟩ := lists_timesLinear H
  --> C : Coeffs;  hC : Expands lo_linear_order (turned 1 timesLinear) C
  exact sub_mem (hC.swap₀₁.swap₁₂.mono H.orders.2.2.1).mem
    (sum_mem_kernels (s := range lo_pair_rank) fun r _ => repulsionTerm_mem r)

/-- The values of the linear terms at the nodes, in fixed point. -/
theorem stores_linearPart :
    ∃ X, HasSamples linearPart X ∧
      Stores 5 1 Table.linearPart (onHelicities X) lo_linear_error := by
  have orders := H.orders
  --> orders : lo_top = 2 * lo_order ∧ lo_order ≤ lo_linear_order ∧ lo_linear_order ≤ lo_top ∧ lo_top ≤ 48
  obtain ⟨C, hC, h⟩ := lists_timesLinear H
  --> C : Coeffs;  hC : Expands lo_linear_order (turned 1 timesLinear) C
  --> h : Lists (fun x b x_1 => b.2 % 2 = 0) (Table.turned 2 Table.timesLinear) C lo_cubic_error 0
  replace hC := hC.swap₀₁.swap₁₂
  --> hC : Expands lo_linear_order (fun x => turned 1 timesLinear ((x.1, x.2.2, x.2.1).2.1, (x.1, x.2.2, x.2.1).1, (x.1, x.2.2, x.2.1).2.2)) fun a b c => C c a b
  choose! D hD pairs using lists_repelled H
  -- Evaluate the part that comes from the cubic squares at the nodes,
  --> D : ℕ → Coeffs;  hD : ∀ r < lo_pair_rank, Expands lo_order (pairKernel r) (D r)
  --> pairs : ∀ r < lo_pair_rank, Lists (Kept 5 0) (fun j l₀ n₁ l₁ n₂ l₂ => dot (lo_room lo_order l₀ l₁ l₂ - n₂) (lo_row (10 + r) j l₁ n₁) fun k => Table.sampled (lo_turned + r) (lo_place 4 0 j l₀ k l₁ n₂ l₂)) (repelled r (D r)) (lo_gain (10 + r) * lo_sampled_error) (lo_row_error (10 + r))
  let A := atNodes lo_linear_order (lo_node_weight · ^ 2) lo_node fun a b c => C c a b
  have cubic := (h.swap₀₁.swap₁₂.radial (Q := Kept 5 0) H 8 (fun _ _ _ => 0) (fun l _ _ => l)
    (fun l b c => lo_room lo_linear_order l b.2 c.2 - (b.1 + c.1)) fun j l b c kept => by
      --> j l : ℕ;  b c : Subshell;  kept : Kept 5 0 (j, l) b c
      --> ⊢ (j < lo_height 8 0 l ∧ lo_room lo_linear_order l b.2 c.2 - (b.1 + c.1) ≤ lo_width 8 0 l ∧ lo_room lo_linear_order l b.2 c.2 - (b.1 + c.1) ≤ lo_top + 1) ∧ ∀ k < lo_room lo_linear_order l b.2 c.2 - (b.1 + c.1), (k, l).2 % 2 = 0
      replace kept := kept.five
      --> kept : (j, l).2 % 2 = 0 ∧ (b.2 + c.2) % 2 = 0 ∧ (j, l).1 + b.1 + (b.2 + c.2) / 2 ≤ lo_top
      have := lo_room_le lo_linear_order l b.2 c.2
      --> this : lo_room lo_linear_order l b.2 c.2 ≤ lo_linear_order + 1 - max l b.2
      exact ⟨by simp [lo_height, lo_width]; omega, fun _ _ => kept.1⟩).of_eq (D := A)
    fun _ _ _ _ => withRadials_eq_sum hC _
  -- and add those of the pair squares.
  --> cubic : Lists (Kept 5 0) (fun n l n₁ l₁ n₂ l₂ => dot (lo_room lo_linear_order l (n₁, l₁).2 (n₂, l₂).2 - ((n₁, l₁).1 + (n₂, l₂).1)) (lo_row 8 0 l n) fun x => Table.turned 2 Table.timesLinear n₂ l₂ x l n₁ l₁) A (lo_gain 8 * lo_cubic_error) (lo_row_error 8)
  refine ⟨matrices fun a b c => A a b c + ∑ r ∈ range lo_pair_rank, repelled r (D r) a b c,
    fun j => ?_, Stores.helicities (Lists.fill ?_ H.1 ?_) H fun j l b c out => ?_⟩
  --> j : ℕ
  --> ⊢ HasMatrix (fun x => lo_node_weight j ^ 2 * linearPart (lo_node j • polarAxis, x)) (matrices (fun a b c => A a b c + ∑ r ∈ range lo_pair_rank, repelled r (D r) a b c) j)
  · refine ((hasSamples_atNodes hC j).add (.sum (range lo_pair_rank) fun r hr =>
      hasSamples_repelled (hD r (mem_range.1 hr)) j)).congr (fun x => ?_) fun m b c _ _ => ?_
    --> x : Space × Space  ⊢ (long)
    · simp only [linearPart, ← mul_sum, sum_neg_distrib, ← mul_add, sub_eq_add_neg]
    --> m : ℕ;  b c : Subshell;  x✝¹ : m ≤ b.2;  x✝ : m ≤ c.2
    --> ⊢ matrices … j m b c = matrices (atNodes lo_linear_order (fun x => lo_node_weight x ^ 2) lo_node fun a b c => C c a b) j m b c + ∑ i ∈ range lo_pair_rank, matrices (repelled i (D i)) j m b c
    · simp only [axial, mul_add, sum_add_distrib, mul_sum, sum_comm (s := range lo_pair_rank), A]
  · exact cubic.add (.sum pairs)
  --> ⊢ 0 ≤ lo_row_error 8 + ∑ r ∈ range lo_pair_rank, lo_row_error (10 + r)
  · exact add_nonneg (lo_row_error_nonneg 8) (sum_nonneg fun _ _ => lo_row_error_nonneg _)
  -- Neither has anything beyond the order `lo_top`, where the table ends.
  --> j l : ℕ;  b c : Subshell;  out : ¬Fits (lo_pass_order 5) (if 5 ≤ 2 then j else 0, l) b c
  --> ⊢ A (j, l) b c + ∑ r ∈ range lo_pair_rank, repelled r (D r) (j, l) b c = 0
  · change ¬Fits lo_top (0, l) b c at out
    rw [show A (j, l) b c = 0 from hC.withRadials_eq_zero _ (by omega), zero_add]
    --> ⊢ ∑ r ∈ range lo_pair_rank, repelled r (D r) (j, l) b c = 0
    refine sum_eq_zero fun r hr => sum_eq_zero fun k _ => ?_
    --> r : ℕ;  hr : r ∈ range lo_pair_rank;  k : ℕ;  x✝ : k ∈ range (lo_order + 1)
    --> ⊢ -lo_node_weight (j, l).1 * lo_repulsion r (j, l).1 b.2 b.1 k * atNodes lo_order lo_node_weight (fun x => lo_node x / √2) (D r) (j, l) (k, b.2) c = 0
    simp only [lo_repulsion]
    --> ⊢ (-lo_node_weight j * if b.1 ≤ lo_pair_rank * k + r ∧ lo_pair_rank * k + r ≤ lo_order + k then lo_plateau_at (lo_order + 1 + k - (lo_pair_rank * k + r)) j * lo_chi b.2 (lo_pair_rank * k + r) b.1 else 0) * … = 0
    split_ifs
    --> h✝ : b.1 ≤ lo_pair_rank * k + r ∧ lo_pair_rank * k + r ≤ lo_order + k
    --> ⊢ -lo_node_weight j * (… * …) * … = 0
    · exact mul_eq_zero_of_right _ ((hD r (mem_range.1 hr)).withRadials_eq_zero _ (by omega))
    --> h✝ : ¬(b.1 ≤ lo_pair_rank * k + r ∧ lo_pair_rank * k + r ≤ lo_order + k)
    --> ⊢ -lo_node_weight j * 0 * atNodes lo_order lo_node_weight (fun x => lo_node x / √2) (D r) (j, l) (k, b.2) c = 0
    · simp

end Jellium.Cubic

end

end Jellium.Lower.Cubic.Samples

section Jellium.Lower.Cubic.Products

/-!
# The products

At each node and for each helicity, a channel is a sum of squares of matrices. This is the only
step that is not linear. Its errors are proportional to the norms of the factors, which the checker
computes.

The main statement is `stores_channel`.
-/

open Finset Numerics Jellium.Oscillator
open scoped Shortcuts

noncomputable section

namespace Jellium.Cubic

/-- The errors of the terms of a product of matrices, whose entries may be labelled in any way. If
the computed matrix `T` has the norm `r` and the error `e`, then the product has the error
`T e + e (T - e)`. -/
theorem Tracks.product {ι κ α : Type*} {P : ι → Prop} {Q : κ → Prop} {T : ι → ℕ} {x : ι → ℝ}
    {ε r : ℝ} (h : Tracks P T x ε 0) (norm : EuclideanLE P (fun i => lo_value (T i)) r)
    (t : κ → Finset α) (σ τ : κ → α → ι) (maps : ∀ k, Q k → ∀ a ∈ t k, P (σ k a) ∧ P (τ k a))
    (inj : ∀ k k' a a' b b', σ k a = σ k' a' → τ k b = τ k' b' → k = k' ∧ a = a' ∧ b = b') :
    ∃ e : κ → α → ℝ, EuclideanLE Q (fun k => ∑ a ∈ t k, e k a) ((2 * r + ε) * ε) ∧
      ∀ k, Q k → ∀ a ∈ t k,
        Near (lo_times (T (σ k a)) (T (τ k a))) (x (σ k a) * x (τ k a) + e k a) (1 / lo_one) := by
  obtain ⟨e, he, near⟩ := h
  --> e : ι → ℝ;  he : EuclideanLE P e ε;  near : ∀ (i : ι), P i → Near (T i) (x i + e i) 0
  have total := (norm.product he t σ τ maps inj).add
    (he.product (norm.add (he.const_mul (-1))) t σ τ maps inj)
  --> total : EuclideanLE Q (fun i => ∑ a ∈ t i, lo_value (T (σ i a)) * e (τ i a) + ∑ a ∈ t i, e (σ i a) * (lo_value (T (τ i a)) + -1 * e (τ i a))) (r * ε + ε * (r + |(-1)| * ε))
  simp only [← sum_add_distrib,
    show r * ε + ε * (r + |-1| * ε) = (2 * r + ε) * ε by simp; ring] at total
  --> total : EuclideanLE Q (fun i => ∑ x ∈ t i, (lo_value (T (σ i x)) * e (τ i x) + e (σ i x) * (lo_value (T (τ i x)) + -1 * e (τ i x)))) ((2 * r + ε) * ε)
  refine ⟨_, total, fun k hk a ha valid => ?_⟩
  --> k : κ;  hk : Q k;  a : α;  ha : a ∈ t k;  valid : lo_times (T (σ k a)) (T (τ k a)) < lo_invalid
  --> ⊢ |lo_value (lo_times (T (σ k a)) (T (τ k a))) - (x (σ k a) * x (τ k a) + (lo_value (T (σ k a)) * e (τ k a) + e (σ k a) * (lo_value (T (τ k a)) + -1 * e (τ k a))))| ≤ 1 / ↑lo_one
  obtain ⟨left, right, -, close⟩ := of_times_lt valid
  --> left : T (σ k a) < lo_invalid;  right : T (τ k a) < lo_invalid
  --> close : |lo_value (lo_times (T (σ k a)) (T (τ k a))) - lo_value (T (σ k a)) * lo_value (T (τ k a))| ≤ 1 / ↑lo_one
  convert close using 3
  --> ⊢ x (σ k a) * x (τ k a) + … = lo_value (T (σ k a)) * lo_value (T (τ k a))
  rw [(near _ (maps k hk a ha).1).eq left, (near _ (maps k hk a ha).2).eq right]
  --> ⊢ x (σ k a) * x (τ k a) + ((x (σ k a) + e (σ k a)) * e (τ k a) + e (σ k a) * (x (τ k a) + e (τ k a) + -1 * e (τ k a))) = (x (σ k a) + e (σ k a)) * (x (τ k a) + e (τ k a))
  ring

/-- A bound on the Euclidean norm of the matrices of a factor. -/
def factorNorm (T : ℕ → ℕ) : ℝ := √((∑ i ∈ range (lo_size 4 1), lo_square (T i) : ℕ) / (2 ^ 40 : ℕ))

theorem euclideanLE_factorNorm (H : IsLaidOut) (T : ℕ → ℕ) :
    EuclideanLE (Slot.In 4 1) (fun x => lo_value (T (x.address 4 1))) (factorNorm T) := by
  rw [factorNorm, Nat.cast_sum, sum_div]
  --> ⊢ EuclideanLE (Slot.In 4 1) … √(∑ i ∈ range (lo_size 4 1), ↑(lo_square (T i)) / ↑(2 ^ 40))
  exact (euclideanLE_range _ fun i => value_sq_le (T i)).comp _ (fun _ => H.address_lt)
    fun _ _ hx hy same => by rw [← H.ofAddress_address hx, same, H.ofAddress_address hy]

/-- The sum of the squares of the matrices in the tables `T f`. -/
def Table.products (factors : ℕ) (T : ℕ → ℕ → ℕ) (x : Slot) : ℕ :=
  let ⟨m, u, v, n₂, n₁, j⟩ := x
  let count := lo_top + 1 - (2 * m + v)
  lo_sum count (∑ e ∈ range count, lo_sum factors (∑ f ∈ range factors,
    lo_sum (e / 2 + 1) (∑ n ∈ range (e / 2 + 1),
      lo_times (T f (lo_factor_row m u n₁ e + j + n * (lo_top + 1 - m - (u + 1) / 2)))
        (T f (lo_factor_row m v n₂ e + j + n * (lo_top + 1 - m - (v + 1) / 2))))))

variable {x : Slot} {ε : ℝ}

/-- The range of the indices in the table of products. By symmetry it has only `u ≤ v`, and by
parity only even `u + v`. -/
theorem Slot.In.products (hx : x.In 3 1) :
    2 * x.k ≤ x.u ∧ 2 * x.r ≤ x.v ∧ x.u ≤ x.v ∧
    (x.u + x.v) % 2 = 0 ∧ x.j + x.h + (x.u + x.v) / 2 ≤ lo_top := by
  obtain ⟨row : _ < x.v / 2 + 1, entry : _ < x.u / 2 + 1, copy, -⟩ := hx
  --> row : x.r < x.v / 2 + 1;  entry : x.k < x.u / 2 + 1;  copy : x.j < lo_copies 3 1 x.h x.u x.v
  simp [lt_copies_iff] at copy
  --> copy : x.h + (x.u + x.v + 1) / 2 ≤ lo_pass_order 3 ∧ (x.u + x.v) % 2 = 0 ∧ x.u ≤ x.v ∧ x.j + x.h + (x.u + x.v) / 2 ≤ lo_top
  omega

/-- The table of a factor has the entries that the products need, at the addresses that they
read. -/
theorem factor_in {m e u r n j : ℕ}
    (h : 2 * m + e + u ≤ lo_top ∧ 2 * r ≤ u ∧ 2 * n ≤ e ∧ j + m + (u + 1) / 2 ≤ lo_top) :
    Slot.In 4 1 ⟨m, e, u, r, n, j⟩ ∧
    Slot.address 4 1 ⟨m, e, u, r, n, j⟩ =
      lo_factor_row m u r e + j + n * (lo_top + 1 - m - (u + 1) / 2) := by
  have copies : lo_copies 4 1 m e u = lo_top + 1 - m - (u + 1) / 2 := by
    have : ¬lo_order < m + (e + u + 1) / 2 := by unfold lo_top at h; /-> h : 2 * m + e + u ≤ 2 * lo_order ∧ 2 * r ≤ u ∧ 2 * n ≤ e ∧ j + m + (u + 1) / 2 ≤ 2 * lo_order -/ omega
    simp [lo_copies, lo_pass_order, this]
  exact ⟨⟨show r < u / 2 + 1 by omega, show n < e / 2 + 1 by omega, by simp only [copies]; /-> ⊢ j < lo_top + 1 - m - (u + 1) / 2 -/ omega,
      by decide⟩,
    by rw [Slot.address_eq, ← copies, lo_factor_row]⟩

/-- The degrees and the nodes of the subshells over which the product `x` sums. -/
abbrev contracted (x : Slot) : Finset (Σ _ : ℕ, ℕ) :=
  (range (lo_top + 1 - (2 * x.h + x.v))).sigma fun e => range (e / 2 + 1)

/-- The checker's inner loop, over degrees and radial nodes, meets each orbital that can contribute
to a product exactly once. -/
theorem sum_contracted (hx : x.In 3 1) {F : Subshell → ℝ}
    (support : ∀ a, F a ≠ 0 → x.h ≤ a.2 ∧ a.1 + x.r + max a.2 (x.h + (x.v - 2 * x.r)) ≤ lo_order) :
    ∑ i ∈ contracted x, F (subshell x.h i.1 i.2) = ∑ a ∈ subshells lo_order, F a := by
  obtain ⟨-, _, -⟩ := hx.products
  --> left✝ : 2 * x.r ≤ x.v
  refine sum_bij_ne_zero (fun i _ _ => subshell x.h i.1 i.2)
    (fun i _ h => mem_subshells.2 (by have := support _ h; omega)) ?_ (fun a _ h => ?_)
    fun _ _ _ => rfl
  --> ⊢ ∀ a₁ ∈ contracted x, F (subshell x.h a₁.fst a₁.snd) ≠ 0 → ∀ a₂ ∈ contracted x, F (subshell x.h a₂.fst a₂.snd) ≠ 0 → subshell x.h a₁.fst a₁.snd = subshell x.h a₂.fst a₂.snd → a₁ = a₂
  · rintro ⟨e, n⟩ h - ⟨e', n'⟩ h' -
    --> e n : ℕ;  h : ⟨e, n⟩ ∈ contracted x;  e' n' : ℕ;  h' : ⟨e', n'⟩ ∈ contracted x
    --> ⊢ subshell x.h ⟨e, n⟩.fst ⟨e, n⟩.snd = subshell x.h ⟨e', n'⟩.fst ⟨e', n'⟩.snd → ⟨e, n⟩ = ⟨e', n'⟩
    simp at h h' ⊢
    --> h : e < lo_top + 1 - (2 * x.h + x.v) ∧ n ≤ e / 2
    --> h' : e' < lo_top + 1 - (2 * x.h + x.v) ∧ n' ≤ e' / 2
    --> ⊢ n = n' → e - 2 * n = e' - 2 * n' → e = e' ∧ n = n'
    omega
  --> a : Subshell;  x✝ : a ∈ subshells lo_order;  h : F a ≠ 0
  --> ⊢ ∃ a_1, ∃ (_ : a_1 ∈ contracted x) (_ : F (subshell x.h a_1.fst a_1.snd) ≠ 0), subshell x.h a_1.fst a_1.snd = a
  · have := support a h
    --> this : x.h ≤ a.2 ∧ a.1 + x.r + max a.2 (x.h + (x.v - 2 * x.r)) ≤ lo_order
    have same : subshell x.h (2 * a.1 + a.2 - x.h) a.1 = a := Prod.ext rfl (by dsimp only; /-> ⊢ x.h + (2 * a.1 + a.2 - x.h - 2 * a.1) = a.2 -/ omega)
    exact ⟨⟨2 * a.1 + a.2 - x.h, a.1⟩, by simp [lo_top]; omega, by rwa [same], same⟩

/-- If each factor has the error `ε`, then its square has the error `(2 ‖factor‖ + ε) ε`, besides
the rounding of the sum. -/
theorem tracks_products (H : IsLaidOut) {T : ℕ → ℕ → ℕ} {X : ℕ → ℕ → Blocks} (factors : ℕ)
    (h : ∀ f, Stores 4 1 (T f) (onHelicities (X f)) ε)
    (support : ∀ f j m a b, X f j m a b ≠ 0 → m ≤ a.2 ∧ a.1 + b.1 + max a.2 b.2 ≤ lo_order) :
    Tracks (Slot.In 3 1) (Table.products factors T)
      (onHelicities fun j m b c =>
        ∑ f ∈ range factors, ∑ a ∈ subshells lo_order, X f j m a b * X f j m a c)
      (∑ f ∈ range factors, (2 * factorNorm (T f) + ε) * ε)
      ((∑ e ∈ range (lo_top + 1), factors * (e / 2 + 1) : ℕ) / lo_one) := by
  have left {x : Slot} (hx : x.In 3 1) {i} (hi : i ∈ contracted x) :=
    @factor_in x.h i.1 x.u x.k i.2 x.j (by have := hx.products; simp at hi; /-> x : Slot;  hx : Slot.In 3 1 x;  i : (_ : ℕ) × ℕ;  this : 2 * x.k ≤ x.u ∧ 2 * x.r ≤ x.v ∧ x.u ≤ x.v ∧ (x.u + x.v) % 2 = 0 ∧ x.j + x.h + (x.u + x.v) / 2 ≤ lo_top;  hi : i.fst < lo_top + 1 - (2 * x.h + x.v) ∧ i.snd ≤ i.fst / 2  ⊢ 2 * x.h + i.fst + x.u ≤ lo_top ∧ 2 * x.k ≤ x.u ∧ 2 * i.snd ≤ i.fst ∧ x.j + x.h + (x.u + 1) / 2 ≤ lo_top -/ omega)
  --> left : ∀ {x : Slot}, Slot.In 3 1 x → ∀ {i : (_ : ℕ) × ℕ}, i ∈ contracted x → Slot.In 4 1 { h := x.h, u := i.fst, v := x.u, r := x.k, k := i.snd, j := x.j } ∧ Slot.address 4 1 { h := x.h, u := i.fst, v := x.u, r := x.k, k := i.snd, j := x.j } = lo_factor_row x.h x.u x.k i.fst + x.j + i.snd * (lo_top + 1 - x.h - (x.u + 1) / 2)
  have right {x : Slot} (hx : x.In 3 1) {i} (hi : i ∈ contracted x) :=
    @factor_in x.h i.1 x.v x.r i.2 x.j (by have := hx.products; simp at hi; /-> x : Slot;  hx : Slot.In 3 1 x;  i : (_ : ℕ) × ℕ;  this : 2 * x.k ≤ x.u ∧ 2 * x.r ≤ x.v ∧ x.u ≤ x.v ∧ (x.u + x.v) % 2 = 0 ∧ x.j + x.h + (x.u + x.v) / 2 ≤ lo_top;  hi : i.fst < lo_top + 1 - (2 * x.h + x.v) ∧ i.snd ≤ i.fst / 2  ⊢ 2 * x.h + i.fst + x.v ≤ lo_top ∧ 2 * x.r ≤ x.v ∧ 2 * i.snd ≤ i.fst ∧ x.j + x.h + (x.v + 1) / 2 ≤ lo_top -/ omega)
  --> right : ∀ {x : Slot}, Slot.In 3 1 x → ∀ {i : (_ : ℕ) × ℕ}, i ∈ contracted x → Slot.In 4 1 { h := x.h, u := i.fst, v := x.v, r := x.r, k := i.snd, j := x.j } ∧ Slot.address 4 1 { h := x.h, u := i.fst, v := x.v, r := x.r, k := i.snd, j := x.j } = lo_factor_row x.h x.v x.r i.fst + x.j + i.snd * (lo_top + 1 - x.h - (x.v + 1) / 2)
  choose error small near using fun f => (h f).product (Q := Slot.In 3 1)
    (euclideanLE_factorNorm H (T f)) contracted (fun x i => ⟨x.h, i.1, x.u, x.k, i.2, x.j⟩)
    (fun x i => ⟨x.h, i.1, x.v, x.r, i.2, x.j⟩) (fun _ hx _ hi => ⟨(left hx hi).1, (right hx hi).1⟩)
    fun _ _ _ _ _ _ => by simp +contextual [Slot.ext_iff, Sigma.ext_iff]
  --> error : ℕ → Slot → (_ : ℕ) × ℕ → ℝ
  --> small : ∀ (f : ℕ), EuclideanLE (Slot.In 3 1) (fun k => ∑ a ∈ contracted k, error f k a) ((2 * factorNorm (T f) + ε) * ε)
  refine ⟨_, .sum fun f _ => small f, fun x hx => ?_⟩
  --> x : Slot;  hx : Slot.In 3 1 x
  --> ⊢ Near (Table.products factors T x) (onHelicities (fun j m b c => …) x + ∑ k ∈ range factors, ∑ a ∈ contracted x, error k x a) …
  have reindex (f) := sum_contracted hx
    (F := fun a => X f x.j x.h a (subshell x.h x.u x.k) * X f x.j x.h a (subshell x.h x.v x.r))
    fun a h => support _ _ _ _ _ (right_ne_zero_of_mul h)
  --> reindex : ∀ (f : ℕ), ∑ i ∈ contracted x, X f x.j x.h (subshell x.h i.fst i.snd) (subshell x.h x.u x.k) * X f x.j x.h (subshell x.h i.fst i.snd) (subshell x.h x.v x.r) = ∑ a ∈ subshells lo_order, X f x.j x.h a (subshell x.h x.u x.k) * X f x.j x.h a (subshell x.h x.v x.r)
  simp only [onHelicities, ← reindex, ← sum_add_distrib, sum_sigma]
  --> ⊢ Near (Table.products factors T x) (∑ x_1 ∈ range factors, ∑ x_2 ∈ range (lo_top + 1 - (2 * x.h + x.v)), ∑ x_3 ∈ range (x_2 / 2 + 1), (X x_1 x.j x.h (subshell x.h x_2 x_3) (subshell x.h x.u x.k) * X x_1 x.j x.h (subshell x.h x_2 x_3) (subshell x.h x.v x.r) + error x_1 x ⟨x_2, x_3⟩)) …
  rw [sum_comm]
  --> ⊢ Near (Table.products factors T x) (∑ y ∈ …, ∑ x_1 ∈ range factors, ∑ x_2 ∈ range (y / 2 + 1), (X x_1 x.j x.h (subshell x.h y x_2) (subshell x.h x.u x.k) * X x_1 x.j x.h (subshell x.h y x_2) (subshell x.h x.v x.r) + error x_1 x ⟨y, x_2⟩)) …
  refine .mono (.sum fun e he => .sum fun f _ => .sum (η := fun _ => 1 / lo_one) fun n hn => ?_) ?_
  --> e : ℕ;  he : e < lo_top + 1 - (2 * x.h + x.v);  f : ℕ;  x✝ : f < factors;  n : ℕ;  hn : n < e / 2 + 1
  --> ⊢ Near (lo_times (T f (lo_factor_row x.h x.u x.k e + x.j + n * (lo_top + 1 - x.h - (x.u + 1) / 2))) (T f (lo_factor_row x.h x.v x.r e + x.j + n * (lo_top + 1 - x.h - (x.v + 1) / 2)))) (X f x.j x.h (subshell x.h e n) (subshell x.h x.u x.k) * X f x.j x.h (subshell x.h e n) (subshell x.h x.v x.r) + error f x ⟨e, n⟩) (1 / ↑lo_one)
  · have mem : ⟨e, n⟩ ∈ contracted x := mem_sigma.2 ⟨mem_range.2 he, mem_range.2 hn⟩
    rw [← (left hx mem).2, ← (right hx mem).2]
    --> ⊢ Near (lo_times (T f (Slot.address 4 1 { h := x.h, u := ⟨e, n⟩.fst, v := x.u, r := x.k, k := ⟨e, n⟩.snd, j := x.j })) (T f (Slot.address 4 1 { h := x.h, u := ⟨e, n⟩.fst, v := x.v, r := x.r, k := ⟨e, n⟩.snd, j := x.j }))) … (1 / ↑lo_one)
    exact near f x hx _ mem
  --> ⊢ ∑ k ∈ …, ∑ k_1 ∈ range factors, ∑ k ∈ range (k / 2 + 1), 1 / ↑lo_one ≤ … / ↑lo_one
  · simp only [sum_const, card_range, nsmul_eq_mul, ← Nat.cast_mul, ← mul_div_assoc, mul_one,
      ← sum_div, ← Nat.cast_sum]
    --> ⊢ ↑(∑ x ∈ …, factors * (x / 2 + 1)) / ↑lo_one ≤ ↑(∑ x ∈ range (lo_top + 1), factors * (x / 2 + 1)) / ↑lo_one
    gcongr
    --> ⊢ lo_top + 1 - (2 * x.h + x.v) ≤ lo_top + 1
    omega

/-- The matrices of the channel `c` at the nodes, which are the stage `1` of pass `3`. -/
def Table.channel (c i : ℕ) : ℕ :=
  let x := Slot.ofAddress 3 1 i
  lo_sum 2 <| products (lo_factors c) (fun f => advance 4 0 (sampled (lo_first c + f))) x +
    if c = 2 then
      lo_sum 2 (linearPart (x.address 5 1) + linearPart (lo_address 5 1 x.h x.v x.u x.k x.r x.j))
    else lo_zero

/-- The Euclidean norm of the errors of `Table.channel`. -/
def productError (c : ℕ) : ℝ :=
  ∑ f ∈ range (lo_factors c),
      (2 * factorNorm (advance 4 0 (Table.sampled (lo_first c + f))) + lo_factor_error) *
        lo_factor_error +
    (if c = 2 then 2 * lo_linear_error else 0) +
    √(lo_size 3 1) * ((∑ e ∈ range (lo_top + 1), lo_factors c * (e / 2 + 1) : ℕ) / lo_one)

theorem linear_in
    (h : 2 * x.k ≤ x.u ∧ 2 * x.r ≤ x.v ∧ (x.u + x.v) % 2 = 0 ∧
      x.j + x.h + (x.u + x.v) / 2 ≤ lo_top) : x.In 5 1 where
  row := show _ < x.v / 2 + 1 by omega
  entry := show _ < x.u / 2 + 1 by omega
  copy := by
    --> ⊢ x.j < lo_copies 5 1 x.h x.u x.v
    simp only [lo_copies, Nat.reduceEqDiff, ite_false, lt_ite_zero]
    --> ⊢ ¬((lo_pass_order 5 < x.h + if False ∨ 8 ≤ 1 then max x.u x.v else (x.u + x.v + 1) / 2) ∨ (False ∨ True) ∧ (x.u + x.v) % 2 = 1 ∨ False ∧ 1 ≤ 4 ∧ x.v < x.u ∨ 4 ≤ 5 ∧ 2 ≤ 1 ∨ False ∧ x.u % 2 = 1 ∨ 2 ≤ 5 ∧ 6 ≤ 1 ∧ (if 1 ≤ 7 then x.h + x.u else x.u) % 2 = 1) ∧ x.j < if 5 ≤ 2 then lo_pass_order 5 + 1 - (x.h + if False ∨ 8 ≤ 1 then max x.u x.v else (x.u + x.v + 1) / 2) else lo_top + 1 - x.h - (x.u + x.v) / 2
    simp [lo_pass_order]
    --> ⊢ (x.h + (x.u + x.v + 1) / 2 ≤ lo_top ∧ (x.u + x.v) % 2 = 0) ∧ x.j < lo_top + 1 - x.h - (x.u + x.v) / 2
    omega

variable (H : HasMatrices)
include H

/-- The products of two kernels still have a finite order. -/
theorem channel_mem (c : ℕ) : channel c ∈ kernels lo_top := by
  obtain ⟨C, hC⟩ := exists_expands (linearPart_mem H)
  --> C : Coeffs;  hC : Expands lo_top linearPart C
  have mem (f) := (computes_factor H f).choose_spec.1.mem
  --> mem : ∀ (f : ℕ), factor f ∈ kernels lo_order
  refine add_mem (a := fun x => ∑ f ∈ _, _) (b := fun x => ite _ _ _) ?_ ?_
  --> ⊢ (fun x => ∑ f ∈ range (lo_factors c), contract (factor (lo_first c + f)) (factor (lo_first c + f)) x) ∈ kernels lo_top
  · rw [lo_top, two_mul]
    --> ⊢ … ∈ kernels (lo_order + lo_order)
    exact sum_mem_kernels fun f _ => contract_mem_kernels (mem _) (mem _)
  --> ⊢ (fun x => if c = 2 then linearPart x + linearPart (x.1, x.2.2, x.2.1) else 0) ∈ kernels lo_top
  · split_ifs
    --> h✝ : c = 2  ⊢ (fun x => linearPart x + linearPart (x.1, x.2.2, x.2.1)) ∈ kernels lo_top
    exacts [(hC.add hC.swap₁₂).mem, zero_mem _]

/-- The table of a channel holds its matrices at the nodes, within `productError`. -/
theorem stores_channel (c : ℕ) :
    ∃ X, HasSamples (channel c) X ∧ (∀ j m a b, X j m a b = X j m b a) ∧
      Stores 3 1 (Table.channel c) (onHelicities X) (productError c) := by
  choose C hC h using fun f => stores_sampled H (lo_first c + f)
  --> C : ℕ → Coeffs;  hC : ∀ (f : ℕ), Expands lo_order (factor (lo_first c + f)) (C f)
  --> h : ∀ (f : ℕ), Stores 4 0 (Table.sampled (lo_first c + f)) (onLabels (atNodes lo_order lo_node_weight (fun x => lo_node x / √2) (C f))) lo_sampled_error
  obtain ⟨Y, hY, linear⟩ := stores_linearPart H
  --> Y : ℕ → Blocks;  hY : HasSamples linearPart Y
  --> linear : Stores 5 1 Table.linearPart (onHelicities Y) lo_linear_error
  let M (f) := matrices (atNodes lo_order lo_node_weight (lo_node · / √2) (C f))
  have products := tracks_products (X := M) H.1 (lo_factors c)
    (fun f => (h f).helicities H fun _ _ _ _ => (hC f).withRadials_eq_zero _) fun f j m a b ne =>
      ⟨not_lt.1 fun lt => ne (axial_eq_zero (.inl lt)),
        not_lt.1 fun lt => ne ((hC f).axial_eq_zero (fun n l => _ * radial n l _) m lt)⟩
  -- The exact matrices are the squares of the factors, and for pairs also the linear terms.
  refine ⟨fun j m b b' =>
      ∑ f ∈ range (lo_factors c), ∑ a ∈ subshells lo_order, M f j m a b * M f j m a b' +
        if c = 2 then Y j m b b' + Y j m b' b else 0,
    fun j => ?_, fun j m a b => by simp only [add_comm (Y j m a b), mul_comm (M _ j m _ a)], ?_⟩
  --> j : ℕ
  --> ⊢ HasMatrix (fun x => lo_node_weight j ^ 2 * channel c (lo_node j • polarAxis, x)) ((fun j m b b' => ∑ f ∈ range (lo_factors c), ∑ a ∈ subshells lo_order, M f j m a b * M f j m a b' + if c = 2 then Y j m b b' + Y j m b' b else 0) j)
  · refine (((HasMatrix.sum (range (lo_factors c))
      fun f _ => (hC f).hasMatrix_contract (lo_node j)).const_mul (lo_node_weight j ^ 2)).add
      (((hY j).add (hY j).swap).const_mul (if c = 2 then 1 else 0))).congr
      (fun x => ?_) fun m b b' _ _ => ?_
    --> x : Space × Space
    --> ⊢ … = lo_node_weight j ^ 2 * ∑ i ∈ range (lo_factors c), contract (factor (lo_first c + i)) (factor (lo_first c + i)) (lo_node j • polarAxis, x) + (if c = 2 then 1 else 0) * (lo_node_weight j ^ 2 * linearPart (lo_node j • polarAxis, x) + lo_node_weight j ^ 2 * linearPart (lo_node j • polarAxis, x.2, x.1))
    · simp only [channel]
      split_ifs <;> ring
    --> m : ℕ;  b b' : Subshell;  x✝¹ : m ≤ b.2;  x✝ : m ≤ b'.2
    --> ⊢ … j m b b' = lo_node_weight j ^ 2 * ∑ i ∈ range (lo_factors c), ∑ a ∈ subshells lo_order, onAxis lo_order (C i) (lo_node j / √2) m a b * onAxis lo_order (C i) (lo_node j / √2) m a b' + (if c = 2 then 1 else 0) * (Y j m b b' + Y j m b' b)
    · simp only [M, matrices_atNodes, boole_mul, mul_sum, sq,
        mul_mul_mul_comm (lo_node_weight j) (onAxis ..)]
  -- The table adds those to their transposes, which doubles their error.
  --> ⊢ Stores 3 1 (Table.channel c) (onHelicities fun j m b b' => ∑ f ∈ range (lo_factors c), ∑ a ∈ subshells lo_order, M f j m a b * M f j m a b' + if c = 2 then Y j m b b' + Y j m b' b else 0) (productError c)
  have both : Tracks (Slot.In 3 1) (fun x =>
        if c = 2 then lo_sum 2 (Table.linearPart (x.address 5 1) +
          Table.linearPart (lo_address 5 1 x.h x.v x.u x.k x.r x.j))
        else lo_zero)
      (onHelicities fun j m b b' => if c = 2 then Y j m b b' + Y j m b' b else 0)
      (if c = 2 then 2 * lo_linear_error else 0) 0 := by
    split_ifs
    --> h✝ : c = 2
    --> ⊢ Tracks (Slot.In 3 1) (fun x => …) (onHelicities fun j m b b' => Y j m b b' + Y j m b' b) (2 * lo_linear_error) 0
    · refine .mono (.add (linear.congr fun x hx => ⟨linear_in ?_, rfl, rfl⟩)
        (linear.comp (fun x => ⟨x.h, x.v, x.u, x.k, x.r, x.j⟩)
          (fun x hx => ⟨linear_in (by have := hx.products; dsimp only; omega), rfl, rfl⟩)
          (by simp +contextual [Slot.ext_iff]))) (two_mul _).ge (add_zero _).le
      --> x : Slot;  hx : Slot.In 3 1 x
      --> ⊢ 2 * x.k ≤ x.u ∧ 2 * x.r ≤ x.v ∧ (x.u + x.v) % 2 = 0 ∧ x.j + x.h + (x.u + x.v) / 2 ≤ lo_top
      have := hx.products
      --> this : 2 * x.k ≤ x.u ∧ 2 * x.r ≤ x.v ∧ x.u ≤ x.v ∧ (x.u + x.v) % 2 = 0 ∧ x.j + x.h + (x.u + x.v) / 2 ≤ lo_top
      omega
    --> h✝ : ¬c = 2  ⊢ Tracks (Slot.In 3 1) (fun x => lo_zero) (onHelicities fun j m b b' => 0) 0 0
    · exact .of_near (by simp [Near])
  exact ((products.add both).mono le_rfl (add_zero _).le).stores H.1 (by positivity)

end Jellium.Cubic

end

end Jellium.Lower.Cubic.Products

section Jellium.Lower.Residual.MeanField

/-!
# The mean field of a kernel

An uncorrelated state sees only *forward scattering*, in which one of the transfers vanishes. What
is left is a function of the sum and the difference of two momenta. To find the mean field of
isotropic occupations, we need its matrix elements between `s` orbitals of the momenta themselves.

In Bargmann's representation these orbitals are powers of `‖ξ ± η‖ ^ 2 / 2`. So the binomial theorem
is all that it takes (`forward_mix`).

The main statement is `IsEven.le_uncorrelated`.
-/

open Finset MeasureTheory Real Jellium.Oscillator Jellium.Cubic
open scoped Nat RealInnerProductSpace Shortcuts

noncomputable section

namespace Jellium.Residual

variable {K N : ℕ} {f : Triple → ℝ} {C D : Coeffs} {a b ref : ℕ → ℝ}

/-- The coefficients of a kernel whose first vector is `0`. Only its `s` orbitals contribute, so the
other two vectors have the same angular momentum `l`. -/
def forward (K : ℕ) (C : Coeffs) (l n₁ n₂ : ℕ) : ℝ :=
  ∑ n ∈ range (K + 1), profile n 0 0 * C (n, 0) (n₁, l) (n₂, l)

theorem withRadials_origin (h : Expands K f C) (l : ℕ) (b c : Subshell) :
    withRadials K (radial · · 0) C l b c =
      if l = 0 then if b.2 = c.2 then forward K C c.2 b.1 c.1 else 0 else 0 := by
  split_ifs with hl hbc
  --> hl : l = 0;  hbc : b.2 = c.2
  --> ⊢ withRadials K (fun x1 x2 => radial x1 x2 0) C l b c = forward K C c.2 b.1 c.1
  · obtain ⟨n, l'⟩ := b
    --> n l' : ℕ;  hbc : (n, l').2 = c.2
    --> ⊢ withRadials K (fun x1 x2 => radial x1 x2 0) C l (n, l') c = forward K C c.2 (n, l').1 c.1
    simp_all [withRadials, radial, forward]
  --> hl : l = 0;  hbc : ¬b.2 = c.2  ⊢ withRadials K (fun x1 x2 => radial x1 x2 0) C l b c = 0
  · exact h.withRadials_eq_zero _ (by omega)
  --> hl : ¬l = 0  ⊢ withRadials K (fun x1 x2 => radial x1 x2 0) C l b c = 0
  · simp [withRadials, radial, hl]

theorem onAxis_zero (h : Expands K f C) {m : ℕ} {b c : Subshell} (hm : m ≤ b.2) :
    onAxis K C 0 m b c = if b.2 = c.2 then forward K C c.2 b.1 c.1 / √(2 * c.2 + 1) else 0 := by
  simp only [axial, withRadials_origin h]
  --> ⊢ (∑ x ∈ range (min b.2 c.2 + 1), clebschGordan (thirdDegree b.2 c.2 x) b.2 c.2 m * if thirdDegree b.2 c.2 x = 0 then if b.2 = c.2 then forward K C c.2 b.1 c.1 else 0 else 0) = …
  split_ifs with hbc
  --> hbc : b.2 = c.2
  --> ⊢ (∑ x ∈ range (min b.2 c.2 + 1), … * if thirdDegree b.2 c.2 x = 0 then forward K C c.2 b.1 c.1 else 0) = …
  · simp [thirdDegree, hbc, clebschGordan, threeJ_zero, hbc ▸ hm, div_eq_inv_mul]
  --> hbc : ¬b.2 = c.2
  --> ⊢ (∑ x ∈ range (min b.2 c.2 + 1), … * if thirdDegree b.2 c.2 x = 0 then 0 else 0) = 0
  · simp

/-- The Hilbert–Schmidt norm of forward scattering with the coefficients `W`, as an operator on
occupations. -/
def forwardNorm (K : ℕ) (W : ℕ → ℕ → ℕ → ℝ) : ℝ :=
  √((∑ l ∈ range (K + 1), ∑ n₂ ∈ range (K + 1), ∑ n₁ ∈ range (K + 1), W l n₁ n₂ ^ 2) / 8)

theorem forwardNorm_eq (h : Expands K f C) :
    forwardNorm K (forward K C) = √((∫ y, ∫ z, f (0, y, z) ^ 2) / 8) := by
  simp +contextual [forwardNorm, sq, h.integral₂_mul h, withRadials_origin h, sum_subshells,
    mem_range.2 K.succ_pos, -mem_range]

/-! ### Matrix elements between `s` orbitals -/

/-- The component of forward scattering along the polynomial
`⟪ξ, η⟫ ^ d * ((‖ξ‖ ^ 2 + ‖η‖ ^ 2) / 2) ^ r`. -/
def moment (W : ℕ → ℕ → ℕ → ℝ) (d r : ℕ) : ℝ :=
  ∑ n ∈ range (d / 2 + 1), ∑ p ∈ range (r + 1),
    d ! / radialNorm n (d - 2 * n) * r.choose p / 2 ^ r *
      (√(radialNorm (n + p) (d - 2 * n)) * √(radialNorm (n + (r - p)) (d - 2 * n)) *
        √(2 * (d - 2 * n : ℕ) + 1) * W (d - 2 * n) (n + p) (n + (r - p)))

/-- The coefficient of `x ^ d` in `(1 + x) ^ i * (1 - x) ^ j`. -/
def krawtchouk (i j d : ℕ) : ℝ :=
  ∑ k ∈ range (d + 1), i.choose k * (j.choose (d - k) * (-1) ^ (d - k))

/-- The matrix element between the `s` orbitals with `i` and `j` nodes. -/
def sMatrix (W : ℕ → ℕ → ℕ → ℝ) (i j : ℕ) : ℝ :=
  (∑ d ∈ range (i + j + 1), krawtchouk i j d * moment W d (i + j - d)) /
    (√(radialNorm i 0) * √(radialNorm j 0))

/-- The addition theorem, for complex solid harmonics. -/
theorem sum_value_solidHarmonic (l : ℕ) (x y : Space) :
    ∑ m ∈ helicities l, value x (solidHarmonic l m) * value y (solidHarmonic l (-m)) =
      zonal l x y := by
  have flip (u : ℤ → ℂ) : ∑ m ∈ helicities l, u m = (∑ m ∈ helicities l, (u m + u (-m))) / 2 := by
    rw [sum_add_distrib,
      ← sum_equiv (.neg ℤ) (s := helicities l) (f := u) (g := fun m => u (-m)) (by simp) (by simp),
      add_self_div_two]
  push_cast [zonal, ofReal_harmonic]
  --> ⊢ … = ∑ x_1 ∈ helicities l, ((1 - Complex.I) / 2 * (value x) (solidHarmonic l x_1) + (1 + Complex.I) / 2 * (value x) (solidHarmonic l (-x_1))) * ((1 - Complex.I) / 2 * (value y) (solidHarmonic l x_1) + (1 + Complex.I) / 2 * (value y) (solidHarmonic l (-x_1)))
  refine (flip _).trans (.trans ?_ (flip _).symm)
  congr! 2
  --> x✝ : ℤ;  a✝ : x✝ ∈ helicities l  ⊢ (long)
  rw [neg_neg]
  ring_nf
  rw [Complex.I_sq]
  ring

/-- The polynomial that stands for two subshells, coupled to a scalar. -/
def scalarState (l n₁ n₂ : ℕ) (ξ : Space × Space) : ℝ :=
  (‖ξ.1‖ ^ 2) ^ n₁ * (‖ξ.2‖ ^ 2) ^ n₂ * zonal l ξ.1 ξ.2

theorem sum_pairState (n₁ n₂ l : ℕ) (ξ : Space × Space) :
    (√(radialNorm n₁ l) * √(radialNorm n₂ l)) • ∑ m ∈ helicities l, pairState m (n₁, l) (n₂, l) ξ =
      scalarState l n₁ n₂ ξ := by
  simp only [pairState, value_spherical, smul_mul_smul_comm, ← smul_sum, sum_value_solidHarmonic,
    smul_smul, scalarState]
  --> ⊢ (√(radialNorm n₁ l) * √(radialNorm n₂ l) * ((‖ξ.1‖ ^ 2) ^ n₁ / √(radialNorm n₁ l) * ((‖ξ.2‖ ^ 2) ^ n₂ / √(radialNorm n₂ l)))) • ↑(zonal l ξ.1 ξ.2) = ↑((‖ξ.1‖ ^ 2) ^ n₁ * (‖ξ.2‖ ^ 2) ^ n₂ * zonal l ξ.1 ξ.2)
  rw [Complex.real_smul, ← Complex.ofReal_mul]
  --> ⊢ ↑(… * … * zonal l ξ.1 ξ.2) = …
  have := radialNorm_pos n₁ l
  --> this : 0 < radialNorm n₁ l
  have := radialNorm_pos n₂ l
  --> this : 0 < radialNorm n₂ l
  exact congrArg _ (by field)

/-- However we mix the last two vectors of a kernel, its forward scattering of one degree is the
value of a single linear functional on polynomials. -/
theorem exists_scalar_functional (f : Triple → ℝ) (e : ℕ) :
    ∃ Ψ : (Space × Space → ℝ) →ₗ[ℝ] ℝ, ∀ c s C,
      c ^ 2 + s ^ 2 = 1 → Expands K (fun x => f (x.1, mix c s x.2)) C →
      ∀ l n₁ n₂, l + n₁ + n₂ = e →
        Ψ (scalarState l n₁ n₂ ∘ mix c s) =
          √(radialNorm n₁ l) * √(radialNorm n₂ l) * √(2 * l + 1) * forward K C l n₁ n₂ := by
  obtain ⟨Φ, hΦ⟩ := exists_functional (fun x => f ((0 : ℝ) • polarAxis, x)) (2 * e)
  --> Φ : (Space × Space → ℂ) →ₗ[ℝ] ℝ
  --> hΦ : ∀ (c s : ℝ) (X : Blocks), c ^ 2 + s ^ 2 = 1 → HasMatrix (fun x => f (0 • polarAxis, mix c s x)) X → ∀ (m : ℤ) (a b : Subshell), m.natAbs ≤ a.2 → m.natAbs ≤ b.2 → 2 * a.1 + a.2 + (2 * b.1 + b.2) = 2 * e → (Φ fun ξ => pairState m a b (mix c s ξ)) = X m.natAbs a b
  refine ⟨Φ ∘ₗ Complex.ofRealAm.toLinearMap.compLeft _, fun c s C hcs h l n₁ n₂ he => ?_⟩
  --> c s : ℝ;  C : Coeffs;  hcs : c ^ 2 + s ^ 2 = 1;  h : Expands K (fun x => f (x.1, mix c s x.2)) C
  --> l n₁ n₂ : ℕ;  he : l + n₁ + n₂ = e
  --> ⊢ (Φ ∘ₗ Complex.ofRealAm.toLinearMap.compLeft (Space × Space)) (scalarState l n₁ n₂ ∘ mix c s) = …
  trans Φ ((√(radialNorm n₁ l) * √(radialNorm n₂ l)) •
    ∑ m ∈ helicities l, fun ξ => pairState m (n₁, l) (n₂, l) (mix c s ξ))
  --> ⊢ … = Φ ((√(radialNorm n₁ l) * √(radialNorm n₂ l)) • ∑ m ∈ helicities l, fun ξ => pairState m (n₁, l) (n₂, l) (mix c s ξ))
  · exact congrArg Φ (funext fun ξ => (sum_pairState ..).symm.trans (by simp))
  --> ⊢ Φ ((√(radialNorm n₁ l) * √(radialNorm n₂ l)) • ∑ m ∈ helicities l, fun ξ => pairState m (n₁, l) (n₂, l) (mix c s ξ)) = …
  rw [map_smul, map_sum, sum_eq_card_nsmul fun m hm =>
    (hΦ c s _ hcs (h.hasMatrix 0) m (n₁, l) (n₂, l) (by grind) (by grind) (by omega)).trans
      (onAxis_zero h (by grind))]
  --> ⊢ (… • #(helicities l) • if (n₁, l).2 = (n₂, l).2 then forward K C (n₂, l).2 (n₁, l).1 (n₂, l).1 / √(2 * ↑(n₂, l).2 + 1) else 0) = …
  simp [← mul_comm_div, mul_assoc]

/-- The binomial expansion of the `s` orbitals of two momenta, in states of their sum and
difference. -/
theorem scalarState_mix (i j : ℕ) :
    scalarState 0 i j ∘ mix (√2)⁻¹ (√2)⁻¹ =
      ∑ d ∈ range (i + j + 1), krawtchouk i j d •
        ∑ n ∈ range (d / 2 + 1), ∑ p ∈ range (i + j - d + 1),
          (d ! / radialNorm n (d - 2 * n) * (i + j - d).choose p / 2 ^ (i + j - d)) •
            scalarState (d - 2 * n) (n + (i + j - d - p)) (n + p) ∘ mix 0 1 := by
  ext ⟨x, y⟩
  --> x y : Space  ⊢ (scalarState 0 i j ∘ mix (√2)⁻¹ (√2)⁻¹) (x, y) = (∑ d ∈ range (i + j + 1), …) (x, y)
  trans binaryForm (i + j) (cauchyProduct (binomial 1 1 i) (binomial (-1) 1 j)) ⟪y, x⟫
    ((‖x‖ ^ 2 + ‖y‖ ^ 2) / 2)
  --> ⊢ … = binaryForm (i + j) (cauchyProduct (binomial 1 1 i) (binomial (-1) 1 j)) ⟪y, x⟫ ((‖x‖ ^ 2 + ‖y‖ ^ 2) / 2)
  · rw [← binaryForm_mul (binomial_eq_zero _ _ _) (binomial_eq_zero _ _ _), binaryForm_binomial,
      binaryForm_binomial]
    --> ⊢ … = (1 • ⟪y, x⟫ + 1 • ((‖x‖ ^ 2 + ‖y‖ ^ 2) / 2)) ^ i * (-1 • ⟪y, x⟫ + 1 • ((‖x‖ ^ 2 + ‖y‖ ^ 2) / 2)) ^ j
    simp only [Function.comp, scalarState, mix, ← smul_add, ← smul_sub, zonal, helicities_zero,
      sum_singleton, Oscillator.harmonic_zero, mul_one]
    --> ⊢ (‖(√2)⁻¹ • (x + y)‖ ^ 2) ^ i * (‖(√2)⁻¹ • (x - y)‖ ^ 2) ^ j = (1 • (⟪y, x⟫ + (‖x‖ ^ 2 + ‖y‖ ^ 2) / 2)) ^ i * …
    congr 2 <;> simp [-smul_add, norm_smul, mul_pow, norm_add_sq_real, norm_sub_sq_real,
      real_inner_comm x y] <;> ring
  --> ⊢ binaryForm (i + j) (cauchyProduct (binomial 1 1 i) (binomial (-1) 1 j)) ⟪y, x⟫ ((‖x‖ ^ 2 + ‖y‖ ^ 2) / 2) = …
  simp only [binaryForm, Finset.sum_apply, Pi.smul_apply, inner_pow_eq_sum, div_pow, add_pow,
    sum_div, sum_mul_sum, Oscillator.cauchyProduct, binomial, one_pow, mul_one, krawtchouk]
  congr! 4
  --> a✝² : x✝² ∈ range (i + j + 1);  a✝¹ : x✝¹ ∈ range (x✝² / 2 + 1);  a✝ : x✝ ∈ range (i + j - x✝² + 1)
  --> ⊢ ↑x✝²! / radialNorm x✝¹ (x✝² - 2 * x✝¹) * (‖y‖ ^ 2 * ‖x‖ ^ 2) ^ x✝¹ * zonal (x✝² - 2 * x✝¹) y x * ((‖x‖ ^ 2) ^ x✝ * (‖y‖ ^ 2) ^ (i + j - x✝² - x✝) * ↑((i + j - x✝²).choose x✝) / 2 ^ (i + j - x✝²)) = (↑x✝²! / radialNorm x✝¹ (x✝² - 2 * x✝¹) * ↑((i + j - x✝²).choose x✝) / 2 ^ (i + j - x✝²)) • (scalarState (x✝² - 2 * x✝¹) (x✝¹ + (i + j - x✝² - x✝)) (x✝¹ + x✝) ∘ mix 0 1) (x, y)
  simp [scalarState, mix]
  --> ⊢ … = … / 2 ^ (i + j - x✝²) * ((‖y‖ ^ 2) ^ (x✝¹ + (i + j - x✝² - x✝)) * (‖x‖ ^ 2) ^ (x✝¹ + x✝) * zonal (x✝² - 2 * x✝¹) y x)
  ring

/-- `sMatrix` is the forward scattering between the `s` orbitals of the two electrons. -/
theorem forward_mix (h : Expands K f C) (hD : Expands K (fun x => f (x.1, mix (√2)⁻¹ (√2)⁻¹ x.2)) D)
    (i j : ℕ) : forward K D 0 i j = sMatrix (forward K C) i j := by
  obtain ⟨Ψ, hΨ⟩ := exists_scalar_functional (K := K) f (i + j)
  --> Ψ : (Space × Space → ℝ) →ₗ[ℝ] ℝ
  --> hΨ : ∀ (c s : ℝ) (C : Coeffs), c ^ 2 + s ^ 2 = 1 → Expands K (fun x => f (x.1, mix c s x.2)) C → ∀ (l n₁ n₂ : ℕ), l + n₁ + n₂ = i + j → Ψ (scalarState l n₁ n₂ ∘ mix c s) = √(radialNorm n₁ l) * √(radialNorm n₂ l) * √(2 * ↑l + 1) * forward K C l n₁ n₂
  refine eq_div_of_mul_eq (by positivity [radialNorm_pos i 0, radialNorm_pos j 0]) ?_
  --> ⊢ forward K D 0 i j * (√(radialNorm i 0) * √(radialNorm j 0)) = ∑ d ∈ range (i + j + 1), krawtchouk i j d * moment (forward K C) d (i + j - d)
  trans Ψ (scalarState 0 i j ∘ mix (√2)⁻¹ (√2)⁻¹)
  --> ⊢ forward K D 0 i j * (√(radialNorm i 0) * √(radialNorm j 0)) = Ψ (scalarState 0 i j ∘ mix (√2)⁻¹ (√2)⁻¹)
  · simp [hΨ _ _ D (by norm_num) hD 0 i j, mul_comm]
  --> ⊢ Ψ (scalarState 0 i j ∘ mix (√2)⁻¹ (√2)⁻¹) = …
  simp only [scalarState_mix, map_sum, map_smul, moment, smul_eq_mul]
  congr! 5 with d hd n hn p hp
  --> d : ℕ;  hd : d ∈ range (i + j + 1);  n : ℕ;  hn : n ∈ range (d / 2 + 1);  p : ℕ
  --> hp : p ∈ range (i + j - d + 1)
  --> ⊢ Ψ (scalarState (d - 2 * n) (n + (i + j - d - p)) (n + p) ∘ mix 0 1) = √(radialNorm (n + p) (d - 2 * n)) * √(radialNorm (n + (i + j - d - p)) (d - 2 * n)) * √(2 * ↑(d - 2 * n) + 1) * forward K C (d - 2 * n) (n + p) (n + (i + j - d - p))
  rw [hΨ 0 1 _ (by simp) (by simpa [mix] using h.swap₁₂) _ _ _ (by grind),
    mul_comm √(radialNorm _ _)]
  --> ⊢ … * forward K (fun a b c => C a c b) (d - 2 * n) (n + (i + j - d - p)) (n + p) = √(radialNorm (n + p) (d - 2 * n)) * √(radialNorm (n + (i + j - d - p)) (d - 2 * n)) * √(2 * ↑(d - 2 * n) + 1) * …
  rfl

/-! ### The uncorrelated mean -/

/-- A combination of the `s` orbitals of `√2 k`. -/
def sField (K : ℕ) (a : ℕ → ℝ) (k : Space) : ℝ := sWave (K + 1) a (2 * ‖k‖ ^ 2)

theorem sField_eq (k : Space) :
    sField K a k = ∑ n ∈ range (K + 1), a n * orbital n 0 0 (√2 • k) := by
  simp [sField, sWave, orbital, norm_smul, mul_pow]

theorem decays_sField (K : ℕ) (a : ℕ → ℝ) : Decays (sField K a) :=
  funext (@sField_eq K a) ▸ .sum _ fun _ _ =>
    ((decays_orbital ..).comp (√2 • ·) ⟨fun _ _ _ => by module, by simp⟩).const_mul _

theorem integral_sField_mul {u : Space → ℝ} (hu : Decays u) :
    ∫ k, sField K a k * u (√2 • k) =
      (∑ n ∈ range (K + 1), a n * ∫ x, u x * orbital n 0 0 x) / √2 ^ 3 := by
  simp only [sField_eq, sum_mul, mul_assoc, mul_comm (orbital ..), ← integral_const_mul]
  --> ⊢ ∫ (k : Space), ∑ x ∈ range (K + 1), a x * (u (√2 • k) * orbital x 0 0 (√2 • k)) = (∑ x ∈ range (K + 1), ∫ (a_1 : Space), a x * (u a_1 * orbital x 0 0 a_1)) / √2 ^ 3
  rw [← integral_finsetSum _ fun _ _ => ((hu.mul (decays_orbital ..)).const_mul _).integrable,
    Measure.integral_comp_smul volume fun x => ∑ n ∈ range (K + 1), a n * (u x * orbital n 0 0 x)]
  --> ⊢ |(√2 ^ Module.finrank ℝ Space)⁻¹| • ∫ (x : Space), ∑ n ∈ range (K + 1), a n * (u x * orbital n 0 0 x) = (∫ (a_1 : Space), ∑ i ∈ range (K + 1), a i * (u a_1 * orbital i 0 0 a_1) ∂volume) / √2 ^ 3
  simp [div_eq_inv_mul, abs_of_nonneg]

theorem integral_sField_mul_sField :
    ∫ k, sField K a k * sField K b k = (∑ n ∈ range (K + 1), a n * b n) / √2 ^ 3 := by
  have row := hasRow_sum (range (K + 1)) b (·, 0) 0 fun _ => rfl
  --> row : HasRow (fun x => ∑ i ∈ range (K + 1), b i * orbital (i, 0).1 (i, 0).2 0 x) 0 fun x => ∑ i ∈ range (K + 1), if x = (i, 0) then b i else 0
  simp only [sField_eq (a := b)]
  --> ⊢ ∫ (k : Space), sField K a k * ∑ n ∈ range (K + 1), b n * orbital n 0 0 (√2 • k) = …
  simp +contextual [integral_sField_mul row.decays, fun n => row.eq (n, 0) 0 le_rfl, -mem_range]

/-- The mean field of the occupations `sField K ref`. -/
def field (K : ℕ) (W : ℕ → ℕ → ℕ → ℝ) (ref : ℕ → ℝ) (j : ℕ) : ℝ :=
  (∑ i ∈ range (K + 1 - j), ref i * sMatrix W i j) / √2 ^ 3

/-- Occupations that are a combination of `s` orbitals have a mean field of the same form. -/
theorem integral_sField_mul_forward (h : Expands K f C) (k : Space) :
    ∫ p, sField K ref p * f (0, p + k, p - k) = sField K (field K (forward K C) ref) k := by
  obtain ⟨D, hD⟩ :=
    exists_expands (comp_mix_mem_kernels h.mem (c := (√2)⁻¹) (s := (√2)⁻¹) (by norm_num))
  --> D : Coeffs;  hD : Expands K (fun x => f (x.1, mix (√2)⁻¹ (√2)⁻¹ x.2)) D
  have (p : Space) : f (0, p + k, p - k) = wave K (row K (onAxis K D 0) · · (√2 • k)) (√2 • p) := by
    simpa [mix] using hD.apply_polarAxis 0 (√2 • p) (√2 • k)
  simp only [this, integral_sField_mul (decays_wave ..)]
  --> ⊢ (∑ n ∈ range (K + 1), ref n * ∫ (x : Space), wave K (fun x1 x2 => row K (onAxis K D 0) x1 x2 (√2 • k)) x * orbital n 0 0 x) / √2 ^ 3 = …
  trans (∑ i ∈ range (K + 1), ref i * sField K (forward K D 0 i) k) / √2 ^ 3
  --> ⊢ … = (∑ i ∈ range (K + 1), ref i * sField K (forward K D 0 i) k) / √2 ^ 3
  · congr! 3 with i hi
    --> i : ℕ;  hi : i ∈ range (K + 1)  ⊢ ∫ (x : Space), … * orbital i 0 0 x = sField K (forward K D 0 i) k
    rw [integral_wave_mul_orbital (a := (i, 0)) _ (by grind) (by simp)]
    --> ⊢ row K (onAxis K D 0) (i, 0) 0 (√2 • k) = sField K (forward K D 0 i) k
    simp [row, onAxis_zero hD, sum_subshells, sField_eq]
  --> ⊢ (∑ i ∈ range (K + 1), ref i * sField K (forward K D 0 i) k) / √2 ^ 3 = sField K (field K (forward K C) ref) k
  simp only [sField_eq, field, mul_sum, sum_div, sum_mul, ← forward_mix h hD]
  --> ⊢ ∑ x ∈ range (K + 1), ∑ i ∈ range (K + 1), ref x * (forward K D 0 x i * orbital i 0 0 (√2 • k)) / √2 ^ 3 = ∑ x ∈ range (K + 1), ∑ i ∈ range (K + 1 - x), ref i * forward K D 0 i x / √2 ^ 3 * orbital x 0 0 (√2 • k)
  refine sum_comm.trans (sum_congr rfl fun j _ => sum_range_cut (fun _ _ => by ring) fun i _ => ?_)
  --> j : ℕ;  x✝¹ : j ∈ range (K + 1);  i : ℕ;  x✝ : i ≥ K + 1 - j
  --> ⊢ ref i * (forward K D 0 i j * orbital j 0 0 (√2 • k)) / √2 ^ 3 = 0
  rw [forward, sum_eq_zero fun _ _ => mul_eq_zero_of_right _ (hD.eq_zero (by omega))]
  --> ⊢ ref i * (0 * orbital j 0 0 (√2 • k)) / √2 ^ 3 = 0
  simp

/-- Twice the direct term less the exchange term, with the transfer that vanishes in front. -/
def fock (C : Coeffs) : Coeffs := (2 : ℝ) • toFront 2 C - toFront 1 C

protected theorem IsEven.fock (h : IsEven N C) : IsEven N (fock C) :=
  ((h.toFront 2).smul 2).sub (h.toFront 1)

/-- The whole norm of a kernel bounds that of its forward scattering, since the order is finite. -/
theorem IsEven.forwardNorm_le (h : IsEven N C) :
    forwardNorm (2 * N) (forward (2 * N) (fock C)) ≤
      √((∑ n ∈ range (2 * N + 1), profile n 0 0 ^ 2) / 8) * (3 * size N C) := by
  have : size N (fock C) ≤ 3 * size N C := by
    grw [fock, sub_eq_add_neg, size_add_le, size_neg, size_toFront, size_toFront]
    --> ⊢ |2| * size N C + size N C ≤ 3 * size N C
    exact le_of_eq (by norm_num; /-> ⊢ 2 * size N C + size N C = 3 * size N C -/ ring)
  rw [forwardNorm_eq h.fock.expands, h.fock.integral₂_sq, sqrt_div (sq_nonneg _),
    sqrt_sq (by exact sqrt_nonneg _)]
  --> ⊢ marginalNorm N (fun h n => radial n (2 * h) ‖0‖) (fock C) / √8 ≤ …
  grw [h.fock.marginalNorm_le, this]
  --> ⊢ √(∑ h ∈ range (N + 1), ∑ n ∈ range (2 * N + 1 - 2 * h), radial n (2 * h) ‖0‖ ^ 2) * (3 * size N C) / √8 ≤ …
  simp [sum_range_succ' _ N, radial, div_mul_eq_mul_div]

variable {F : ℝ} (G : Gas 2 F)

theorem integrable_n_mul {u : Space → ℝ} (hu : Integrable u) : Integrable fun k => G.n k * u k :=
  hu.bdd_mul G.measurable_n.aestronglyMeasurable (.of_forall G.abs_n_le)

theorem integrable_sq_n : Integrable fun k => G.n k ^ 2 := by
  simpa only [sq] using integrable_n_mul G G.hasIntegral_n.1

theorem integral_variance : ∫ k, G.variance k = F - ∫ k, G.n k ^ 2 := by
  simp only [Gas.variance, mul_one_sub, ← sq]
  --> ⊢ ∫ (k : Space), G.n k - G.n k ^ 2 = F - ∫ (k : Space), G.n k ^ 2
  rw [integral_sub G.hasIntegral_n.1 (integrable_sq_n G), G.hasIntegral_n.2]

/-- The norm of a field bounds its mean, since `∫ n ^ 2 ≤ F`. -/
theorem neg_sqrt_le_integral_sField (K : ℕ) (a : ℕ → ℝ) :
    -√(F * ((∑ n ∈ range (K + 1), a n ^ 2) / √2 ^ 3)) ≤ ∫ k, G.n k * sField K a k := by
  have h := decays_sField K a
  --> h : Decays (sField K a)
  have : ∫ k, G.n k ^ 2 ≤ F :=
    sub_nonneg.1 (integral_variance G ▸ integral_nonneg G.variance_nonneg)
  grw [← neg_sqrt_le_integral_mul (integrable_sq_n G) (by simpa [sq] using (h.mul h).integrable),
    this]
  --> ⊢ -√(F * ((∑ n ∈ range (K + 1), a n ^ 2) / √2 ^ 3)) ≤ -√(F * ∫ (x : Space), sField K a x ^ 2)
  simp only [sq, integral_sField_mul_sField, le_rfl]

/-- What we lose by linearising at `sField K ref`, and rounding the slope to `sField K slope`. -/
def fieldCost (F : ℝ) (K : ℕ) (W : ℕ → ℕ → ℕ → ℝ) (ref slope : ℕ → ℝ) : ℝ :=
  let half (n : ℕ) := field K W ref n + forwardNorm K W * ref n
  (∑ n ∈ range (K + 1), ref n * half n) / √2 ^ 3 +
    √(F * ((∑ n ∈ range (K + 1), (2 * half n - slope n) ^ 2) / √2 ^ 3))

/-- The uncorrelated mean is a quadratic form in the occupations. Adding its norm times `∫ n ^ 2`
makes it convex, and then it lies above its tangent at a guess `ref`. -/
theorem le_integral_forward (hf : Expands K f C) (even : ∀ y z, f (0, y, -z) = f (0, y, z))
    (ref slope : ℕ → ℝ) :
    (∫ k, G.n k * sField K slope k) - forwardNorm K (forward K C) * (∫ k, G.n k ^ 2) -
        fieldCost F K (forward K C) ref slope ≤
      ∫ k : Space × Space, G.n k.1 * G.n k.2 * f (0, k.1 + k.2, k.1 - k.2) := by
  have hg : Decays fun k : Space × Space => f (0, k.1 + k.2, k.1 - k.2) := by
    refine (hf.decays.slice 0).comp _ ⟨fun _ _ _ => ?_, fun ⟨a, b⟩ h => ?_⟩
    --> x✝¹ x✝ : Space × Space
    --> ⊢ ((x✝² • x✝¹ + x✝).1 + (x✝² • x✝¹ + x✝).2, (x✝² • x✝¹ + x✝).1 - (x✝² • x✝¹ + x✝).2) = x✝² • (x✝¹.1 + x✝¹.2, x✝¹.1 - x✝¹.2) + (x✝.1 + x✝.2, x✝.1 - x✝.2)
    · refine Prod.ext ?_ ?_ <;> dsimp <;> module
    --> x✝ : Space × Space;  a b : Space;  h : ((a, b).1 + (a, b).2, (a, b).1 - (a, b).2) = 0  ⊢ (a, b) = 0
    · obtain ⟨h, rfl⟩ : a + b = 0 ∧ a = b := by simpa [sub_eq_zero] using h
      --> ⊢ (a, a) = 0
      simpa [← two_smul ℝ] using h
  have norm : √(∫ k : Space × Space, f (0, k.1 + k.2, k.1 - k.2) ^ 2) =
      forwardNorm K (forward K C) := by
    simp only [forwardNorm_eq hf, sq, sub_zero,
      ← integral_comp_add_sub ((hf.decays.mul hf.decays).slice 0) 0 0]
    --> ⊢ √(∫ (k : Space × Space), f (0, k.1 + k.2, k.1 - k.2) * f (0, k.1 + k.2, k.1 - k.2)) = √(∫ (p : Space) (q : Space), f (0, p + q, p - q) * f (0, p + q, p - q))
    exact congrArg (√·) (integral_prod _ ((hg.mul hg).integrable_prod _))
  have linear (a) := integrable_n_mul G (decays_sField K a).integrable
  --> linear : ∀ (a : ℕ → ℝ), Integrable (fun k => G.n k * sField K a k) volume
  have product (a b) := ((decays_sField K a).mul (decays_sField K b)).integrable (μ := volume)
  --> product : ∀ (a b : ℕ → ℝ), Integrable (fun x => sField K a x * sField K b x) volume
  have square := integrable_sq_n G
  --> square : Integrable (fun k => G.n k ^ 2) volume
  have distance : Integrable fun k => (G.n k - sField K ref k) ^ 2 := by
    simp only [sub_sq, mul_assoc, sq (sField ..)]
    --> ⊢ Integrable (fun k => G.n k ^ 2 - 2 * (G.n k * sField K ref k) + sField K ref k * sField K ref k) volume
    exact (square.sub ((linear _).const_mul 2)).add (product ..)
  -- Take the tangent, and bound the difference of its slope from `slope` by its norm.
  grw [← tangent_le_integral hg (fun k => by rw [← even, neg_sub, add_comm]; /-> k : Space × Space  ⊢ f (0, k.swap.2 + k.swap.1, k.swap.2 - k.swap.1) = f (0, k.1 + k.2, k.1 - k.2) -/ rfl)
      (decays_sField K ref) G.measurable_n G.abs_n_le distance,
    fieldCost, sub_add_eq_sub_sub, sub_eq_add_neg _ √_, neg_sqrt_le_integral_sField G]
  simp only [norm, integral_sField_mul_forward hf, ← integral_sField_mul_sField, sub_mul, mul_assoc]
  simp (disch := fun_prop) only [← integral_const_mul, ← integral_sub, ← integral_add]
  refine le_of_eq (congrArg _ (funext fun k => ?_))
  --> k : Space  ⊢ (long)
  simp only [sField, sWave, sub_mul, add_mul, mul_assoc, sum_sub_distrib, sum_add_distrib,
    ← mul_sum]
  ring

/-- **The uncorrelated mean** is nearly linear in the occupations. -/
theorem IsEven.le_uncorrelated (h : IsEven N C) (ref slope : ℕ → ℝ) :
    (∫ k, G.n k * sField (2 * N) slope k) -
        forwardNorm (2 * N) (forward (2 * N) (fock C)) * (∫ k, G.n k ^ 2) -
        fieldCost F (2 * N) (forward (2 * N) (fock C)) ref slope ≤
      uncorrelated 2 G.n (ofTransfers (synthesis (2 * N) C)) := by
  refine (le_integral_forward G h.fock.expands (h.fock.neg₂ 0) ref slope).trans_eq <|
    (congrArg _ (funext fun k => ?_)).trans
      (integral_prod _ (G.integrable_uncorrelated (isKernel_ofTransfers h.expands.decays)))
  --> k : Space × Space
  --> ⊢ G.n k.1 * G.n k.2 * synthesis (2 * N) (fock C) (0, k.1 + k.2, k.1 - k.2) = G.n k.1 * G.n k.2 * (2 * ofTransfers (synthesis (2 * N) C) k.1 k.2 k.1 k.2 - ofTransfers (synthesis (2 * N) C) k.1 k.2 k.2 k.1)
  simp only [ofTransfers, sub_self, h.toFront_two 0, h.toFront_one 0]
  --> ⊢ … = G.n k.1 * G.n k.2 * (2 * synthesis (2 * N) (toFront 2 C) (0, k.1 + k.2, k.1 - k.2) - synthesis (2 * N) (toFront 1 C) (0, k.1 + k.2, k.1 - k.2))
  exact congrArg _ ((((h.toFront 2).expands.const_mul 2).sub (h.toFront 1).expands).eq _).symm

/-- A bound on the uncorrelated mean of a kernel of which we know only the norm. -/
theorem IsEven.neg_le_uncorrelated (h : IsEven N C) :
    -(√((∑ n ∈ range (2 * N + 1), profile n 0 0 ^ 2) / 8) * (3 * size N C) * ∫ k, G.n k ^ 2) ≤
      uncorrelated 2 G.n (ofTransfers (synthesis (2 * N) C)) := by
  grw [← h.le_uncorrelated G 0 0, ← h.forwardNorm_le]
  --> ⊢ -(forwardNorm (2 * N) (forward (2 * N) (fock C)) * ∫ (k : Space), G.n k ^ 2) ≤ ((∫ (k : Space), G.n k * sField (2 * N) 0 k) - forwardNorm (2 * N) (forward (2 * N) (fock C)) * ∫ (k : Space), G.n k ^ 2) - fieldCost F (2 * N) (forward (2 * N) (fock C)) 0 0
  simp [fieldCost, field, sField, sWave]

theorem uncorrelated_add {v w : TwoBody} (hv : IsKernel v) (hw : IsKernel w) :
    uncorrelated 2 G.n (fun a b c d => v a b c d + w a b c d) =
      uncorrelated 2 G.n v + uncorrelated 2 G.n w := by
  have := G.cumulant_add hv hw
  --> this : (G.cumulant fun a b c d => v a b c d + w a b c d) = G.cumulant v + G.cumulant w
  simp only [Gas.cumulant, G.Γ.add hv hw] at this
  --> this : (↑G.Γ v + ↑G.Γ w - uncorrelated 2 G.n …) = ↑G.Γ v - uncorrelated 2 G.n v + (↑G.Γ w - uncorrelated 2 G.n w)
  linarith

end Jellium.Residual

end

end Jellium.Lower.Residual.MeanField

section Jellium.Lower.Residual.Main

/-!
# The mean of the residual

We know the coefficients of the residual up to a small error. From them we compute its norms, which
bound its cumulant, and its mean field. Together they give `residualBound`.

The computation ends the long function in `numerics.py` that finds the coefficients. `IsSmall`
repeats it, for any coefficients `value`.

`Tables.py` explains the names of the norms. The main statement is `IsSmall.residualBound_le`.
-/

open Finset MeasureTheory Real Numerics Jellium.Oscillator Jellium.Cubic
open scoped Shortcuts

noncomputable section

namespace Jellium.Residual

variable {F : ℝ}

/-! ### The cumulant -/

/-- The assertion about the repeated use of `T2`. The norms of each kernel bound those of the next,
each allowance covers one trade and the next allowance, and the last covers a geometric series. -/
def HasTrades : Prop :=
  0 < lo_trades ∧
  (∀ j < lo_trades + 1, (∀ axis < 3, 0 ≤ lo_trade_peak j axis) ∧ 0 < lo_trade_leg j ∧
    0 ≤ lo_trade_size j ∧ 0 < lo_trade_price j) ∧
  (∀ j < lo_trades, (∀ axis < 3, lo_trade_next j axis ≤ lo_trade_peak (j + 1) axis) ∧
    lo_trade_growth j * lo_trade_leg j ≤ lo_trade_leg (j + 1) ∧
    lo_trade_growth j * lo_trade_size j ≤ lo_trade_size (j + 1) ∧
    lo_trade_price j / 2 + lo_trade_slope (j + 1) / (2 * lo_trade_price j) ≤ lo_trade_slope j ∧
    lo_trade_toll j + lo_trade_cost (j + 1) / (2 * lo_trade_price j) ≤ lo_trade_cost j) ∧
  (∀ axis < 3, lo_trade_peak lo_trades axis ≤ lo_trade_leg lo_trades) ∧ 0 < lo_trade_margin ∧
  lo_trade_price lo_trades ^ 2 / lo_trade_margin ≤ lo_trade_slope lo_trades ∧
  3 * lo_trade_size lo_trades ^ 2 / lo_trade_margin ≤ lo_trade_cost lo_trades

/-- The bound on the cumulant of the kernel number `j`. -/
def allowance (G : Gas 2 F) (j : ℕ) : ℝ :=
  lo_trade_slope j * (∫ k, G.variance k) + lo_trade_cost j

/-- The allowance number `j` holds for all kernels that have the norms of the kernel number `j`. -/
def IsAllowed (G : Gas 2 F) (j : ℕ) : Prop :=
  G.ResidualLE ‖lo_trade_peak j 0‖₊ ‖lo_trade_peak j 2‖₊ ‖lo_trade_peak j 1‖₊ ‖lo_trade_leg j‖₊
    ‖lo_trade_size j‖₊ (allowance G j)

namespace HasTrades

variable (h : HasTrades) (G : Gas 2 F) {j : ℕ}
include h

theorem nextLE (hj : j < lo_trades) (next : IsAllowed G (j + 1)) :
    G.NextLE ‖lo_trade_peak j 0‖₊ ‖lo_trade_peak j 2‖₊ ‖lo_trade_peak j 1‖₊ ‖lo_trade_leg j‖₊
      ‖lo_trade_size j‖₊ (allowance G (j + 1)) := by
  obtain ⟨hp, hm, hl, -⟩ := h.2.1 j (by omega)
  --> hp : ∀ axis < 3, 0 ≤ lo_trade_peak j axis;  hm : 0 < lo_trade_leg j;  hl : 0 ≤ lo_trade_size j
  obtain ⟨peak, leg, size, -⟩ := h.2.2.1 j hj
  --> peak : ∀ axis < 3, lo_trade_next j axis ≤ lo_trade_peak (j + 1) axis
  --> leg : lo_trade_growth j * lo_trade_leg j ≤ lo_trade_leg (j + 1)
  --> size : lo_trade_growth j * lo_trade_size j ≤ lo_trade_size (j + 1)
  apply next.mono <;> refine NNReal.coe_le_coe.1 (.trans ?_ (le_abs_self _)) <;>
    push_cast <;> simp only [norm_of_nonneg, hp, hm.le, hl, Nat.reduceLT]
  --> ⊢ lo_trade_peak j 0 ^ 2 + 5 * lo_trade_leg j ^ 2 ≤ lo_trade_peak (j + 1) 0
  exacts [peak 0 (by simp), peak 2 (by simp), peak 1 (by simp), leg, size]

/-- An allowance pays for one trade, and for the next kernel. -/
theorem le_allowance (hj : j < lo_trades) :
    lo_trade_price j * (∫ k, G.variance k) / 2 +
      lo_trade_toll j + allowance G (j + 1) / (2 * lo_trade_price j) ≤ allowance G j := by
  obtain ⟨-, -, -, slope, cost⟩ := h.2.2.1 j hj
  --> slope : lo_trade_price j / 2 + lo_trade_slope (j + 1) / (2 * lo_trade_price j) ≤ lo_trade_slope j
  --> cost : lo_trade_toll j + lo_trade_cost (j + 1) / (2 * lo_trade_price j) ≤ lo_trade_cost j
  have : 0 ≤ ∫ k, G.variance k := integral_nonneg G.variance_nonneg
  unfold allowance
  --> ⊢ … + ((lo_trade_slope (j + 1) * ∫ (k : Space), G.variance k) + lo_trade_cost (j + 1)) / (2 * lo_trade_price j) ≤ (lo_trade_slope j * ∫ (k : Space), G.variance k) + lo_trade_cost j
  linear_combination slope * (∫ k, G.variance k) + cost

/-- After the last trade that the checker makes, a geometric series pays for all further ones. -/
theorem isAllowed_last : IsAllowed G lo_trades := by
  obtain ⟨-, positive, -, peak, margin, slope, cost⟩ := h
  --> positive : ∀ j < lo_trades + 1, (∀ axis < 3, 0 ≤ lo_trade_peak j axis) ∧ 0 < lo_trade_leg j ∧ 0 ≤ lo_trade_size j ∧ 0 < lo_trade_price j
  --> peak : ∀ axis < 3, lo_trade_peak lo_trades axis ≤ lo_trade_leg lo_trades
  --> margin : 0 < lo_trade_margin
  --> slope : lo_trade_price lo_trades ^ 2 / lo_trade_margin ≤ lo_trade_slope lo_trades
  --> cost : 3 * lo_trade_size lo_trades ^ 2 / lo_trade_margin ≤ lo_trade_cost lo_trades
  obtain ⟨hp, hm, -⟩ := positive _ (lt_add_one _)
  --> hp : ∀ axis < 3, 0 ≤ lo_trade_peak lo_trades axis;  hm : 0 < lo_trade_leg lo_trades
  have le (axis) (h : axis < 3) : ‖lo_trade_peak lo_trades axis‖₊ ≤ ‖lo_trade_leg lo_trades‖₊ :=
    abs_le_abs_of_nonneg (hp _ h) (peak _ h)
  have : 0 ≤ ∫ k, G.variance k := integral_nonneg G.variance_nonneg
  rw [lo_trade_margin] at margin slope cost
  --> margin : 0 < 2 * (lo_trade_price lo_trades - 3 * lo_trade_leg lo_trades)
  --> slope : lo_trade_price lo_trades ^ 2 / (2 * (lo_trade_price lo_trades - 3 * lo_trade_leg lo_trades)) ≤ lo_trade_slope lo_trades
  --> cost : 3 * lo_trade_size lo_trades ^ 2 / (2 * (lo_trade_price lo_trades - 3 * lo_trade_leg lo_trades)) ≤ lo_trade_cost lo_trades
  refine fun w hs hw size => ((G.residualLE_geometric (δ := lo_trade_price lo_trades)
    (nnnorm_pos.2 hm.ne') (by simpa [abs_of_pos hm] using margin)).mono
    (le 0 (by simp)) (le 2 (by simp)) (le 1 (by simp)) le_rfl le_rfl w hs hw size).trans ?_
  --> w : Space → Space → Space → Space → ℝ;  hs : IsSymmetric w;  hw : IsKernel w
  --> size : (vertex w).Size ↑‖lo_trade_peak lo_trades 0‖₊ ↑‖lo_trade_peak lo_trades 2‖₊ ↑‖lo_trade_peak lo_trades 1‖₊ ⊤ ⊤ ↑‖lo_trade_leg lo_trades‖₊ ↑‖lo_trade_size lo_trades‖₊
  --> ⊢ ((lo_trade_price lo_trades ^ 2 * ∫ (k : Space), G.variance k) + 3 * ↑‖lo_trade_size lo_trades‖₊ ^ 2) / (2 * (lo_trade_price lo_trades - 3 * ↑‖lo_trade_leg lo_trades‖₊)) ≤ allowance G lo_trades
  simp only [coe_nnnorm, norm_eq_abs, sq_abs, abs_of_pos hm, allowance]
  --> ⊢ (… + 3 * lo_trade_size lo_trades ^ 2) / (2 * (lo_trade_price lo_trades - 3 * lo_trade_leg lo_trades)) ≤ (lo_trade_slope lo_trades * ∫ (k : Space), G.variance k) + lo_trade_cost lo_trades
  linear_combination slope * (∫ k, G.variance k) + cost

/-- By downward induction, every kernel after the residual is within its allowance. -/
theorem isAllowed (hj : j ≤ lo_trades) (h0 : j ≠ 0) : IsAllowed G j := by
  induction hj using Nat.decreasingInduction with
  --> h0 : lo_trades ≠ 0  ⊢ IsAllowed G lo_trades
  | self => exact h.isAllowed_last G
  | of_succ j hj ih =>
    --> hj : j < lo_trades;  ih : j + 1 ≠ 0 → IsAllowed G (j + 1)
    refine fun w hs hw size => (Gas.ResidualLE.step (h.2.1 j (by omega)).2.2.2
      (h.nextLE G hj (ih j.succ_ne_zero)) w hs hw size).trans (.trans ?_ (h.le_allowance G hj))
    --> w : Space → Space → Space → Space → ℝ;  hs : IsSymmetric w;  hw : IsKernel w
    --> size : (vertex w).Size ↑‖lo_trade_peak j 0‖₊ ↑‖lo_trade_peak j 2‖₊ ↑‖lo_trade_peak j 1‖₊ ⊤ ⊤ ↑‖lo_trade_leg j‖₊ ↑‖lo_trade_size j‖₊
    --> ⊢ (lo_trade_price j * ∫ (k : Space), G.variance k) / 2 + (3 * ↑‖lo_trade_size j‖₊ ^ 2 + allowance G (j + 1)) / (2 * lo_trade_price j) ≤ (lo_trade_price j * ∫ (k : Space), G.variance k) / 2 + lo_trade_toll j + allowance G (j + 1) / (2 * lo_trade_price j)
    simp [lo_trade_toll, h0, add_div, add_assoc]

/-- If the coefficients of a kernel have the norms with which the checker starts its trades, then
its cumulant is within the first allowance. -/
theorem abs_cumulant_le {N : ℕ} {C : Coeffs} (hC : IsEven N C)
    (peak : ∀ axis < 3, ∀ Q : Space,
      marginalNorm N (fun h n => radial n (2 * h) ‖Q‖) (toFront axis C) ^ 2 / 8 ≤
        lo_trade_peak 0 axis ^ 2)
    (total : size N C ^ 2 / 8 ≤ lo_trade_size 0 ^ 2)
    (spin : lo_trade_size 0 ^ 2 + size N (C - fun a b c => C a c b) ^ 2 / 16 ≤ lo_trade_spin) :
    |G.cumulant (ofTransfers (synthesis (2 * N) C))| ≤ allowance G 0 := by
  obtain ⟨-, hm, -, hδ⟩ := h.2.1 0 (by omega)
  --> hm : 0 < lo_trade_leg 0;  hδ : 0 < lo_trade_price 0
  have hw := isKernel_ofTransfers hC.expands.decays
  --> hw : IsKernel (ofTransfers (synthesis (2 * N) C))
  have norms : HasNorms (ofTransfers (synthesis (2 * N) C)) ‖lo_trade_peak 0 0‖₊
      ‖lo_trade_peak 0 2‖₊ ‖lo_trade_peak 0 1‖₊ ‖lo_trade_size 0‖₊ lo_trade_spin := by
    simp only [← (hC.toFront _).integral₂_sq] at peak
    --> peak : ∀ axis < 3, ∀ (Q : Space), (∫ (y : Space) (z : Space), synthesis (2 * N) (toFront axis C) (Q, y, z) ^ 2) / 8 ≤ lo_trade_peak 0 axis ^ 2
    refine hasNorms_ofTransfers hC.expands.decays ?_ ?_ ?_ ?_
        (by linarith only [hC.integral_spinTrace, total, spin]) <;>
      simp only [coe_nnnorm, norm_eq_abs, sq_abs]
    --> ⊢ ∀ (Q : Space), (∫ (p : Space) (q : Space), synthesis (2 * N) C (Q, p, q) ^ 2) / 8 ≤ lo_trade_peak 0 0 ^ 2
    · exact peak 0 (by simp)
    --> ⊢ ∀ (Q : Space), (∫ (p : Space) (q : Space), synthesis (2 * N) C (p, Q, q) ^ 2) / 8 ≤ lo_trade_peak 0 1 ^ 2
    · simpa only [← hC.toFront_one] using peak 1 (by simp)
    --> ⊢ ∀ (Q : Space), (∫ (p : Space) (q : Space), synthesis (2 * N) C (p, q, Q) ^ 2) / 8 ≤ lo_trade_peak 0 2 ^ 2
    · simpa only [← hC.toFront_two] using peak 2 (by simp)
    --> ⊢ (∫ (k : Space) (p : Space) (q : Space), synthesis (2 * N) C (k, p, q) ^ 2) / 8 ≤ lo_trade_size 0 ^ 2
    · rwa [hC.integral_sq]
  grw [G.abs_cumulant_le hw (ofTransfers_symm hC.neg₀ hC.neg₁ hC.neg₂) norms hδ
      (nnnorm_pos.2 hm.ne') (h.nextLE G h.1 (h.isAllowed G h.1 one_ne_zero)),
    integral_excess_le hw, norms.total, ← h.le_allowance G h.1]
  --> ⊢ (lo_trade_price 0 * ∫ (k : Space), G.variance k) / 2 + lo_trade_price 0 * ↑‖lo_trade_size 0‖₊ ^ 2 / (4 * ↑‖lo_trade_leg 0‖₊ ^ 2) + (lo_trade_spin + allowance G (0 + 1)) / (2 * lo_trade_price 0) ≤ (lo_trade_price 0 * ∫ (k : Space), G.variance k) / 2 + lo_trade_toll 0 + allowance G (0 + 1) / (2 * lo_trade_price 0)
  simp [lo_trade_toll, add_div, add_assoc]

end HasTrades

/-! ### The computation -/

variable (value : ℕ → ℕ → ℕ → ℕ → ℕ → ℕ → ℝ) (ε : ℝ)

/-- The assertion that the labels of a coefficient can be found from its place in the list. -/
def IsPacked : Prop :=
  ∀ h₀ < lo_order + 1, ∀ h₁ < lo_order + 1, ∀ h₂ < lo_order + 1, ∀ n₀ < lo_res_room h₀ h₁ h₂,
    ∀ n₁ < lo_res_room h₀ h₁ h₂ - n₀, ∀ n₂ < lo_res_room h₀ h₁ h₂ - n₀ - n₁, ∀ axis < 3,
    lo_res_n (lo_res_turn axis n₀ h₀ n₁ h₁ n₂ h₂) axis = n₀ ∧
    lo_res_l (lo_res_turn axis n₀ h₀ n₁ h₁ n₂ h₂) axis = 2 * h₀

/-- The computed coefficients, and zeros for the labels that don't occur. -/
def evenPart : Coeffs := fun a b c =>
  if FitsEvenly lo_order a b c then value a.1 a.2 b.1 b.2 c.1 c.2 else 0

theorem isEven_evenPart : IsEven lo_order (evenPart value) := ⟨fun h => ite_eq_right h⟩

/-- A coefficient, as it is read from the list. -/
def entry (axis n₀ h₀ n₁ h₁ n₂ h₂ : ℕ) : ℝ :=
  let p := lo_res_turn axis n₀ h₀ n₁ h₁ n₂ h₂
  value (lo_res_n p 0) (lo_res_l p 0) (lo_res_n p 1) (lo_res_l p 1) (lo_res_n p 2) (lo_res_l p 2)

/-- The sum over the labels of the last two vectors that fit with those of the first. -/
def sumRest (n h : ℕ) (f : ℕ → ℕ → ℕ → ℕ → ℝ) : ℝ :=
  ∑ h₂ ∈ range (lo_order + 1), ∑ h₁ ∈ range (lo_order + 1), ∑ n₂ ∈ range (lo_res_room h h₁ h₂ - n),
    ∑ n₁ ∈ range (lo_res_room h h₁ h₂ - n - n₂), f n₁ h₁ n₂ h₂

/-- The lower triangle of the reduced density matrix. -/
def triangle (axis h n m : ℕ) : ℝ :=
  if m ≤ n then sumRest n h (entry value axis n h * entry value axis m h) else 0

/-- The bound on a marginal in the cell `c`. -/
def marginalBound (axis c : ℕ) : ℝ :=
  let M (h n m : ℕ) := triangle value axis h (max n m) (min n m)
  rootForm lo_order M (lo_res_mid c) + rootForm lo_order (|M · · ·|) (lo_res_err c) +
    lo_res_reach c * ε

/-- The bound on the norm of the kernel less `t` times its exchange. -/
def sizeBound (t : ℝ) : ℝ :=
  √(∑ h ∈ range (lo_order + 1), ∑ n ∈ range (2 * lo_order + 1 - 2 * h), sumRest n h
      fun n₁ h₁ n₂ h₂ => (entry value 0 n h n₁ h₁ n₂ h₂ - t * entry value 0 n h n₂ h₂ n₁ h₁) ^ 2) +
    (1 + |t|) * ε

/-- The coefficients of forward scattering. -/
def forwardEntry (l n₁ n₂ : ℕ) : ℝ :=
  ∑ n ∈ range (if l % 2 = 0 then 2 * lo_order + 1 - l - n₁ - n₂ else 0), profile n 0 0 *
    (2 * entry value 2 n 0 n₁ (l / 2) n₂ (l / 2) - entry value 1 n 0 n₁ (l / 2) n₂ (l / 2))

/-- The test of a residual whose coefficients are `value`, up to an error of norm `ε`. -/
def IsSmall : Prop :=
  (∀ c < lo_res_last + 1, ∀ axis < 3,
    marginalBound value ε axis c ^ 2 / 8 ≤ lo_trade_peak 0 axis ^ 2) ∧
  sizeBound value ε 0 ^ 2 / 8 ≤ lo_trade_size 0 ^ 2 ∧
  lo_trade_size 0 ^ 2 + sizeBound value ε 1 ^ 2 / 16 ≤ lo_trade_spin ∧
  lo_stiffness + forwardNorm (2 * lo_order) (forwardEntry value) + lo_res_forward_reach * (3 * ε) ≤
    lo_trade_slope 0 ∧
  lo_trade_slope 0 * lo_ball + lo_trade_cost 0 +
    fieldCost lo_ball (2 * lo_order) (forwardEntry value) lo_res_reference lo_field ≤ lo_cost

variable {value ε} {C : Coeffs} {n₀ h₀ n₁ h₁ n₂ h₂ : ℕ}

theorem fitsEvenly_iff :
    FitsEvenly lo_order (n₀, 2 * h₀) (n₁, 2 * h₁) (n₂, 2 * h₂) ↔
      n₀ + n₁ + n₂ < lo_res_room h₀ h₁ h₂ :=
  (and_iff_left (by simp)).trans lt_room_iff.symm

/-- The checker's four nested loops reach every even label that the order allows. -/
theorem sum_eq_sumRest {n h : ℕ} {f : Subshell → Subshell → ℝ} {g : ℕ → ℕ → ℕ → ℕ → ℝ}
    (hf : ∀ b c, ¬FitsEvenly lo_order (n, 2 * h) b c → f b c = 0)
    (hg : ∀ n₁ h₁ n₂ h₂, FitsEvenly lo_order (n, 2 * h) (n₁, 2 * h₁) (n₂, 2 * h₂) →
      f (n₁, 2 * h₁) (n₂, 2 * h₂) = g n₁ h₁ n₂ h₂) :
    ∑ c ∈ subshells (2 * lo_order), ∑ b ∈ subshells (2 * lo_order), f b c = sumRest n h g := by
  rw [sum_subshells,
    sum_range_even fun _ _ => sum_eq_zero fun _ _ => sum_eq_zero fun _ _ => hf _ _ (by omega)]
  --> ⊢ ∑ h ∈ range (lo_order + 1), ∑ x ∈ range (2 * lo_order + 1), ∑ x_1 ∈ subshells (2 * lo_order), f x_1 (x, 2 * h) = sumRest n h g
  refine sum_congr rfl fun h₂ _ => ?_
  --> h₂ : ℕ;  x✝ : h₂ ∈ range (lo_order + 1)
  --> ⊢ ∑ x ∈ range (2 * lo_order + 1), ∑ x_1 ∈ subshells (2 * lo_order), f x_1 (x, 2 * h₂) = ∑ h₁ ∈ range (lo_order + 1), ∑ n₂ ∈ range (lo_res_room h h₁ h₂ - n), ∑ n₁ ∈ range (lo_res_room h h₁ h₂ - n - n₂), g n₁ h₁ n₂ h₂
  rw [sum_comm, sum_subshells,
    sum_range_even fun _ _ => sum_eq_zero fun _ _ => sum_eq_zero fun _ _ => hf _ _ (by omega)]
  --> ⊢ ∑ h ∈ range (lo_order + 1), ∑ x ∈ range (2 * lo_order + 1), ∑ x_1 ∈ range (2 * lo_order + 1), f (x, 2 * h) (x_1, 2 * h₂) = …
  refine sum_congr rfl fun h₁ _ => sum_comm.trans ?_
  --> h₁ : ℕ;  x✝ : h₁ ∈ range (lo_order + 1)
  --> ⊢ ∑ y ∈ range (2 * lo_order + 1), ∑ x ∈ range (2 * lo_order + 1), f (x, 2 * h₁) (y, 2 * h₂) = …
  have : ¬2 * lo_order + 1 < lo_res_room h h₁ h₂ := mt lt_room_iff.1 (by omega)
  have zero (n₁ n₂) (h) := hf (n₁, 2 * h₁) (n₂, 2 * h₂) (mt fitsEvenly_iff.1 h)
  --> zero : ∀ (n₁ n₂ : ℕ), ¬n + n₁ + n₂ < lo_res_room h h₁ h₂ → f (n₁, 2 * h₁) (n₂, 2 * h₂) = 0
  refine sum_range_cut (fun _ _ => ?_) fun _ _ => sum_eq_zero fun _ _ => zero _ _ (by omega)
  --> x✝ : x✝¹ < lo_res_room h h₁ h₂ - n
  --> ⊢ ∑ x ∈ range (2 * lo_order + 1), f (x, 2 * h₁) (x✝¹, 2 * h₂) = ∑ n₁ ∈ range (lo_res_room h h₁ h₂ - n - x✝¹), g n₁ h₁ x✝¹ h₂
  exact sum_range_cut (fun _ _ => hg _ _ _ _ (fitsEvenly_iff.2 (by omega)))
    fun _ _ => zero _ _ (by omega)

namespace IsPacked

variable (packed : IsPacked)
include packed

/-- Reading the list with permuted labels gives the coefficients in another channel. -/
theorem entry_eq (axis : ℕ) (fits : FitsEvenly lo_order (n₀, 2 * h₀) (n₁, 2 * h₁) (n₂, 2 * h₂)) :
    entry value axis n₀ h₀ n₁ h₁ n₂ h₂ =
      toFront axis (evenPart value) (n₀, 2 * h₀) (n₁, 2 * h₁) (n₂, 2 * h₂) := by
  wlog first : axis = 0
  --> this : ∀ {value : ℕ → ℕ → ℕ → ℕ → ℕ → ℕ → ℝ} {n₀ h₀ n₁ h₁ n₂ h₂ : ℕ}, IsPacked → ∀ (axis : ℕ), FitsEvenly lo_order (n₀, 2 * h₀) (n₁, 2 * h₁) (n₂, 2 * h₂) → axis = 0 → entry value axis n₀ h₀ n₁ h₁ n₂ h₂ = toFront axis (evenPart value) (n₀, 2 * h₀) (n₁, 2 * h₁) (n₂, 2 * h₂)
  --> first : ¬axis = 0
  · simp only [entry, toFront, lo_res_turn, first, ite_false]
    split_ifs <;> exact this packed 0 (by omega) rfl
  --> first : axis = 0
  have labels (n₀ h₀ n₁ h₁ n₂ h₂)
      (h : FitsEvenly lo_order (n₀, 2 * h₀) (n₁, 2 * h₁) (n₂, 2 * h₂)) :=
    have := fitsEvenly_iff.1 h
    packed h₀ (by omega) h₁ (by omega) h₂ (by omega) n₀ (by omega) n₁ (by omega) n₂ (by omega)
  --> labels : ∀ (n₀ h₀ n₁ h₁ n₂ h₂ : ℕ), FitsEvenly lo_order (n₀, 2 * h₀) (n₁, 2 * h₁) (n₂, 2 * h₂) → ∀ axis < 3, lo_res_n (lo_res_turn axis n₀ h₀ n₁ h₁ n₂ h₂) axis = n₀ ∧ lo_res_l (lo_res_turn axis n₀ h₀ n₁ h₁ n₂ h₂) axis = 2 * h₀
  have a := labels n₀ h₀ n₁ h₁ n₂ h₂ fits 0 (by simp)
  --> a : lo_res_n (lo_res_turn 0 n₀ h₀ n₁ h₁ n₂ h₂) 0 = n₀ ∧ lo_res_l (lo_res_turn 0 n₀ h₀ n₁ h₁ n₂ h₂) 0 = 2 * h₀
  have b := labels n₁ h₁ n₀ h₀ n₂ h₂ (by omega) 1 (by simp)
  --> b : lo_res_n (lo_res_turn 1 n₁ h₁ n₀ h₀ n₂ h₂) 1 = n₁ ∧ lo_res_l (lo_res_turn 1 n₁ h₁ n₀ h₀ n₂ h₂) 1 = 2 * h₁
  have c := labels n₂ h₂ n₀ h₀ n₁ h₁ (by omega) 2 (by simp)
  --> c : lo_res_n (lo_res_turn 2 n₂ h₂ n₀ h₀ n₁ h₁) 2 = n₂ ∧ lo_res_l (lo_res_turn 2 n₂ h₂ n₀ h₀ n₁ h₁) 2 = 2 * h₂
  subst first
  --> ⊢ entry value 0 n₀ h₀ n₁ h₁ n₂ h₂ = toFront 0 (evenPart value) (n₀, 2 * h₀) (n₁, 2 * h₁) (n₂, 2 * h₂)
  exact congr(value $(a.1) $(a.2) $(b.1) $(b.2) $(c.1) $(c.2)).trans (ite_eq_left fits).symm

/-- The triangle determines the whole of this symmetric matrix. -/
theorem triangle_eq (axis h n m : ℕ) :
    triangle value axis h (max n m) (min n m) =
      reduced lo_order (toFront axis (evenPart value)) h n m := by
  wlog hm : m ≤ n
  --> this : ∀ {value : ℕ → ℕ → ℕ → ℕ → ℕ → ℕ → ℝ}, IsPacked → ∀ (axis h n m : ℕ), m ≤ n → triangle value axis h (max n m) (min n m) = reduced lo_order (toFront axis (evenPart value)) h n m
  --> hm : ¬m ≤ n
  · rw [max_comm, min_comm, this packed _ _ _ _ (by omega)]
    --> ⊢ reduced lo_order (toFront axis (evenPart value)) h m n = …
    simp only [reduced, mul_comm]
  --> hm : m ≤ n
  rw [max_eq_left hm, min_eq_right hm, triangle, ite_eq_left hm]
  --> ⊢ sumRest n h (entry value axis n h * entry value axis m h) = …
  exact .symm <|
    sum_eq_sumRest (fun _ _ h => mul_eq_zero_of_left (((isEven_evenPart _).toFront _).eq_zero h) _)
      fun _ _ _ _ h => congr($(packed.entry_eq axis h) * $(packed.entry_eq axis (by omega))).symm

theorem forwardEntry_eq : forwardEntry value = forward (2 * lo_order) (fock (evenPart value)) := by
  ext l n₁ n₂
  --> l n₁ n₂ : ℕ  ⊢ forwardEntry value l n₁ n₂ = forward (2 * lo_order) (fock (evenPart value)) l n₁ n₂
  refine .symm <| sum_range_cut (fun n hn => ?_)
    (fun _ _ => mul_eq_zero_of_right _ ((isEven_evenPart _).fock.eq_zero (by grind))) (by grind)
  --> n : ℕ;  hn : n < if l % 2 = 0 then 2 * lo_order + 1 - l - n₁ - n₂ else 0
  --> ⊢ profile n 0 0 * fock (evenPart value) (n, 0) (n₁, l) (n₂, l) = profile n 0 0 * (2 * entry value 2 n 0 n₁ (l / 2) n₂ (l / 2) - entry value 1 n 0 n₁ (l / 2) n₂ (l / 2))
  rw [packed.entry_eq 2 (by grind), packed.entry_eq 1 (by grind), show 2 * (l / 2) = l by grind]
  --> ⊢ … = profile n 0 0 * (2 * toFront 2 (evenPart value) (n, 2 * 0) (n₁, l) (n₂, l) - toFront 1 (evenPart value) (n, 2 * 0) (n₁, l) (n₂, l))
  rfl

variable (error : size lo_order (C - evenPart value) ≤ ε)
include error

/-- The exact norm exceeds that of the listed coefficients by at most the norm of their errors. -/
theorem le_sizeBound (t : ℝ) :
    size lo_order (C - t • fun a b c => C a c b) ≤ sizeBound value ε t := by
  have even := (isEven_evenPart value).sub ((isEven_evenPart value).swap.smul t)
  --> even : IsEven lo_order (evenPart value - t • fun a b c => evenPart value a c b)
  rw [show (C - t • fun a b c => C a c b) =
      (1 : ℝ) • (evenPart value - t • fun a b c => evenPart value a c b) +
        (C - evenPart value - t • fun a b c => (C - evenPart value) a c b) by ext; simp; /-> x✝² x✝¹ x✝ : Subshell  ⊢ C x✝² x✝¹ x✝ - t * C x✝² x✝ x✝¹ = evenPart value x✝² x✝¹ x✝ - t * evenPart value x✝² x✝ x✝¹ + (C x✝² x✝¹ x✝ - evenPart value x✝² x✝¹ x✝ - t * (C x✝² x✝ x✝¹ - evenPart value x✝² x✝ x✝¹)) -/ ring]
  --> ⊢ size lo_order (1 • (evenPart value - t • fun a b c => evenPart value a c b) + (C - evenPart value - t • fun a b c => (C - evenPart value) a c b)) ≤ sizeBound value ε t
  grw [size_add_le, abs_one, one_mul, even.size_eq, size_sub_le, size_swap (C - _), error,
    ← one_add_mul, sizeBound]
  --> ⊢ √(∑ h ∈ range (lo_order + 1), ∑ n ∈ range (2 * lo_order + 1 - 2 * h), ∑ c ∈ subshells (2 * lo_order), ∑ b ∈ subshells (2 * lo_order), … (n, 2 * h) b c ^ 2) + (1 + |t|) * ε ≤ √(∑ h ∈ range (lo_order + 1), ∑ n ∈ range (2 * lo_order + 1 - 2 * h), sumRest n h fun n₁ h₁ n₂ h₂ => (entry value 0 n h n₁ h₁ n₂ h₂ - t * entry value 0 n h n₂ h₂ n₁ h₁) ^ 2) + (1 + |t|) * ε
  gcongr √(∑ h ∈ _, ∑ n ∈ _, ?_) + _
  --> h : ℕ;  a✝¹ : h ∈ range (lo_order + 1);  n : ℕ;  a✝ : n ∈ range (2 * lo_order + 1 - 2 * h)
  --> ⊢ ∑ c ∈ subshells (2 * lo_order), ∑ b ∈ subshells (2 * lo_order), (evenPart value - t • fun a b c => evenPart value a c b) (n, 2 * h) b c ^ 2 ≤ sumRest n h fun n₁ h₁ n₂ h₂ => (entry value 0 n h n₁ h₁ n₂ h₂ - t * entry value 0 n h n₂ h₂ n₁ h₁) ^ 2
  refine (sum_eq_sumRest (fun _ _ h => sq_eq_zero_iff.2 (even.eq_zero h)) fun _ _ _ _ h => ?_).le
  --> a✝¹ : h✝ ∈ range (lo_order + 1);  a✝ : n ∈ range (2 * lo_order + 1 - 2 * h✝)
  --> h : FitsEvenly lo_order (n, 2 * h✝) (x✝³, 2 * x✝²) (x✝¹, 2 * x✝)
  --> ⊢ … (n, 2 * h✝) (x✝³, 2 * x✝²) (x✝¹, 2 * x✝) ^ 2 = (entry value 0 n h✝ x✝³ x✝² x✝¹ x✝ - t * entry value 0 n h✝ x✝¹ x✝ x✝³ x✝²) ^ 2
  rw [packed.entry_eq 0 h, packed.entry_eq 0 (by omega)]
  --> ⊢ … = (toFront 0 (evenPart value) (n, 2 * h✝) (x✝³, 2 * x✝²) (x✝¹, 2 * x✝) - t * toFront 0 (evenPart value) (n, 2 * h✝) (x✝¹, 2 * x✝) (x✝³, 2 * x✝²)) ^ 2
  rfl

/-- Every transfer lies in one of the checker's cells, whose bound covers the norm of the exact
kernel at that transfer. -/
theorem exists_le_marginalBound (hC : IsEven lo_order C) (axis : ℕ) (r : ℝ) :
    ∃ c < lo_res_last + 1, marginalNorm lo_order (fun h n => radial n (2 * h) r) (toFront axis C) ≤
      marginalBound value ε axis c := by
  obtain ⟨c, hc, hs, hB⟩ := exists_cell_of_le (s := lo_res_edge) (sq_nonneg r) lo_res_last
  --> c : ℕ;  hc : c < lo_res_last + 1;  hs : lo_res_edge c ≤ r ^ 2
  --> hB : ∀ (j : ℕ), (r ^ 2 - lo_res_edge c) ^ j * rexp (-(r ^ 2 - lo_res_edge c) / 4) ≤ if c < lo_res_last then (lo_res_edge (c + 1) - lo_res_edge c) ^ j else 4 ^ j * ↑j.factorial
  have h : Encloses lo_order _ (lo_res_mid c) (lo_res_err c) :=
    encloses_radial hs hB (fun _ _ h => ite_eq_left h) fun _ _ h => ite_eq_left h
  --> h : Encloses lo_order (fun h n => radial n (2 * h) r) (lo_res_mid c) (lo_res_err c)
  have split : toFront axis C =
      toFront axis (evenPart value) + toFront axis (C - evenPart value) := by
    ext
    --> x✝² x✝¹ x✝ : Subshell
    --> ⊢ toFront axis C x✝² x✝¹ x✝ = (toFront axis (evenPart value) + toFront axis (C - evenPart value)) x✝² x✝¹ x✝
    simp [toFront, ite_add_ite]
  refine ⟨c, hc, ?_⟩
  --> ⊢ marginalNorm lo_order (fun h n => radial n (2 * h) r) (toFront axis C) ≤ marginalBound value ε axis c
  grw [split, marginalNorm_add_le, h.marginalNorm_le_size ((hC.sub (isEven_evenPart _)).toFront _),
    h.marginalNorm_le, size_toFront, error]
  --> ⊢ rootForm lo_order (reduced lo_order (toFront axis (evenPart value))) (lo_res_mid c) + rootForm lo_order (fun x1 x2 x3 => |reduced lo_order (toFront axis (evenPart value)) x1 x2 x3|) (lo_res_err c) + √(∑ h ∈ range (lo_order + 1), ∑ n ∈ range (2 * lo_order + 1 - 2 * h), (|lo_res_mid c h n| + lo_res_err c h n) ^ 2) * ε ≤ marginalBound value ε axis c
  simp only [marginalBound, packed.triangle_eq]
  --> ⊢ … ≤ rootForm lo_order (fun h n m => reduced lo_order (toFront axis (evenPart value)) h n m) (lo_res_mid c) + rootForm lo_order (fun x1 x2 x3 => |reduced lo_order (toFront axis (evenPart value)) x1 x2 x3|) (lo_res_err c) + lo_res_reach c * ε
  rfl

end IsPacked

/-- **The mean of the residual** is at least `residualBound`, if its coefficients are within `ε` of
some that pass the test. -/
theorem IsSmall.residualBound_le (small : IsSmall value ε) (packed : IsPacked) (trades : HasTrades)
    (hC : IsEven lo_order C) (error : size lo_order (C - evenPart value) ≤ ε) (G : Gas 2 lo_ball) :
    residualBound G.n ≤ G.Γ (ofTransfers (synthesis (2 * lo_order) C)) := by
  obtain ⟨peak, total, spin, stiffness, cost⟩ := small
  --> peak : ∀ c < lo_res_last + 1, ∀ axis < 3, marginalBound value ε axis c ^ 2 / 8 ≤ lo_trade_peak 0 axis ^ 2
  --> total : sizeBound value ε 0 ^ 2 / 8 ≤ lo_trade_size 0 ^ 2
  --> spin : lo_trade_size 0 ^ 2 + sizeBound value ε 1 ^ 2 / 16 ≤ lo_trade_spin
  --> stiffness : lo_stiffness + forwardNorm (2 * lo_order) (forwardEntry value) + lo_res_forward_reach * (3 * ε) ≤ lo_trade_slope 0
  --> cost : lo_trade_slope 0 * lo_ball + lo_trade_cost 0 + fieldCost lo_ball (2 * lo_order) (forwardEntry value) lo_res_reference lo_field ≤ lo_cost
  have known := isEven_evenPart value
  --> known : IsEven lo_order (evenPart value)
  have rest := hC.sub known
  --> rest : IsEven lo_order (C - evenPart value)
  have sizes (t) := pow_le_pow_left₀ (by exact sqrt_nonneg _) (packed.le_sizeBound error t) 2
  -- The norms bound the cumulant.
  --> sizes : ∀ (t : ℝ), size lo_order (C - t • fun a b c => C a c b) ^ 2 ≤ sizeBound value ε t ^ 2
  have cumulant := neg_le_of_abs_le <| trades.abs_cumulant_le G hC
    (fun axis haxis Q => by
      --> axis : ℕ;  haxis : axis < 3;  Q : Space
      --> ⊢ marginalNorm lo_order (fun h n => radial n (2 * h) ‖Q‖) (toFront axis C) ^ 2 / 8 ≤ lo_trade_peak 0 axis ^ 2
      obtain ⟨c, hc, h⟩ := packed.exists_le_marginalBound error hC axis ‖Q‖
      --> c : ℕ;  hc : c < lo_res_last + 1
      --> h : marginalNorm lo_order (fun h n => radial n (2 * h) ‖Q‖) (toFront axis C) ≤ marginalBound value ε axis c
      grw [← peak c hc axis haxis, pow_le_pow_left₀ (by exact sqrt_nonneg _) h])
    (by grw [← total, ← sizes, zero_smul, sub_zero]) (by grw [← spin, ← sizes, one_smul])
  -- The uncorrelated mean is that of the known coefficients, plus that of their errors.
  --> cumulant : -allowance G 0 ≤ G.cumulant (ofTransfers (synthesis (2 * lo_order) C))
  have split : uncorrelated 2 G.n (ofTransfers (synthesis (2 * lo_order) C)) = _ :=
    .trans (congrArg _ (by ext; /-> x✝³ x✝² x✝¹ x✝ : Space  ⊢ ofTransfers (synthesis (2 * lo_order) C) x✝³ x✝² x✝¹ x✝ = ofTransfers (synthesis (2 * lo_order) (evenPart value)) x✝³ x✝² x✝¹ x✝ + ofTransfers (synthesis (2 * lo_order) (C - evenPart value)) x✝³ x✝² x✝¹ x✝ -/ simp [ofTransfers, synthesis, sub_mul]))
      (uncorrelated_add G (isKernel_ofTransfers known.expands.decays)
        (isKernel_ofTransfers rest.expands.decays))
  --> split : uncorrelated 2 G.n (ofTransfers (synthesis (2 * lo_order) C)) = uncorrelated 2 G.n (ofTransfers (synthesis (2 * lo_order) (evenPart value))) + uncorrelated 2 G.n (ofTransfers (synthesis (2 * lo_order) (C - evenPart value)))
  have field := known.le_uncorrelated G lo_res_reference lo_field
  --> field : ((∫ (k : Space), G.n k * sField (2 * lo_order) lo_field k) - forwardNorm (2 * lo_order) (forward (2 * lo_order) (fock (evenPart value))) * ∫ (k : Space), G.n k ^ 2) - fieldCost lo_ball (2 * lo_order) (forward (2 * lo_order) (fock (evenPart value))) lo_res_reference lo_field ≤ uncorrelated 2 G.n (ofTransfers (synthesis (2 * lo_order) (evenPart value)))
  have unknown := rest.neg_le_uncorrelated G
  --> unknown : -(√((∑ n ∈ range (2 * lo_order + 1), profile n 0 0 ^ 2) / 8) * (3 * size lo_order (C - evenPart value)) * ∫ (k : Space), G.n k ^ 2) ≤ uncorrelated 2 G.n (ofTransfers (synthesis (2 * lo_order) (C - evenPart value)))
  grw [error] at unknown
  -- The cumulant costs a multiple of `F - ∫ n ^ 2`. Its second term pays for the two other
  -- multiples of `∫ n ^ 2`, and leaves the stiffness.
  --> unknown : -(… * (3 * ε) * ∫ (k : Space), G.n k ^ 2) ≤ …
  rw [Gas.cumulant, split, allowance, integral_variance] at cumulant
  --> cumulant : -(lo_trade_slope 0 * (lo_ball - ∫ (k : Space), G.n k ^ 2) + lo_trade_cost 0) ≤ ↑G.Γ … - (uncorrelated 2 G.n (ofTransfers (synthesis (2 * lo_order) (evenPart value))) + uncorrelated 2 G.n (ofTransfers (synthesis (2 * lo_order) (C - evenPart value))))
  rw [← packed.forwardEntry_eq] at field
  --> field : (… - forwardNorm (2 * lo_order) (forwardEntry value) * ∫ (k : Space), G.n k ^ 2) - fieldCost lo_ball (2 * lo_order) (forwardEntry value) lo_res_reference lo_field ≤ …
  simp only [residualBound, meanField, sField, lo_res_forward_reach, lo_res_origin, lo_profile_eq,
    lo_res_nodes] at field stiffness ⊢
  --> stiffness : … + √((∑ n ∈ range (2 * lo_order + 1), profile n 0 0 ^ 2) / 8) * (3 * ε) ≤ lo_trade_slope 0
  --> field : ((∫ (k : Space), G.n k * sWave (2 * lo_order + 1) lo_field (2 * ‖k‖ ^ 2)) - …) - … ≤ …
  --> ⊢ ((∫ (k : Space), G.n k * sWave (2 * lo_order + 1) lo_field (2 * ‖k‖ ^ 2)) + lo_stiffness * ∫ (k : Space), G.n k ^ 2) - lo_cost ≤ …
  linear_combination cumulant + field + unknown + cost + stiffness * ∫ k, G.n k ^ 2

end Jellium.Residual

end

end Jellium.Lower.Residual.Main

section Jellium.Lower.Cubic.Verdict

/-!
# The coefficients of the residual

The last pass turns each channel to the transfers, and interpolation recovers its coefficients from
the nodes. Their crossed sum is the residual. Then the end of the long function in `numerics.py`
bounds its mean.

The tables hold a quarter or a half of the coefficients. The main statement is `residualBound_le`.
-/

open Finset Numerics Jellium.Oscillator
open Jellium.Residual (FitsEvenly IsSmall IsPacked HasTrades)
open scoped Shortcuts

noncomputable section

namespace Jellium.Cubic

/-- A quarter of the coefficients of a channel, as a function of the transfers. -/
def Table.quarter (c : ℕ) : Table := fun n₀ l₀ n₁ l₁ n₂ l₂ =>
  let count := lo_top + 1 - (n₁ + n₂) - (l₁ + l₂) / 2
  dot count (lo_row 9 (l₀ / 2) count n₀)
    fun j => stages 3 (channel c) 8 (lo_place 3 9 0 l₀ n₁ l₁ n₂ l₂ + j)

/-- Half of the coefficients of the residual. -/
def Table.crossed : ℕ → ℕ := fill 3 9 fun n₀ l₀ n₁ l₁ n₂ l₂ =>
  if n₀ + n₁ + n₂ < lo_room lo_top l₀ l₁ l₂ then
    lo_sum 2 <| lo_sum 2 (lo_times (4 * lo_one) (quarter 0 n₁ l₁ n₀ l₀ n₂ l₂) +
        lo_times (3 * lo_one) (quarter 0 n₂ l₂ n₀ l₀ n₁ l₁)) +
      lo_sum 2 (lo_times (1 * lo_one) (quarter 1 n₂ l₂ n₀ l₀ n₁ l₁) +
        lo_times (0 * lo_one) (quarter 2 n₀ l₀ n₁ l₁ n₂ l₂))
  else lo_zero

/-- The error of `Table.quarter`, before its last rounding. -/
def channelError (c : ℕ) : ℝ := lo_gain 9 * lo_through 3 8 (productError c)

/-- The error of `Table.crossed`. -/
def crossedError : ℝ :=
  3 * channelError 0 + channelError 1 + 2 * channelError 2 +
    √(lo_size 3 9) * (6 * lo_row_error 9 + 4 / lo_one)

/-- The last stage keeps the even angular momenta, at as many nodes as the interpolation needs. -/
theorem kept_last_iff {a b c : Subshell} :
    Kept 3 9 a b c ↔
      FitsEvenly lo_order (0, a.2) b c ∧ a.1 + (b.1 + c.1) + (b.2 + c.2) / 2 ≤ 2 * lo_order := by
  simp [Kept, lt_copies_iff, lo_pass_order, lo_top]
  --> ⊢ Fits (2 * lo_order) (0, a.2) b c ∧ b.2 % 2 = 0 ∧ b.1 + c.1 + max b.2 c.2 ≤ 2 * lo_order ∧ (b.2 + c.2) % 2 = 0 ∧ … ↔ FitsEvenly lo_order (0, a.2) b c ∧ a.1 + (b.1 + c.1) + (b.2 + c.2) / 2 ≤ 2 * lo_order
  omega

theorem EuclideanLE.size_le {C : Coeffs} {r : ℝ}
    (h : EuclideanLE (fun i : Label => Kept 3 9 i.1 i.2.1 i.2.2) (fun i => C i.1 i.2.1 i.2.2) r) :
    Residual.size lo_order (fun a b c => if FitsEvenly lo_order a b c then C a b c else 0) ≤ r := by
  let s := subshells (2 * lo_order)
  have := h.le {i ∈ s ×ˢ s ×ˢ s | FitsEvenly lo_order i.1 i.2.1 i.2.2} fun i hi =>
    kept_last_iff.2 (by have := (mem_filter.1 hi).2; /-> i : Label;  hi : i ∈ {i ∈ s ×ˢ s ×ˢ s | FitsEvenly lo_order i.1 i.2.1 i.2.2};  this : FitsEvenly lo_order i.1 i.2.1 i.2.2  ⊢ FitsEvenly lo_order (0, i.1.2) i.2.1 i.2.2 ∧ i.1.1 + (i.2.1.1 + i.2.2.1) + (i.2.1.2 + i.2.2.2) / 2 ≤ 2 * lo_order -/ omega)
  --> this : ∑ i ∈ s ×ˢ s ×ˢ s with FitsEvenly lo_order i.1 i.2.1 i.2.2, C i.1 i.2.1 i.2.2 ^ 2 ≤ r ^ 2
  rw [Residual.size, Real.sqrt_le_left h.nonneg]
  --> ⊢ ∑ c ∈ subshells (2 * lo_order), ∑ b ∈ subshells (2 * lo_order), ∑ a ∈ subshells (2 * lo_order), (if FitsEvenly lo_order a b c then C a b c else 0) ^ 2 ≤ r ^ 2
  simpa only [sum_filter, sum_product_right, ite_pow, zero_pow two_ne_zero] using this

/-- **What the long function checks.** -/
theorem of_verdict (h : lo_verdict = 1) :
    (∀ i < lo_size 3 9, Table.crossed i < lo_invalid) ∧ 2 * crossedError ≤ lo_error ∧
    IsSmall (fun n₀ l₀ n₁ l₁ n₂ l₂ => 2 * lo_value (Table.crossed (lo_place 3 9 n₀ l₀ n₁ l₁ n₂ l₂)))
      lo_error := by
  -- All this holds by definition, but it is faster to compare one pass at a time.
  delta lo_verdict at h
  extract_lets +onlyGivenNames _ _ _ _ _ _ _ _ _ _ paired at h
  --> a0✝ a1✝ a2✝ a3✝ a4✝ a5✝ a6✝ a7✝ a8✝ a9✝ : ℕ → ℕ → ℕ;  paired : ℕ → ℕ → ℕ → ℕ → ℕ → ℕ → ℕ → ℕ
  clear_value (same : paired = Table.paired)
  --> same : paired = Table.paired
  subst same
  extract_lets +onlyGivenNames _ _ _ _ _ _ _ _ _ _ _ leg at h
  --> leg : ℕ → ℕ → ℕ → ℕ → ℕ → ℕ → ℕ → ℕ
  clear_value (same : leg = Table.leg)
  --> same : leg = Table.leg
  subst same
  extract_lets +onlyGivenNames _ _ _ _ _ _ _ _ _ _ _ cubic at h
  --> times_d✝ : ℕ → ℕ → ℕ → ℕ → ℕ → ℕ → ℕ;  c0✝ c1✝ c2✝ c3✝ c4✝ c5✝ c6✝ c7✝ c8✝ c9✝ : ℕ → ℕ
  --> cubic : ℕ → ℕ → ℕ → ℕ → ℕ → ℕ → ℕ
  clear_value (same : cubic = Table.turned 2 .timesLinear)
  --> same : cubic = Table.turned 2 Table.timesLinear
  subst same
  -- The same for the passes that follow the cubic kernel.
  extract_lets +onlyGivenNames _ _ sampled at h
  --> sampled : ℕ → ℕ → ℕ
  clear_value (same : sampled = Table.sampled)
  --> same : sampled = Table.sampled
  subst same
  extract_lets +onlyGivenNames _ _ _ _ _ linear at h
  --> linear : ℕ → ℕ
  clear_value (same : linear = Table.linearPart)
  --> same : linear = Table.linearPart
  subst same
  extract_lets +onlyGivenNames _ channel at h
  --> channel : ℕ → ℕ → ℕ
  clear_value (same : channel = Table.channel)
  --> same : channel = Table.channel
  subst same
  extract_lets +onlyGivenNames _ _ _ _ _ _ _ _ quarter at h
  --> quarter : ℕ → ℕ → ℕ → ℕ → ℕ → ℕ → ℕ → ℕ
  clear_value (same : quarter = Table.quarter)
  --> same : quarter = Table.quarter
  subst same
  extract_lets +onlyGivenNames _ crossed at h
  --> crossed : ℕ → ℕ
  clear_value (same : crossed = Table.crossed)
  --> same : crossed = Table.crossed
  subst same
  exact of_not_not fun no => zero_ne_one ((ite_eq_right no).symm.trans h)

variable (H : HasMatrices)
include H

/-- Turning a channel to the transfers at each node, and then interpolating between the nodes, gives
its even coefficients within `channelError`. -/
theorem lists_quarter (i : ℕ) :
    ∃ C, Expands lo_top (turned 0 (channel i)) C ∧
      Lists (FitsEvenly lo_order) (.quarter i) (fun a b c => C a b c / 4) (channelError i)
        (lo_row_error 9) := by
  have top : lo_top = 2 * lo_order := rfl
  obtain ⟨C, hC⟩ := exists_expands_turned (channel_mem H i) 0
  --> C : Coeffs;  hC : Expands lo_top (turned 0 (channel i)) C
  obtain ⟨X, hX, symmetric, h⟩ := stores_channel H i
  --> X : ℕ → Blocks;  hX : HasSamples (channel i) X
  --> symmetric : ∀ (j m : ℕ) (a b : Subshell), X j m a b = X j m b a
  --> h : Stores 3 1 (Table.channel i) (onHelicities X) (productError i)
  replace h := h.mix H le_rfl (fun j => (hX j).mixes (lo_cosine_sq_add 0) (hasSamples_atNodes hC j))
    fun _ => symmetric
  -- Once two subshells are fixed, a polynomial with `count` terms remains in the squared node.
  --> h : Stores 3 9 (stages 3 (Table.channel i) 8) (onLabels (atNodes lo_top (fun x => lo_node_weight x ^ 2) lo_node C)) (lo_through 3 8 (productError i))
  let count (_ : ℕ) (b c : Subshell) := lo_top + 1 - (b.1 + c.1) - (b.2 + c.2) / 2
  refine ⟨C, hC, (h.read.radial (Q := FitsEvenly lo_order) H 9 (fun l _ _ => l / 2) count count
    fun n l b c fits => ?_).congr
    fun ⟨⟨n, l⟩, b, c⟩ fits => ⟨fits, ?_, .symm ?_⟩⟩
  --> n l : ℕ;  b c : Subshell;  fits : FitsEvenly lo_order (n, l) b c
  --> ⊢ (n < lo_height 9 (l / 2) (count l b c) ∧ count l b c ≤ lo_width 9 (l / 2) (count l b c) ∧ count l b c ≤ lo_top + 1) ∧ ∀ k < count l b c, Kept 3 9 (k, l) b c
  · have width : lo_width 9 (l / 2) (count l b c) = count l b c :=
      ite_eq_left (show l / 2 + count l b c ≤ lo_top + 1 by simp only [count]; /-> ⊢ l / 2 + (lo_top + 1 - (b.1 + c.1) - (b.2 + c.2) / 2) ≤ lo_top + 1 -/ omega)
    rw [width, show lo_height 9 (l / 2) (count l b c) = count l b c - l / 2 from rfl]
    --> ⊢ (n < count l b c - l / 2 ∧ count l b c ≤ count l b c ∧ count l b c ≤ lo_top + 1) ∧ …
    simp only [count, kept_last_iff]
    --> ⊢ (n < lo_top + 1 - (b.1 + c.1) - (b.2 + c.2) / 2 - l / 2 ∧ lo_top + 1 - (b.1 + c.1) - (b.2 + c.2) / 2 ≤ lo_top + 1 - (b.1 + c.1) - (b.2 + c.2) / 2 ∧ lo_top + 1 - (b.1 + c.1) - (b.2 + c.2) / 2 ≤ lo_top + 1) ∧ ∀ k < lo_top + 1 - (b.1 + c.1) - (b.2 + c.2) / 2, FitsEvenly lo_order (0, l) b c ∧ k + (b.1 + c.1) + (b.2 + c.2) / 2 ≤ 2 * lo_order
    exact ⟨by omega, fun _ _ => by omega⟩
  --> x✝ : Label;  n l : ℕ;  b c : Subshell
  --> fits : FitsEvenly lo_order ((n, l), b, c).1 ((n, l), b, c).2.1 ((n, l), b, c).2.2
  --> ⊢ (Table.quarter i).get ((n, l), b, c).1 ((n, l), b, c).2.1 ((n, l), b, c).2.2 = Table.get (fun n l n₁ l₁ n₂ l₂ => dot (count l (n₁, l₁) (n₂, l₂)) (lo_row 9 (l / 2) (count l (n₁, l₁) (n₂, l₂)) n) fun x => stages 3 (Table.channel i) 8 (lo_place 3 9 x l n₁ l₁ n₂ l₂)) ((n, l), b, c).1 ((n, l), b, c).2.1 ((n, l), b, c).2.2
  · simp only [Table.get, Table.quarter, lo_place, lo_address, add_zero, add_assoc, count]
  -- Interpolation from that many nodes is exact.
  --> x✝ : Label;  n l : ℕ;  b c : Subshell
  --> fits : FitsEvenly lo_order ((n, l), b, c).1 ((n, l), b, c).2.1 ((n, l), b, c).2.2
  --> ⊢ (fun a b c => ∑ k ∈ range (count a.2 b c), lo_matrix 9 (a.2 / 2) (count a.2 b c) a.1 k * atNodes lo_top (fun x => lo_node_weight x ^ 2) lo_node C (k, a.2) b c) ((n, l), b, c).1 ((n, l), b, c).2.1 ((n, l), b, c).2.2 = (fun a b c => C a b c / 4) ((n, l), b, c).1 ((n, l), b, c).2.1 ((n, l), b, c).2.2
  dsimp only at fits ⊢
  --> fits : FitsEvenly lo_order (n, l) b c
  --> ⊢ ∑ k ∈ range (count l b c), lo_matrix 9 (l / 2) (count l b c) n k * atNodes lo_top (fun x => lo_node_weight x ^ 2) lo_node C (k, l) b c = C (n, l) b c / 4
  obtain ⟨half, rfl⟩ : 2 ∣ l := by omega
  --> ⊢ ∑ k ∈ range (count (2 * half) b c), lo_matrix 9 (2 * half / 2) (count (2 * half) b c) n k * atNodes lo_top (fun x => lo_node_weight x ^ 2) lo_node C (k, 2 * half) b c = C (n, 2 * half) b c / 4
  have few : count (2 * half) b c ≤ lo_top + 1 := by simp only [count]; /-> ⊢ lo_top + 1 - (b.1 + c.1) - (b.2 + c.2) / 2 ≤ lo_top + 1 -/ omega
  trans ∑ k ∈ range (lo_top + 1), if n = k then C (k, 2 * half) b c / 4 else 0
  swap
  --> ⊢ (∑ k ∈ range (lo_top + 1), if n = k then C (k, 2 * half) b c / 4 else 0) = C (n, 2 * half) b c / 4
  · exact sum_ite_eq_of_mem _ _ _ (mem_range.2 (by omega))
  --> ⊢ … = ∑ k ∈ range (lo_top + 1), if n = k then C (k, 2 * half) b c / 4 else 0
  simp only [atNodes, withRadials, mul_sum]
  --> ⊢ ∑ x ∈ range (count (2 * half) b c), ∑ i ∈ range (lo_top + 1), lo_matrix 9 (2 * half / 2) (count (2 * half) b c) n x * (lo_node_weight x ^ 2 * radial i (2 * half) (lo_node x) * C (i, 2 * half) b c) = …
  refine sum_comm.trans (sum_congr rfl fun k _ => ?_)
  --> k : ℕ;  x✝ : k ∈ range (lo_top + 1)
  --> ⊢ ∑ x ∈ range (count (2 * half) b c), … * (lo_node_weight x ^ 2 * radial k (2 * half) (lo_node x) * C (k, 2 * half) b c) = …
  by_cases hk : half + k < count (2 * half) b c
  --> hk : half + k < count (2 * half) b c
  · rw [← boole_mul, ← sum_interpolation_mul (H.injOn_node few) hk, sum_mul]
    --> ⊢ … = ∑ i ∈ range (count (2 * half) b c), interpolation lo_node half (count (2 * half) b c) n i * radial k (2 * half) (lo_node i) * (C (k, 2 * half) b c / 4)
    refine sum_congr rfl fun j hj => ?_
    --> j : ℕ;  hj : j ∈ range (count (2 * half) b c)
    --> ⊢ lo_matrix 9 (2 * half / 2) (count (2 * half) b c) n j * (lo_node_weight j ^ 2 * radial k (2 * half) (lo_node j) * C (k, 2 * half) b c) = interpolation lo_node half (count (2 * half) b c) n j * radial k (2 * half) (lo_node j) * (C (k, 2 * half) b c / 4)
    have := (H.nodes j ((mem_range.1 hj).trans_le few)).1
    --> this : lo_node_weight j ≠ 0
    simp [lo_matrix, lo_interpolation_eq, field]
  --> hk : ¬half + k < count (2 * half) b c
  · simp [hC.eq_zero (a := (k, 2 * half)) (b := b) (c := c) (by simp only [count] at hk; /-> hk : ¬half + k < lo_top + 1 - (b.1 + c.1) - (b.2 + c.2) / 2  ⊢ ¬Fits lo_top (k, 2 * half) b c -/ omega)]

/-- Crossing only permutes the labels of the coefficients. So the errors of the three channels just
add, with their weights. -/
theorem stores_crossed :
    ∃ C, Expands lo_top crossed C ∧
      Stores 3 9 Table.crossed (onLabels fun a b c => 2⁻¹ * C a b c) crossedError := by
  choose C hC h using lists_quarter H
  --> C : ℕ → Coeffs;  hC : ∀ (i : ℕ), Expands lo_top (turned 0 (channel i)) (C i)
  --> h : ∀ (i : ℕ), Lists (FitsEvenly lo_order) (Table.quarter i) (fun a b c => C i a b c / 4) (channelError i) (lo_row_error 9)
  have first (i) := (h i).swap₀₁.restrict (Q := FitsEvenly lo_order) fun _ _ _ _ => by omega
  --> first : ∀ (i : ℕ), Lists (FitsEvenly lo_order) (fun n₀ l₀ n₁ l₁ => Table.quarter i n₁ l₁ n₀ l₀) (fun a b c => C i b a c / 4) (channelError i) (lo_row_error 9)
  have second (i) := (first i).swap₁₂.restrict (Q := FitsEvenly lo_order) fun _ _ _ _ => by omega
  --> second : ∀ (i : ℕ), Lists (FitsEvenly lo_order) (fun n₀ l₀ n₁ l₁ n₂ l₂ => Table.quarter i n₂ l₂ n₀ l₀ n₁ l₁) (fun a b c => C i c a b / 4) (channelError i) (lo_row_error 9)
  have expands :=
    (((hC 0).swap₀₁.add (((hC 0).sub (hC 1)).swap₀₁.swap₁₂.const_mul 2⁻¹)).sub (hC 2)).congr
      (g := crossed) (fun _ => by rw [inv_mul_eq_div]; rfl) fun _ _ _ => rfl
  --> expands : Expands lo_top crossed fun x x_1 x_2 => C 0 x_1 x x_2 + 2⁻¹ * (C 0 x_2 x x_1 - C 1 x_2 x x_1) - C 2 x x_1 x_2
  have pos : 0 ≤ 6 * lo_row_error 9 + 4 / lo_one := by positivity [lo_row_error_nonneg 9]
  refine ⟨_, expands,
    Lists.fill (.truncate (P := FitsEvenly lo_order) ?_ pos (expands.const_mul _)
      fun a b c kept fits => ⟨fits, (kept_last_iff.1 kept).1.2⟩) H.1 pos⟩
  refine (((((first 0).scale 4).add ((second 0).scale 3)).add
    (((second 1).scale 1).add ((h 2).scale 0))).mono ?_ ?_).congr fun _ hi => ⟨hi, rfl, by ring⟩
  --> ⊢ |↑4 - 2| * channelError 0 + |↑3 - 2| * channelError 0 + (|↑1 - 2| * channelError 1 + |↑0 - 2| * channelError 2) ≤ 3 * channelError 0 + channelError 1 + 2 * channelError 2
  all_goals apply le_of_eq; norm_num; ring

/-- **The mean of the residual is at least `residualBound`.** -/
theorem residualBound_le (packed : IsPacked) (trades : HasTrades) (verdict : lo_verdict = 1)
    (G : Gas 2 lo_ball) : residualBound G.n ≤ G.Γ residual := by
  obtain ⟨valid, error, small⟩ := of_verdict verdict
  --> valid : ∀ i < lo_size 3 9, Table.crossed i < lo_invalid;  error : 2 * crossedError ≤ lo_error
  --> small : IsSmall (fun n₀ l₀ n₁ l₁ n₂ l₂ => 2 * lo_value (Table.crossed (lo_place 3 9 n₀ l₀ n₁ l₁ n₂ l₂))) lo_error
  obtain ⟨C, hC, h⟩ := stores_crossed H
  --> C : Coeffs;  hC : Expands lo_top crossed C
  --> h : Stores 3 9 Table.crossed (onLabels fun a b c => 2⁻¹ * C a b c) crossedError
  generalize Table.crossed = T at valid small h
  --> T : ℕ → ℕ;  valid : ∀ i < lo_size 3 9, T i < lo_invalid
  --> small : IsSmall (fun n₀ l₀ n₁ l₁ n₂ l₂ => 2 * lo_value (T (lo_place 3 9 n₀ l₀ n₁ l₁ n₂ l₂))) lo_error
  --> h : Stores 3 9 T (onLabels fun a b c => 2⁻¹ * C a b c) crossedError
  obtain ⟨_, linear⟩ := exists_expands_turned (linearPart_mem H) 0
  -- The mean depends only on the even part of the crossed kernel.
  --> linear : Expands lo_top (turned 0 linearPart) w✝
  rw [mean_residual G hC.decays linear.decays, ← mean_even (N := lo_order) G hC]
  --> ⊢ residualBound G.n ≤ ↑G.Γ (ofTransfers (synthesis (2 * lo_order) fun a b c => if FitsEvenly lo_order a b c then C a b c else 0))
  apply small.residualBound_le packed trades ⟨fun h => ite_eq_right h⟩
  -- Every entry is valid, so the table is within `lo_error` of its coefficients.
  --> ⊢ Residual.size lo_order ((fun {a b c} => …) - Residual.evenPart fun n₀ l₀ n₁ l₁ n₂ l₂ => 2 * lo_value (T (lo_place 3 9 n₀ l₀ n₁ l₁ n₂ l₂))) ≤ lo_error
  have inside {p s a b c} (h : Kept p s a b c) (hs : p < 6 ∧ (s = 0 ∨ s = 9)) :
      lo_place p s a.1 a.2 b.1 b.2 c.1 c.2 < lo_size p s := (H.address_lt (h.place_in hs).1 :)
  have norm := (h.read.euclideanLE fun _ hi => valid _ (inside hi (by omega))).const_mul 2
  --> norm : EuclideanLE (fun i => Kept 3 9 i.1 i.2.1 i.2.2) (fun x => 2 * ((fun a b c => 2⁻¹ * C a b c) x.1 x.2.1 x.2.2 - lo_value (Table.get (fun j l₀ n₁ l₁ n₂ l₂ => T (lo_place 3 9 j l₀ n₁ l₁ n₂ l₂)) x.1 x.2.1 x.2.2))) (|2| * crossedError)
  simp only [abs_two, mul_sub, mul_inv_cancel_left₀ (two_ne_zero' ℝ), Table.get] at norm
  --> norm : EuclideanLE (fun i => Kept 3 9 i.1 i.2.1 i.2.2) (fun x => C x.1 x.2.1 x.2.2 - 2 * lo_value (T (lo_place 3 9 x.1.1 x.1.2 x.2.1.1 x.2.1.2 x.2.2.1 x.2.2.2))) (2 * crossedError)
  simp only [Pi.sub_def, Residual.evenPart, ite_sub_ite, sub_self]
  --> ⊢ (Residual.size lo_order fun i i_1 i_2 => if FitsEvenly lo_order i i_1 i_2 then C i i_1 i_2 - 2 * lo_value (T (lo_place 3 9 i.1 i.2 i_1.1 i_1.2 i_2.1 i_2.2)) else 0) ≤ lo_error
  exact (EuclideanLE.size_le (by exact norm)).trans error

end Jellium.Cubic

end

end Jellium.Lower.Cubic.Verdict

section Jellium.Lower.Band.Terms

/-!
# Polynomials times exponentials

A *term* is a polynomial in `s = ‖k‖ ^ 2`, times `exp (-a s)`. We multiply terms exactly,
through their coefficients. They also have Taylor models, with which we bound their sums.

## The folder

In normal order, a sum of squares has a constant, one-body terms and two-body terms. This folder
treats the first two, and `Cubic/` and `Residual/` treat the third.

* `Positive` puts each kind of square into that form, and `Repulsion` does so for the assumption
  that the energy is too low.
* `Diagonal` shows that the one-body functions are terms, and `Cells` integrates functions that
  consist of several.
* `Main` adds everything up. It concludes that only the two-body terms could make the energy too
  low.
-/

open Finset MeasureTheory Real Jellium.Oscillator
open scoped Nat Polynomial Shortcuts

noncomputable section

namespace Jellium.Band

variable {M N n : ℕ} {a b : ℝ} {f g : ℝ → ℝ} {p q : ℕ → ℝ}

/-- `f s` is `exp (-a s)` times the polynomial with the coefficients `p`, of degree at most `N`. -/
def IsTerm (N : ℕ) (a : ℝ) (f : ℝ → ℝ) (p : ℕ → ℝ) : Prop :=
  ∃ P : ℝ[X], P.natDegree ≤ N ∧ p = P.coeff ∧ f = fun s => P.eval s * exp (-a * s)

/-- `IsTerm`, with the polynomial written out. -/
theorem isTerm_iff :
    IsTerm N a f p ↔ (∀ k, N < k → p k = 0) ∧ ∀ s, f s = polynomial N p s * exp (-a * s) := by
  constructor
  --> ⊢ IsTerm N a f p → (∀ (k : ℕ), N < k → p k = 0) ∧ ∀ (s : ℝ), f s = polynomial N p s * rexp (-a * s)
  · rintro ⟨P, hP, rfl, rfl⟩
    --> P : ℝ[X];  hP : P.natDegree ≤ N
    --> ⊢ (∀ (k : ℕ), N < k → P.coeff k = 0) ∧ ∀ (s : ℝ), (fun s => Polynomial.eval s P * rexp (-a * s)) s = polynomial N (⇑P.coeff) s * rexp (-a * s)
    exact ⟨P.natDegree_le_iff_coeff_eq_zero.1 hP,
      fun s => congrArg (· * _) (P.eval_eq_sum_range' (Nat.lt_succ_of_le hP) s)⟩
  --> ⊢ ((∀ (k : ℕ), N < k → p k = 0) ∧ ∀ (s : ℝ), f s = polynomial N p s * rexp (-a * s)) → IsTerm N a f p
  · rintro ⟨hp, hf⟩
    --> hp : ∀ (k : ℕ), N < k → p k = 0;  hf : ∀ (s : ℝ), f s = polynomial N p s * rexp (-a * s)
    have coeff : p = (∑ k ∈ range (N + 1), Polynomial.monomial k (p k)).coeff :=
      funext fun k => by simpa [Polynomial.coeff_monomial] using hp k
    exact ⟨_, Polynomial.natDegree_le_iff_coeff_eq_zero.2 (coeff ▸ hp), coeff,
      funext fun s => by
        --> s : ℝ  ⊢ f s = Polynomial.eval s (∑ k ∈ range (N + 1), (Polynomial.monomial k) (p k)) * rexp (-a * s)
        simp only [hf, polynomial, Polynomial.eval_finsetSum, Polynomial.eval_monomial]⟩

namespace IsTerm

theorem eq (h : IsTerm N a f p) (s : ℝ) : f s = polynomial N p s * exp (-a * s) :=
  (isTerm_iff.1 h).2 s

/-- The degree may be overstated, and the rate rewritten. -/
theorem mono (h : IsTerm M a f p) (hN : M ≤ N := by omega) (ha : a = b := by ring) :
    IsTerm N b f p :=
  ha ▸ h.imp fun _ hP => ⟨hP.1.trans hN, hP.2⟩

theorem add (hf : IsTerm N a f p) (hg : IsTerm N a g q) :
    IsTerm N a (fun s => f s + g s) fun k => p k + q k := by
  obtain ⟨⟨P, hP, rfl, rfl⟩, Q, hQ, rfl, rfl⟩ := And.intro hf hg
  --> P : ℝ[X];  hP : P.natDegree ≤ N
  --> hf : IsTerm N a (fun s => Polynomial.eval s P * rexp (-a * s)) ⇑P.coeff;  Q : ℝ[X]
  --> hQ : Q.natDegree ≤ N;  hg : IsTerm N a (fun s => Polynomial.eval s Q * rexp (-a * s)) ⇑Q.coeff
  --> ⊢ IsTerm N a (fun s => (fun s => Polynomial.eval s P * rexp (-a * s)) s + (fun s => Polynomial.eval s Q * rexp (-a * s)) s) fun k => P.coeff k + Q.coeff k
  exact ⟨P + Q, P.natDegree_add_le_of_degree_le hP hQ, (funext (P.coeff_add Q)).symm, by
    --> ⊢ … = fun s => Polynomial.eval s (P + Q) * rexp (-a * s)
    simp only [Polynomial.eval_add, add_mul]⟩

theorem const_mul (h : IsTerm N a f p) (r : ℝ) : IsTerm N a (r * f ·) (r * p ·) := by
  obtain ⟨P, hP, rfl, rfl⟩ := h
  --> P : ℝ[X];  hP : P.natDegree ≤ N
  --> ⊢ IsTerm N a (fun x => r * (fun s => Polynomial.eval s P * rexp (-a * s)) x) fun x => r * P.coeff x
  exact ⟨r • P, (P.natDegree_smul_le r).trans hP, (funext (P.coeff_smul r)).symm, by
    --> ⊢ … = fun s => Polynomial.eval s (r • P) * rexp (-a * s)
    simp only [Polynomial.eval_smul, smul_eq_mul, mul_assoc]⟩

theorem sub (hf : IsTerm N a f p) (hg : IsTerm N a g q) :
    IsTerm N a (fun s => f s - g s) fun k => p k - q k := by
  simpa only [neg_one_mul, ← sub_eq_add_neg] using hf.add (hg.const_mul (-1))

theorem sum {f : ℕ → ℝ → ℝ} {p : ℕ → ℕ → ℝ} (h : ∀ i < n, IsTerm N a (f i) (p i)) :
    IsTerm N a (∑ i ∈ range n, f i ·) (∑ i ∈ range n, p i ·) := by
  induction n with
  --> h : ∀ i < 0, IsTerm N a (f i) (p i)
  --> ⊢ IsTerm N a (fun x => ∑ i ∈ range 0, f i x) fun x => ∑ i ∈ range 0, p i x
  | zero => exact ⟨0, N.zero_le, rfl, by simp⟩
  | succ n ih =>
    --> ih : (∀ i < n, IsTerm N a (f i) (p i)) → IsTerm N a (fun x => ∑ i ∈ range n, f i x) fun x => ∑ i ∈ range n, p i x
    --> h : ∀ i < n + 1, IsTerm N a (f i) (p i)
    --> ⊢ IsTerm N a (fun x => ∑ i ∈ range (n + 1), f i x) fun x => ∑ i ∈ range (n + 1), p i x
    simpa only [sum_range_succ] using (ih fun i hi => h i (by omega)).add (h n n.lt_succ_self)

/-- The coefficients of a product are the convolution of those of its factors. -/
theorem mul (hf : IsTerm N a f p) (hg : IsTerm N b g q) :
    IsTerm (2 * N) (a + b) (fun s => f s * g s) fun k => ∑ i ∈ range (k + 1), p i * q (k - i) := by
  obtain ⟨⟨P, hP, rfl, rfl⟩, Q, hQ, rfl, rfl⟩ := And.intro hf hg
  --> P : ℝ[X];  hP : P.natDegree ≤ N
  --> hf : IsTerm N a (fun s => Polynomial.eval s P * rexp (-a * s)) ⇑P.coeff;  Q : ℝ[X]
  --> hQ : Q.natDegree ≤ N;  hg : IsTerm N b (fun s => Polynomial.eval s Q * rexp (-b * s)) ⇑Q.coeff
  --> ⊢ IsTerm (2 * N) (a + b) (fun s => (fun s => Polynomial.eval s P * rexp (-a * s)) s * (fun s => Polynomial.eval s Q * rexp (-b * s)) s) fun k => ∑ i ∈ range (k + 1), P.coeff i * Q.coeff (k - i)
  refine ⟨P * Q, two_mul N ▸ P.natDegree_mul_le_of_le hP hQ, funext fun k => ?_, funext fun s => ?_⟩
  --> k : ℕ  ⊢ ∑ i ∈ range (k + 1), P.coeff i * Q.coeff (k - i) = (P * Q).coeff k
  · rw [P.coeff_mul, Nat.sum_antidiagonal_eq_sum_range_succ_mk]
  --> s : ℝ  ⊢ … = Polynomial.eval s (P * Q) * rexp (-(a + b) * s)
  · rw [P.eval_mul, neg_add, add_mul, exp_add, mul_mul_mul_comm]

theorem pow_mul (h : IsTerm N a f p) (l : ℕ) :
    IsTerm (l + N) a (fun s => s ^ l * f s) fun k => if l ≤ k then p (k - l) else 0 := by
  obtain ⟨P, hP, rfl, rfl⟩ := h
  --> P : ℝ[X];  hP : P.natDegree ≤ N
  --> ⊢ IsTerm (l + N) a (fun s => s ^ l * (fun s => Polynomial.eval s P * rexp (-a * s)) s) fun k => if l ≤ k then P.coeff (k - l) else 0
  exact ⟨_, Polynomial.natDegree_mul_le_of_le (Polynomial.natDegree_X_pow_le l) hP,
    (funext (P.coeff_X_pow_mul' l)).symm, by simp [mul_assoc]⟩

/-- Rescaling the variable of a term that has the oscillator's rate `1 / 4`. -/
theorem comp_mul (h : IsTerm N (1 / 4) f p) (r : ℝ) :
    IsTerm N (r / 4) (fun s => f (r * s)) fun k => p k * r ^ k :=
  isTerm_iff.2 ⟨fun k hk => mul_eq_zero_of_left ((isTerm_iff.1 h).1 k hk) _, fun s => by
    --> ⊢ f (r * s) = polynomial N (fun k => p k * r ^ k) s * rexp (-(r / 4) * s)
    simp only [h.eq, polynomial, sum_mul]
    --> ⊢ ∑ i ∈ range (N + 1), p i * (r * s) ^ i * rexp (-(1 / 4) * (r * s)) = ∑ i ∈ range (N + 1), p i * r ^ i * s ^ i * rexp (-(r / 4) * s)
    exact sum_congr rfl fun k _ => by ring_nf⟩

theorem decays (h : IsTerm N a f p) (ha : 0 < a) : Decays fun k : Space => f (‖k‖ ^ 2) := by
  simpa only [h.eq] using (Decays.gaussian ha).temperate_mul

end IsTerm

theorem laguerre_eq_zero (l : ℕ) {k : ℕ} (h : n < k) : laguerre n l k = 0 := by
  rw [laguerre, monicLaguerreCoeff_eq_zero _ _ h, zero_div]

/-- A radial function of the oscillator is a polynomial times an exponential. -/
theorem isTerm_profile (n l : ℕ) (h : n ≤ N := by omega) :
    IsTerm N (1 / 4) (profile n l) (laguerre n l · * gauss 0) := by
  refine .mono (isTerm_iff.2 ⟨fun k hk => by rw [laguerre_eq_zero l hk, zero_mul], ?_⟩) h rfl
  --> ⊢ ∀ (s : ℝ), profile n l s = polynomial n (fun x => laguerre n l x * gauss 0) s * rexp (-(1 / 4) * s)
  simp only [profile, polynomial, gauss, sum_mul, neg_zero, zero_div, exp_zero]
  --> ⊢ ∀ (s : ℝ), ∑ i ∈ range (n + 1), laguerre n l i * s ^ i * (rexp (-s / 4) / √(√(2 * π) ^ 3)) = ∑ i ∈ range (n + 1), laguerre n l i * (1 / √(√(2 * π) ^ 3)) * s ^ i * rexp (-(1 / 4) * s)
  exact fun s => sum_congr rfl fun k _ => by ring_nf

/-- A sum of radial functions is a polynomial times an exponential. -/
theorem isTerm_sum_profile (count l : ℕ) (c : ℕ → ℝ) (h : count ≤ N + 1 := by omega) :
    IsTerm N (1 / 4) (∑ n ∈ range count, c n * profile n l ·)
      fun k => ∑ n ∈ range count, c n * (laguerre n l k * gauss 0) :=
  .sum fun n _ => (isTerm_profile n l).const_mul _

end Jellium.Band

/-! ### Taylor models -/

namespace Jellium.SumRule

variable {N n m c : ℕ} {a h s x z θ : ℝ} {g : ℕ → ℝ}

/-- The coefficients of `p (s + h θ)`, as a polynomial in `θ`. -/
def shifted (N : ℕ) (p : ℕ → ℝ) (s h : ℝ) (l : ℕ) : ℝ :=
  h ^ l * ∑ j ∈ range (N + 1), j.choose l * p j * s ^ (j - l)

theorem polynomial_shifted (p : ℕ → ℝ) :
    polynomial N p (s + h * θ) = polynomial N (shifted N p s h) θ := by
  simp only [polynomial, shifted, add_comm s, add_pow, mul_sum, sum_mul]
  --> ⊢ ∑ x ∈ range (N + 1), ∑ i ∈ range (x + 1), p x * ((h * θ) ^ i * s ^ (x - i) * ↑(x.choose i)) = ∑ x ∈ range (N + 1), ∑ i ∈ range (N + 1), h ^ x * (↑(i.choose x) * p i * s ^ (i - x)) * θ ^ x
  refine (sum_congr rfl fun j hj => ?_).trans sum_comm
  --> j : ℕ;  hj : j ∈ range (N + 1)
  --> ⊢ ∑ i ∈ range (j + 1), p j * ((h * θ) ^ i * s ^ (j - i) * ↑(j.choose i)) = ∑ y ∈ range (N + 1), h ^ y * (↑(j.choose y) * p j * s ^ (j - y)) * θ ^ y
  refine sum_subset_zero_on_sdiff (by grind) (fun l hl => ?_) fun l _ => by ring
  --> l : ℕ;  hl : l ∈ range (N + 1) \ range (j + 1)
  --> ⊢ h ^ l * (↑(j.choose l) * p j * s ^ (j - l)) * θ ^ l = 0
  simp [Nat.choose_eq_zero_of_lt (show j < l by grind)]

/-- The Taylor model of `θ ^ l * exp (-z θ)`. As in every model, entry 0 bounds the error for
`0 ≤ θ ≤ 1`, and entry `k + 1` is the coefficient of `θ ^ k`, for `k < n`. -/
def monomialModel (n : ℕ) (z : ℝ) (l k : ℕ) : ℝ :=
  if k = 0 then z ^ (n - l) / (n - l)! else series (n - l) z l (k - 1)

theorem encloses_monomialModel (hθ : θ ∈ Set.Icc 0 1) (hz : 0 ≤ z) (l : ℕ) :
    Encloses n θ (θ ^ l * exp (-(z * θ))) (monomialModel n z l) := by
  obtain ⟨h0, h1⟩ := hθ
  --> h0 : 0 ≤ θ;  h1 : θ ≤ 1
  change |_ - ∑ k ∈ range n, series (n - l) z l k * θ ^ k| ≤ z ^ (n - l) / (n - l)!
  --> ⊢ |θ ^ l * rexp (-(z * θ)) - ∑ k ∈ range n, series (n - l) z l k * θ ^ k| ≤ z ^ (n - l) / ↑(n - l)!
  grw [sum_series z θ le_rfl, ← mul_sub, abs_mul, abs_exp_neg_sub_sum_le _ (by positivity),
    abs_of_nonneg (by positivity), pow_le_one₀ h0 h1, h1, one_mul, mul_one]

/-- The Taylor model of the term with the coefficients `p` and the rate `a`, in the cell from `s` to
`s + h`. The width `h = 0` marks the infinite cell `x ≥ s`, where the whole term counts as error. -/
def termModel (n N : ℕ) (s h a : ℝ) (p : ℕ → ℝ) (k : ℕ) : ℝ :=
  exp (-a * s) *
    if h = 0 then if k = 0 then polynomial N (|p ·|) s else 0
    else ∑ l ∈ range (N + 1),
      (if k = 0 then |shifted N p s h l| else shifted N p s h l) * monomialModel n (a * h) l k

/-- Within a cell of width `h`, a term differs from its Taylor polynomial by no more than the error
that `termModel` records. -/
theorem encloses_termModel (hθ : θ ∈ Set.Icc 0 1) (hh : 0 < h) (ha : 0 ≤ a) (p : ℕ → ℝ) :
    Encloses n θ (polynomial N p (s + h * θ) * exp (-a * (s + h * θ))) (termModel n N s h a p) := by
  have key : Encloses n θ _ fun k => ∑ l ∈ range (N + 1),
      (if k = 0 then |shifted N p s h l| else shifted N p s h l) * monomialModel n (a * h) l k :=
    .sum fun l => (encloses_monomialModel hθ (by positivity) l).const_mul _
  --> key : Encloses n θ (∑ i, shifted N p s h ↑i * (θ ^ ↑i * rexp (-(a * h * θ)))) fun k => ∑ l ∈ range (N + 1), (if k = 0 then |shifted N p s h l| else shifted N p s h l) * monomialModel n (a * h) l k
  convert key.const_mul (exp (-a * s)) using 1
  --> ⊢ polynomial N p (s + h * θ) * rexp (-a * (s + h * θ)) = rexp (-a * s) * ∑ i, shifted N p s h ↑i * (θ ^ ↑i * rexp (-(a * h * θ)))
  · rw [polynomial_shifted, polynomial, sum_range, mul_add, exp_add, sum_mul, mul_sum]
    --> ⊢ ∑ i, shifted N p s h ↑i * θ ^ ↑i * (rexp (-a * s) * rexp (-a * (h * θ))) = ∑ i, rexp (-a * s) * (shifted N p s h ↑i * (θ ^ ↑i * rexp (-(a * h * θ))))
    exact sum_congr rfl fun l _ => by ring_nf
  --> ⊢ termModel n N s h a p = fun k => (if k = 0 then |rexp (-a * s)| else rexp (-a * s)) * ∑ l ∈ range (N + 1), (if k = 0 then |shifted N p s h l| else shifted N p s h l) * monomialModel n (a * h) l k
  · ext k
    --> k : ℕ  ⊢ termModel n N s h a p k = …
    rw [termModel, ite_eq_right hh.ne', abs_exp, ite_self]

/-- Beyond `N / a`, every power times the exponential decreases. So their values at `s` bound the
term in the whole infinite cell. -/
theorem encloses_termModel_tail (hs : 0 < s) (hx : s ≤ x) (ha : N ≤ a * s) (p : ℕ → ℝ) :
    Encloses n θ (polynomial N p x * exp (-a * x)) (termModel n N s 0 a p) := by
  suffices |polynomial N p x * exp (-a * x)| ≤ polynomial N (|p ·|) s * exp (-a * s) by
    --> this : |polynomial N p x * rexp (-a * x)| ≤ polynomial N (fun x => |p x|) s * rexp (-a * s)
    simpa [Encloses, termModel, mul_comm (exp _)]
  simp only [polynomial, sum_mul, mul_assoc]
  --> ⊢ |∑ x_1 ∈ range (N + 1), p x_1 * (x ^ x_1 * rexp (-a * x))| ≤ ∑ x ∈ range (N + 1), |p x| * (s ^ x * rexp (-a * s))
  refine (abs_sum_le_sum_abs ..).trans (sum_le_sum fun k hk => ?_)
  --> k : ℕ;  hk : k ∈ range (N + 1)  ⊢ |p k * (x ^ k * rexp (-a * x))| ≤ |p k| * (s ^ k * rexp (-a * s))
  have := hs.trans_le hx
  --> this : 0 < x
  grw [abs_mul, abs_of_nonneg (a := _ * _) (by positivity),
    pow_mul_exp_le hs hx (le_trans (mod_cast mem_range_succ_iff.1 hk) ha)]

/-- The Taylor model of a term is valid throughout its cell. -/
theorem InCell.term (H : InCell n g m c θ x) (ha : N ≤ a * g m) (p : ℕ → ℝ) :
    Encloses (n + 1) θ (polynomial N p x * exp (-a * x))
      (termModel (n + 1) N (g c) (g (c + 1) - g c) a p) := by
  obtain ⟨⟨-, -, hpos, hlast⟩, -, ⟨rfl, rfl, hx⟩ | ⟨hh, hθ, rfl⟩⟩ := H
  --> ha : ↑N ≤ a * g c;  hpos : 0 < g c;  hlast : g (c + 1) = g c;  hx : g c ≤ x
  --> ⊢ Encloses (n + 1) 0 (polynomial N p x * rexp (-a * x)) (termModel (n + 1) N (g c) (g (c + 1) - g c) a p)
  · rw [hlast, sub_self]
    --> ⊢ Encloses (n + 1) 0 (polynomial N p x * rexp (-a * x)) (termModel (n + 1) N (g c) 0 a p)
    exact encloses_termModel_tail hpos hx ha p
  --> hpos : 0 < g m;  hlast : g (m + 1) = g m;  hh : 0 < g (c + 1) - g c;  hθ : θ ∈ Set.Icc 0 1
  --> ⊢ Encloses (n + 1) θ (polynomial N p (g c + (g (c + 1) - g c) * θ) * rexp (-a * (g c + (g (c + 1) - g c) * θ))) …
  · exact encloses_termModel hθ hh (nonneg_of_mul_nonneg_left (N.cast_nonneg.trans ha) hpos) p

/-- The kinetic energy `a * x` is at least a number that has a linear model. It has no model of its
own in the infinite cell, where it is unbounded. -/
theorem InCell.exists_le_mul (H : InCell n g m c θ x) (ha : 0 ≤ a) :
    ∃ y ≤ a * x, Encloses (n + 1) θ y fun k =>
      a * if k = 1 then g c else if k = 2 then g (c + 1) - g c else 0 := by
  obtain ⟨⟨hn, -⟩, -, H⟩ := H
  --> hn : 0 < n
  --> H : c = m ∧ θ = 0 ∧ g m ≤ x ∨ 0 < g (c + 1) - g c ∧ θ ∈ Set.Icc 0 1 ∧ x = g c + (g (c + 1) - g c) * θ
  obtain ⟨n, rfl⟩ := Nat.exists_eq_add_one.2 hn
  --> hn : 0 < n + 1
  --> ⊢ ∃ y ≤ a * x, Encloses (n + 1 + 1) θ y fun k => a * if k = 1 then g c else if k = 2 then g (c + 1) - g c else 0
  refine ⟨a * (g c + (g (c + 1) - g c) * θ), mul_le_mul_of_nonneg_left (by grind) ha, ?_⟩
  --> ⊢ Encloses (n + 1 + 1) θ (a * (g c + (g (c + 1) - g c) * θ)) …
  simp [Encloses, sum_range_succ']
  --> ⊢ a * (g c + (g (c + 1) - g c) * θ) - (a * (g (c + 1) - g c) * θ + a * g c) = 0
  ring

/-- Abel's inequality: the partial sums of the coefficients bound a Taylor model. -/
theorem Encloses.abs_le {p : ℕ → ℝ} (h : Encloses (n + 1) θ x p) (hθ : θ ∈ Set.Icc 0 1)
    (hp : ∀ k < n + 1, |∑ l ∈ range (k + 1), p (l + 1)| + p 0 ≤ z) : |x| ≤ z := by
  obtain ⟨j, hj, above⟩ := h.exists_low_le hθ
  --> j : ℕ;  hj : j < n + 1;  above : low p j ≤ x
  obtain ⟨k, hk, below⟩ := (h.const_mul (-1)).exists_low_le hθ
  --> k : ℕ;  hk : k < n + 1;  below : low (fun k => (if k = 0 then |(-1)| else -1) * p k) k ≤ -1 * x
  have := hp j hj
  --> this : |∑ l ∈ range (j + 1), p (l + 1)| + p 0 ≤ z
  have := hp k hk
  --> this : |∑ l ∈ range (k + 1), p (l + 1)| + p 0 ≤ z
  simp [low] at above below
  --> above : ∑ l ∈ range (j + 1), p (l + 1) ≤ x + p 0;  below : x ≤ p 0 + ∑ x ∈ range (k + 1), p (x + 1)
  grind

end Jellium.SumRule

end

end Jellium.Lower.Band.Terms

section Jellium.Lower.Band.Cells

/-!
# Functions that have a different term in each cell

The points `g` divide the values of `s = ‖k‖ ^ 2` into cells. Boys's function gives the integral of
a term over a ball, and hence over each cell.

The shifts of the squares are such functions, since they have to change abruptly at the Fermi
surface. Cell `c` reaches from `g c` to `g (c + 1)`, and the last cell `m` is infinite. The main
statement is `integral_cells`.
-/

open Finset MeasureTheory Real Numerics Jellium.Oscillator
open scoped Shortcuts

noncomputable section

namespace Jellium.Band

open SumRule (IsGrid InCell)

variable {N n m : ℕ} {a R s : ℝ} {g : ℕ → ℝ} {f : ℕ → ℝ → ℝ} {p : ℕ → ℕ → ℝ}

/-- The number of the cell that contains `s`. -/
def cellOf (g : ℕ → ℝ) (m : ℕ) (s : ℝ) : ℕ := Nat.findGreatest (g · ≤ s) m

/-- The indicator of `s < R`. -/
def below (R s : ℝ) : ℝ := if s < R then 1 else 0

/-- The integral of `s ^ k * exp (-a s)` over the momenta with `s < R`. -/
def ballMoment (a R : ℝ) (k : ℕ) : ℝ := 4 * π * √R ^ (2 * k + 3) * boys (k + 1) (a * R)

/-- Every `s ≥ 0` lies in the cell `cellOf g m s`, at some fraction `θ` of its width. -/
theorem inCell_cellOf (hg : IsGrid n g m) (hs : 0 ≤ s) :
    cellOf g m s < m + 1 ∧ ∃ θ ∈ Set.Icc 0 1, InCell n g m (cellOf g m s) θ s := by
  have le : cellOf g m s ≤ m := Nat.findGreatest_le m
  have low : g (cellOf g m s) ≤ s :=
    Nat.findGreatest_spec (P := (g · ≤ s)) m.zero_le (hg.2.1.trans_le hs)
  obtain last | lt := le.eq_or_lt
  --> last : cellOf g m s = m
  · exact ⟨by omega, 0, by simp, hg, hs, .inl ⟨last, rfl, by rwa [last] at low⟩⟩
  --> lt : cellOf g m s < m
  have high : ¬g (cellOf g m s + 1) ≤ s :=
    Nat.findGreatest_is_greatest (P := (g · ≤ s)) (Nat.lt_succ_self _) lt
  have hh : 0 < g (cellOf g m s + 1) - g (cellOf g m s) := by linarith
  have hθ := unitInterval.div_mem (sub_nonneg.2 low) hh.le (by linarith)
  --> hθ : (s - g (cellOf g m s)) / (g (cellOf g m s + 1) - g (cellOf g m s)) ∈ unitInterval
  exact ⟨by omega, _, hθ, hg, hs, .inr ⟨hh, hθ, by field⟩⟩

/-- A function that is given cell by cell is a sum of differences of balls, and one term for all
that lies beyond them. -/
theorem eq_sum_cells (hg : ∀ c < m, g c ≤ g (c + 1)) (hs : g 0 ≤ s) (F : ℕ → ℝ) :
    F (cellOf g m s) = ∑ c ∈ range m, (below (g (c + 1)) s * F c - below (g c) s * F c) +
      (1 - below (g m) s) * F m := by
  induction m with
  --> hg : ∀ c < 0, g c ≤ g (c + 1)  ⊢ F (cellOf g 0 s) = ∑ c ∈ range 0, … + (1 - below (g 0) s) * F 0
  | zero => simp [cellOf, below, hs.not_gt]
  | succ m ih =>
    --> ih : (∀ c < m, g c ≤ g (c + 1)) → F (cellOf g m s) = ∑ c ∈ range m, (below (g (c + 1)) s * F c - below (g c) s * F c) + (1 - below (g m) s) * F m
    --> hg : ∀ c < m + 1, g c ≤ g (c + 1)
    --> ⊢ F (cellOf g (m + 1) s) = ∑ c ∈ range (m + 1), … + (1 - below (g (m + 1)) s) * F (m + 1)
    rw [sum_range_succ, ← sub_eq_of_eq_add (ih fun c hc => hg c (by omega)), cellOf, cellOf,
      Nat.findGreatest_succ]
    --> ⊢ F (if g (m + 1) ≤ s then m + 1 else Nat.findGreatest (fun x => g x ≤ s) m) = F (Nat.findGreatest (fun x => g x ≤ s) m) - (1 - below (g m) s) * F m + (below (g (m + 1)) s * F m - below (g m) s * F m) + …
    split_ifs with h
    --> h : g (m + 1) ≤ s
    --> ⊢ F (m + 1) = F (Nat.findGreatest (fun x => g x ≤ s) m) - (1 - below (g m) s) * F m + (below (g (m + 1)) s * F m - below (g m) s * F m) + (1 - below (g (m + 1)) s) * F (m + 1)
    · have := (hg m m.lt_succ_self).trans h
      --> this : g m ≤ s
      simp [below, h.not_gt, this.not_gt, Nat.findGreatest_eq (P := (g · ≤ s)) this]
    --> h : ¬g (m + 1) ≤ s
    --> ⊢ … = F (Nat.findGreatest (fun x => g x ≤ s) m) - (1 - below (g m) s) * F m + … + …
    · simp [below, not_le.1 h, sub_mul]

theorem decays_below {F : Space → ℝ} (h : Decays F) (R : ℝ) :
    Decays fun k : Space => below R (‖k‖ ^ 2) * F k :=
  h.bdd_mul (D := 1) (fun _ => by unfold below; /-> ⊢ |if ‖x✝‖ ^ 2 < R then 1 else 0| ≤ 1 -/ split_ifs <;> simp)
    (.ite (measurableSet_lt (by fun_prop) measurable_const) measurable_const measurable_const)

/-- `ballMoment` is the integral of a power times a Gaussian over the ball of squared radius `R`. -/
theorem hasIntegral_ballMoment (ha : 0 < a) (hR : 0 ≤ R) (k : ℕ) :
    HasIntegral (fun x : Space => below R (‖x‖ ^ 2) * ((‖x‖ ^ 2) ^ k * exp (-a * ‖x‖ ^ 2)))
      (ballMoment a R k) := by
  refine ⟨(decays_below (Decays.gaussian ha).temperate_mul R).integrable, ?_⟩
  -- In polar coordinates, and with the radius in units of `√R`, this is the integral that defines
  -- Boys's function.
  --> ⊢ ∫ (x : Space), below R (‖x‖ ^ 2) * ((‖x‖ ^ 2) ^ k * rexp (-a * ‖x‖ ^ 2)) = ballMoment a R k
  have radial : ∫ r in Set.Ioi 0, r ^ 2 * (below R (r ^ 2) * ((r ^ 2) ^ k * exp (-a * r ^ 2))) =
      ∫ r in √R * 0..√R * 1, r ^ (2 * (k + 1)) * exp (-a * r ^ 2) := by
    rw [mul_zero, mul_one, intervalIntegral.integral_of_le R.sqrt_nonneg,
      integral_Ioc_eq_integral_Ioo, ← Set.Ioi_inter_Iio, ← setIntegral_indicator measurableSet_Iio]
    --> ⊢ … = ∫ (x : ℝ) in Set.Ioi 0, (Set.Iio √R).indicator (fun t => t ^ (2 * (k + 1)) * rexp (-a * t ^ 2)) x ∂volume
    refine setIntegral_congr_fun measurableSet_Ioi fun r hr => ?_
    --> r : ℝ;  hr : r ∈ Set.Ioi 0  ⊢ … = (Set.Iio √R).indicator … r
    simp only [Set.indicator, Set.mem_Iio, lt_sqrt hr.out.le, below]
    --> ⊢ r ^ 2 * ((if r ^ 2 < R then 1 else 0) * ((r ^ 2) ^ k * rexp (-a * r ^ 2))) = if r ^ 2 < R then r ^ (2 * (k + 1)) * rexp (-a * r ^ 2) else 0
    split_ifs <;> ring
  rw [integral_fun_norm_addHaar volume fun r => below R (r ^ 2) * ((r ^ 2) ^ k * exp (-a * r ^ 2)),
    ballMoment, boys]
  simp only [finrank_euclideanSpace_fin, smul_eq_mul, radial,
    ← intervalIntegral.mul_integral_comp_mul_left]
  --> ⊢ 3 • (volume.real (Metric.ball 0 1) * (√R * ∫ (x : ℝ) in 0..1, (√R * x) ^ (2 * (k + 1)) * rexp (-a * (√R * x) ^ 2))) = …
  simp [mul_pow, sq_sqrt hR, mul_assoc, measureReal_def,
    ENNReal.toReal_ofReal (by positivity : 0 ≤ π * 4 / 3)]
  ring

/-- The integral of a term over the ball of squared radius `R`. -/
theorem IsTerm.hasIntegral_ball {f p} (h : IsTerm N a f p) (ha : 0 < a) (hR : 0 ≤ R) :
    HasIntegral (fun k : Space => below R (‖k‖ ^ 2) * f (‖k‖ ^ 2))
      (∑ k ∈ range (N + 1), p k * ballMoment a R k) := by
  simp only [h.eq, polynomial, sum_mul, mul_sum, mul_assoc, mul_left_comm (below ..) (p _)]
  --> ⊢ HasIntegral (fun k => ∑ x ∈ range (N + 1), p x * (below R (‖k‖ ^ 2) * ((‖k‖ ^ 2) ^ x * rexp (-a * ‖k‖ ^ 2)))) …
  exact .sum fun k _ => (hasIntegral_ballMoment ha hR k).const_mul _

/-- A function with a term in each finite cell decays, and we know its integral. -/
theorem integral_cells (h₀ : g 0 = 0) (hg : ∀ c < m, 0 ≤ g c ∧ g c ≤ g (c + 1)) (ha : 0 < a)
    (hf : ∀ c, IsTerm N a (f c) (p c)) (hm : ∀ s, f m s = 0) :
    Decays (fun k : Space => f (cellOf g m (‖k‖ ^ 2)) (‖k‖ ^ 2)) ∧
    ∫ k : Space, f (cellOf g m (‖k‖ ^ 2)) (‖k‖ ^ 2) =
      ∑ c ∈ range m, ∑ k ∈ range (N + 1),
        p c k * (ballMoment a (g (c + 1)) k - ballMoment a (g c) k) := by
  have (k : Space) := eq_sum_cells (hg · · |>.2) (h₀.trans_le (sq_nonneg ‖k‖)) (f · (‖k‖ ^ 2))
  --> this : ∀ (k : Space), f (cellOf g m (‖k‖ ^ 2)) (‖k‖ ^ 2) = ∑ c ∈ range m, (below (g (c + 1)) (‖k‖ ^ 2) * f c (‖k‖ ^ 2) - below (g c) (‖k‖ ^ 2) * f c (‖k‖ ^ 2)) + (1 - below (g m) (‖k‖ ^ 2)) * f m (‖k‖ ^ 2)
  simp only [this, hm, mul_zero, add_zero, sum_range (n := m)]
  --> ⊢ (Decays fun k => ∑ i, (below (g (↑i + 1)) (‖k‖ ^ 2) * f (↑i) (‖k‖ ^ 2) - below (g ↑i) (‖k‖ ^ 2) * f (↑i) (‖k‖ ^ 2))) ∧ ∫ (k : Space), ∑ i, (below (g (↑i + 1)) (‖k‖ ^ 2) * f (↑i) (‖k‖ ^ 2) - below (g ↑i) (‖k‖ ^ 2) * f (↑i) (‖k‖ ^ 2)) = ∑ i, ∑ k ∈ range (N + 1), p (↑i) k * (ballMoment a (g (↑i + 1)) k - ballMoment a (g ↑i) k)
  refine ⟨.sum _ fun c _ =>
      (decays_below ((hf c).decays ha) _).sub (decays_below ((hf c).decays ha) _),
    HasIntegral.eq (.sum fun c _ => ?_)⟩
  --> c : Fin m;  x✝ : c ∈ univ
  --> ⊢ HasIntegral (fun k => below (g (↑c + 1)) (‖k‖ ^ 2) * f (↑c) (‖k‖ ^ 2) - below (g ↑c) (‖k‖ ^ 2) * f (↑c) (‖k‖ ^ 2)) (∑ k ∈ range (N + 1), p (↑c) k * (ballMoment a (g (↑c + 1)) k - ballMoment a (g ↑c) k))
  obtain ⟨low, high⟩ := hg c c.2
  --> low : 0 ≤ g ↑c;  high : g ↑c ≤ g (↑c + 1)
  simp only [mul_sub, sum_sub_distrib]
  --> ⊢ HasIntegral … (∑ x ∈ range (N + 1), p (↑c) x * ballMoment a (g (↑c + 1)) x - ∑ x ∈ range (N + 1), p (↑c) x * ballMoment a (g ↑c) x)
  exact ((hf c).hasIntegral_ball ha (low.trans high)).sub ((hf c).hasIntegral_ball ha low)

end Jellium.Band

end

end Jellium.Lower.Band.Cells

section Jellium.Lower.Band.Diagonal

/-!
# One-body functions from invariant kernels

Normal ordering contracts a kernel of three momenta with a radial function, or with another kernel.
What remains is the `diagonal` of a matrix between the radial functions of each angular momentum.
This is a term, and so is the commutator of a one-body operator with a Gaussian density wave.

Here `K` is the order of the basis, and `Q l n m` is the entry between the radial functions `n` and
`m` of the angular momentum `l`. The three contractions are `integral_mul_kernel`,
`integral₂_mul_kernel` and `hasIntegral_bilinear`.
-/

open Finset MeasureTheory Real Jellium.Oscillator
open scoped RealInnerProductSpace Shortcuts

noncomputable section

namespace Jellium.Band

variable {K : ℕ} {u : ℕ → ℕ → ℝ → ℝ} {Q : ℕ → ℕ → ℕ → ℝ} {f g : Triple → ℝ} {C D : Coeffs}

/-- The invariant function of two vectors that has the matrices `Q l` between the radial functions
`u · l` and `profile · l`. -/
def bilinear (K : ℕ) (u : ℕ → ℕ → ℝ → ℝ) (Q : ℕ → ℕ → ℕ → ℝ) (x y : Space) : ℝ :=
  ∑ l ∈ range (K + 1), ∑ n ∈ range (K + 1),
    (∑ m ∈ range (K + 1 - l), Q l n m * profile m l (‖y‖ ^ 2)) / (2 * l + 1) *
      (u n l (‖x‖ ^ 2) * zonal l x y)

/-- The value of `bilinear` when both vectors are the same, and have the squared length `s`. -/
def diagonal (K : ℕ) (u : ℕ → ℕ → ℝ → ℝ) (Q : ℕ → ℕ → ℕ → ℝ) (s : ℝ) : ℝ :=
  ∑ l ∈ range (K + 1), ∑ n ∈ range (K + 1),
    u n l s * (s ^ l * ∑ m ∈ range (K + 1 - l), Q l n m * profile m l s)

theorem bilinear_self (x : Space) : bilinear K u Q x x = diagonal K u Q (‖x‖ ^ 2) :=
  sum_congr rfl fun l _ => sum_congr rfl fun n _ => by rw [zonal_self]; /-> ⊢ (∑ m ∈ range (K + 1 - l), Q l n m * profile m l (‖x‖ ^ 2)) / (2 * ↑l + 1) * (u n l (‖x‖ ^ 2) * ((2 * ↑l + 1) * (‖x‖ ^ 2) ^ l)) = u n l (‖x‖ ^ 2) * ((‖x‖ ^ 2) ^ l * ∑ m ∈ range (K + 1 - l), Q l n m * profile m l (‖x‖ ^ 2)) -/ field

theorem diagonal_mul_add (r : ℝ) (Q Q' : ℕ → ℕ → ℕ → ℝ) (s : ℝ) :
    diagonal K u (fun l n m => r * Q l n m + Q' l n m) s =
      r * diagonal K u Q s + diagonal K u Q' s := by
  simp only [diagonal, mul_sum, ← sum_add_distrib]
  --> ⊢ ∑ x ∈ range (K + 1), ∑ x_1 ∈ range (K + 1), ∑ i ∈ range (K + 1 - x), u x_1 x s * (s ^ x * ((r * Q x x_1 i + Q' x x_1 i) * profile i x s)) = ∑ x ∈ range (K + 1), ∑ x_1 ∈ range (K + 1), ∑ x_2 ∈ range (K + 1 - x), (r * (u x_1 x s * (s ^ x * (Q x x_1 x_2 * profile x_2 x s))) + u x_1 x s * (s ^ x * (Q' x x_1 x_2 * profile x_2 x s)))
  congr! 3
  --> a✝² : x✝² ∈ range (K + 1);  a✝¹ : x✝¹ ∈ range (K + 1);  a✝ : x✝ ∈ range (K + 1 - x✝²)
  --> ⊢ u x✝¹ x✝² s * (s ^ x✝² * ((r * Q x✝² x✝¹ x✝ + Q' x✝² x✝¹ x✝) * profile x✝ x✝² s)) = r * (u x✝¹ x✝² s * (s ^ x✝² * (Q x✝² x✝¹ x✝ * profile x✝ x✝² s))) + u x✝¹ x✝² s * (s ^ x✝² * (Q' x✝² x✝¹ x✝ * profile x✝ x✝² s))
  ring

theorem diagonal_sum {ι : Type*} (t : Finset ι) (Q : ι → ℕ → ℕ → ℕ → ℝ) (s : ℝ) :
    diagonal K u (∑ i ∈ t, Q i · · ·) s = ∑ i ∈ t, diagonal K u (Q i) s := by
  simp only [diagonal, mul_sum, sum_mul, sum_comm (s := t)]

/-- The diagonal is again a polynomial times an exponential. -/
theorem isTerm_diagonal {a : ℝ} {p : ℕ → ℕ → ℕ → ℝ} (h : ∀ n l, IsTerm n a (u n l) (p n l))
    (K : ℕ) (Q : ℕ → ℕ → ℕ → ℝ) :
    IsTerm (2 * K) (a + 1 / 4) (diagonal K u Q) fun k =>
      ∑ l ∈ range (K + 1), ∑ n ∈ range (K + 1), ∑ i ∈ range (k + 1), p n l i *
        if l ≤ k - i then ∑ m ∈ range (K + 1 - l), Q l n m * (laguerre m l (k - i - l) * gauss 0)
        else 0 :=
  .sum fun l _ => .sum fun n _ => .mul ((h n l).mono (ha := rfl))
    (((isTerm_sum_profile (N := K - l) (K + 1 - l) l (Q l n)).pow_mul l).mono (ha := rfl))

/-! ### Contractions -/

/-- A radial function sees only the orbitals without angular momentum. -/
theorem integral_mul_wave {b : ℝ → ℝ} (hb : Decays fun p : Space => b (‖p‖ ^ 2))
    (α : Subshell → ℤ → ℝ) :
    ∫ p, b (‖p‖ ^ 2) * wave K α p =
      ∑ j ∈ range (K + 1), (∫ p : Space, b (‖p‖ ^ 2) * profile j 0 (‖p‖ ^ 2)) * α (j, 0) 0 := by
  have select (n l m) := integral_harmonic_mul (l := 0) (m := 0) le_rfl l m
    fun r => b (r ^ 2) * profile n l (r ^ 2)
  --> select : ∀ (n l : ℕ) (m : ℤ), ∫ (x : Space), b (‖x‖ ^ 2) * profile n l (‖x‖ ^ 2) * (Oscillator.harmonic 0 0 x * Oscillator.harmonic l m x) = if 0 = l ∧ 0 = m then ∫ (x : Space), b (‖x‖ ^ 2) * profile n l (‖x‖ ^ 2) * ‖x‖ ^ (2 * 0) else 0
  simp only [Oscillator.harmonic_zero, one_mul, mul_assoc] at select
  --> select : ∀ (n l : ℕ) (m : ℤ), ∫ (x : Space), b (‖x‖ ^ 2) * (profile n l (‖x‖ ^ 2) * Oscillator.harmonic l m x) = if 0 = l ∧ 0 = m then ∫ (x : Space), b (‖x‖ ^ 2) * (profile n l (‖x‖ ^ 2) * ‖x‖ ^ (2 * 0)) else 0
  simp only [mul_comm _ (wave ..), integral_wave_mul α hb, orbital, select, sum_subshells]
  --> ⊢ (∑ x ∈ range (K + 1), ∑ x_1 ∈ range (K + 1), ∑ x_2 ∈ helicities x, α (x_1, x) x_2 * if 0 = x ∧ 0 = x_2 then ∫ (x_3 : Space), b (‖x_3‖ ^ 2) * (profile x_1 x (‖x_3‖ ^ 2) * ‖x_3‖ ^ (2 * 0)) else 0) = …
  rw [sum_range_succ']
  --> ⊢ ((∑ k ∈ range K, ∑ x ∈ range (K + 1), ∑ x_1 ∈ helicities (k + 1), α (x, k + 1) x_1 * if 0 = k + 1 ∧ 0 = x_1 then ∫ (x_2 : Space), b (‖x_2‖ ^ 2) * (profile x (k + 1) (‖x_2‖ ^ 2) * ‖x_2‖ ^ (2 * 0)) else 0) + ∑ x ∈ range (K + 1), ∑ x_1 ∈ helicities 0, α (x, 0) x_1 * if 0 = 0 ∧ 0 = x_1 then ∫ (x_2 : Space), b (‖x_2‖ ^ 2) * (profile x 0 (‖x_2‖ ^ 2) * ‖x_2‖ ^ (2 * 0)) else 0) = …
  simp [mul_comm]

/-- Integrating one vector against a radial function keeps only its s-waves. -/
theorem integral_mul_kernel (h : Expands K f C) {b : ℝ → ℝ}
    (hb : Decays fun p : Space => b (‖p‖ ^ 2)) (x y : Space) :
    ∫ p, b (‖p‖ ^ 2) * f (p, x, y) = bilinear K profile
      (fun l n m => √(2 * l + 1) * ∑ j ∈ range (K + 1),
        (∫ p : Space, b (‖p‖ ^ 2) * profile j 0 (‖p‖ ^ 2)) * C (j, 0) (n, l) (m, l)) x y := by
  have expand (p) : f (p, x, y) = _ := h.swap₀₂.eq_wave y x p
  -- If one orbital has no angular momentum, then the other two have the same, and couple by the
  -- addition theorem.
  --> expand : ∀ (p : Space), f (p, x, y) = wave K (fun c m₂ => wave K (fun b m₁ => wave K (fun a m₀ => C c b a * threeJ a.2 b.2 c.2 m₀ m₁ m₂) y) x) p
  have scalar (j) :
      wave K (fun b m₁ => wave K (fun c m₂ => C (j, 0) b c * threeJ c.2 b.2 0 m₂ m₁ 0) y) x =
        bilinear K profile (fun l n m => √(2 * l + 1) * C (j, 0) (n, l) (m, l)) x y := by
    simp only [wave, sum_subshells, bilinear, zonal, mul_sum]
    congr! 3 with l hl n - μ hμ
    --> l : ℕ;  hl : l ∈ range (K + 1);  n : ℕ;  μ : ℤ;  hμ : μ ∈ helicities l
    --> ⊢ (∑ x ∈ range (K + 1), ∑ x_1 ∈ range (K + 1), ∑ x_2 ∈ helicities x, C (j, 0) (n, l) (x_1, x) * threeJ x l 0 x_2 μ 0 * orbital x_1 x x_2 y) * orbital n l μ x = (∑ x ∈ range (K + 1 - l), √(2 * ↑l + 1) * C (j, 0) (n, l) (x, l) * profile x l (‖y‖ ^ 2)) / (2 * ↑l + 1) * (profile n l (‖x‖ ^ 2) * (Oscillator.harmonic l μ x * Oscillator.harmonic l μ y))
    have couple (l' μ') :
        threeJ l' l 0 μ' μ 0 = if l = l' ∧ μ = μ' then (√(2 * l + 1))⁻¹ else 0 := by
      rw [threeJ_swap₀₁, threeJ_swap₁₂, threeJ_swap₀₁, threeJ_zero]
      --> ⊢ (if μ.natAbs ≤ l ∧ l = l' ∧ μ = μ' then (√(2 * ↑l + 1))⁻¹ else 0) = …
      simp only [mem_helicities.1 hμ, true_and]
    rw [sum_eq_single_of_mem l hl fun l' _ hl' => by simp [couple, hl'.symm], sum_div, sum_mul,
      sum_mul]
    --> ⊢ ∑ i ∈ range (K + 1), (∑ x ∈ helicities l, C (j, 0) (n, l) (i, l) * threeJ l l 0 x μ 0 * orbital i l x y) * orbital n l μ x = ∑ i ∈ range (K + 1 - l), √(2 * ↑l + 1) * C (j, 0) (n, l) (i, l) * profile i l (‖y‖ ^ 2) / (2 * ↑l + 1) * …
    refine (sum_subset_zero_on_sdiff (by simp) (fun m hm => ?_) fun m _ => ?_).symm
    --> m : ℕ;  hm : m ∈ range (K + 1) \ range (K + 1 - l)
    --> ⊢ (∑ x ∈ helicities l, C (j, 0) (n, l) (m, l) * threeJ l l 0 x μ 0 * orbital m l x y) * orbital n l μ x = 0
    · simp [h.eq_zero (a := (j, 0)) (b := (n, l)) (c := (m, l)) (by simp at hm; /-> hm : m ≤ K ∧ K < m + l  ⊢ ¬Fits K (j, 0) (n, l) (m, l) -/ omega)]
    --> m : ℕ;  x✝ : m ∈ range (K + 1 - l)
    --> ⊢ √(2 * ↑l + 1) * C (j, 0) (n, l) (m, l) * profile m l (‖y‖ ^ 2) / (2 * ↑l + 1) * … = (∑ x ∈ helicities l, C (j, 0) (n, l) (m, l) * threeJ l l 0 x μ 0 * orbital m l x y) * orbital n l μ x
    · simp [couple, hμ, orbital, ← sqrt_div_self]
      --> ⊢ … = C (j, 0) (n, l) (m, l) * (√(2 * ↑l + 1) / (2 * ↑l + 1)) * (profile m l (‖y‖ ^ 2) * Oscillator.harmonic l μ y) * (profile n l (‖x‖ ^ 2) * Oscillator.harmonic l μ x)
      ring
  simp only [expand, integral_mul_wave hb, scalar, bilinear, mul_sum, sum_mul, sum_div]
  refine sum_comm.trans <|
    sum_congr rfl fun l _ => sum_comm.trans <| sum_congr rfl fun n _ => sum_comm.trans ?_
  --> l : ℕ;  x✝¹ : l ∈ range (K + 1);  n : ℕ;  x✝ : n ∈ range (K + 1)  ⊢ (long)
  congr! 2
  --> a✝¹ : x✝¹ ∈ range (K + 1 - l);  a✝ : x✝ ∈ range (K + 1)
  --> ⊢ (∫ (p : Space), b (‖p‖ ^ 2) * profile x✝ 0 (‖p‖ ^ 2)) * (√(2 * ↑l + 1) * C (x✝, 0) (n, l) (x✝¹, l) * profile x✝¹ l (‖y‖ ^ 2) / (2 * ↑l + 1) * (profile n l (‖x‖ ^ 2) * zonal l x y)) = √(2 * ↑l + 1) * ((∫ (p : Space), b (‖p‖ ^ 2) * profile x✝ 0 (‖p‖ ^ 2)) * C (x✝, 0) (n, l) (x✝¹, l)) * profile x✝¹ l (‖y‖ ^ 2) / (2 * ↑l + 1) * (profile n l (‖x‖ ^ 2) * zonal l x y)
  ring

/-- Parseval's formula in the last two vectors. -/
theorem integral₂_mul_kernel (h : Expands K f C) (h' : Expands K g D) (x : Space) :
    ∫ y, ∫ z, f (x, y, z) * g (x, y, z) =
      diagonal K profile (fun l n m =>
        ∑ c ∈ subshells K, ∑ b ∈ subshells K, C (n, l) b c * D (m, l) b c) (‖x‖ ^ 2) := by
  simp only [h.integral₂_mul h', ← sum_product' (subshells K) (subshells K)]
  --> ⊢ ∑ x_1 ∈ subshells K ×ˢ subshells K, ∑ l ∈ range (K + 1), withRadials K (fun x1 x2 => radial x1 x2 ‖x‖) C l x_1.2 x_1.1 * withRadials K (fun x1 x2 => radial x1 x2 ‖x‖) D l x_1.2 x_1.1 = diagonal K profile (fun l n m => ∑ x ∈ subshells K ×ˢ subshells K, C (n, l) x.2 x.1 * D (m, l) x.2 x.1) (‖x‖ ^ 2)
  refine sum_comm.trans <|
    sum_congr rfl fun l _ => (sum_sum_mul_sum ..).trans <| sum_congr rfl fun n _ => ?_
  --> l : ℕ;  x✝¹ : l ∈ range (K + 1);  n : ℕ;  x✝ : n ∈ range (K + 1)
  --> ⊢ ∑ j ∈ range (K + 1), (fun x1 x2 => radial x1 x2 ‖x‖) n l * (fun x1 x2 => radial x1 x2 ‖x‖) j l * ∑ k ∈ subshells K ×ˢ subshells K, C (n, l) k.2 k.1 * D (j, l) k.2 k.1 = profile n l (‖x‖ ^ 2) * ((‖x‖ ^ 2) ^ l * ∑ m ∈ range (K + 1 - l), … l n m * profile m l (‖x‖ ^ 2))
  rw [mul_sum, mul_sum]
  --> ⊢ … = ∑ i ∈ range (K + 1 - l), profile n l (‖x‖ ^ 2) * ((‖x‖ ^ 2) ^ l * (… l n i * profile i l (‖x‖ ^ 2)))
  refine (sum_subset_zero_on_sdiff (by simp) (fun m hm => ?_) fun m _ => ?_).symm
  --> m : ℕ;  hm : m ∈ range (K + 1) \ range (K + 1 - l)
  --> ⊢ (fun x1 x2 => radial x1 x2 ‖x‖) n l * (fun x1 x2 => radial x1 x2 ‖x‖) m l * ∑ k ∈ subshells K ×ˢ subshells K, C (n, l) k.2 k.1 * D (m, l) k.2 k.1 = 0
  · exact mul_eq_zero_of_right _ <|
      sum_eq_zero fun _ _ => mul_eq_zero_of_right _ (h'.eq_zero (by simp at hm; /-> x✝¹ : Subshell × Subshell;  x✝ : x✝¹ ∈ subshells K ×ˢ subshells K;  hm : m ≤ K ∧ K < m + l  ⊢ ¬Fits K (m, l) x✝¹.2 x✝¹.1 -/ omega))
  --> m : ℕ;  x✝ : m ∈ range (K + 1 - l)
  --> ⊢ profile n l (‖x‖ ^ 2) * ((‖x‖ ^ 2) ^ l * (… l n m * profile m l (‖x‖ ^ 2))) = (fun x1 x2 => radial x1 x2 ‖x‖) n l * (fun x1 x2 => radial x1 x2 ‖x‖) m l * ∑ k ∈ subshells K ×ˢ subshells K, C (n, l) k.2 k.1 * D (m, l) k.2 k.1
  · simp only [radial]
    --> ⊢ profile n l (‖x‖ ^ 2) * ((‖x‖ ^ 2) ^ l * ((∑ x ∈ subshells K ×ˢ subshells K, C (n, l) x.2 x.1 * D (m, l) x.2 x.1) * profile m l (‖x‖ ^ 2))) = ‖x‖ ^ l * profile n l (‖x‖ ^ 2) * (‖x‖ ^ l * profile m l (‖x‖ ^ 2)) * …
    ring

/-! ### Convolution with a Gaussian -/

/-- The coefficients of `blurred η n l`. -/
def blurredCoeff (η : ℝ) (n l k : ℕ) : ℝ :=
  laguerre n l k * gauss 0 * (√(4 * π * (1 - η)) ^ 3 * (2 * η - 1) ^ (n - k) * η ^ (l + 2 * k))

/-- The profile of an orbital after a convolution that multiplies its rate of decay by `η`. -/
def blurred (η : ℝ) (n l : ℕ) (s : ℝ) : ℝ :=
  polynomial n (blurredCoeff η n l) s * exp (-(η / 4) * s)

theorem isTerm_blurred (η : ℝ) (n l : ℕ) : IsTerm n (η / 4) (blurred η n l) (blurredCoeff η n l) :=
  isTerm_iff.2 ⟨fun k hk => by simp [blurredCoeff, laguerre_eq_zero l hk], fun _ => rfl⟩

/-- The polynomial of a convolved orbital is a heat polynomial again, at another time. -/
theorem blurred_eq (η : ℝ) (n l : ℕ) (s : ℝ) :
    blurred η n l s =
      η ^ l * √(4 * π * (1 - η)) ^ 3 * monicLaguerre l (-1 * (2 * η - 1)) n (η ^ 2 * s) /
        √(radialNorm n l) * gauss 0 * exp (-(η / 4) * s) := by
  simp only [blurred, blurredCoeff, monicLaguerre, polynomial, laguerre, monicLaguerreCoeff,
    mul_pow, mul_sum, sum_mul, sum_div]
  exact sum_congr rfl fun k _ => by ring

variable {δ : ℝ}

/-- Convolving an orbital with a Gaussian keeps its solid harmonic, and gives it a wider radial
profile of the same degree. -/
theorem hasIntegral_blurred (hδ : 0 < δ) (n l : ℕ) (m : ℤ) (k : Space) :
    HasIntegral (fun q => exp (-δ * ‖k - q‖ ^ 2) * orbital n l m q)
      (blurred (δ / (δ + 1 / 4)) n l (‖k‖ ^ 2) * harmonic l m k) := by
  refine ⟨((decays_orbital n l m).bdd_mul (D := 1) fun q => by simp [hδ]).integrable, ?_⟩
  -- The two Gaussians combine into a tilted one of variance `v`, over which we know the mean of a
  -- heat polynomial.
  --> ⊢ ∫ (x : Space), rexp (-δ * ‖k - x‖ ^ 2) * orbital n l m x = … * Oscillator.harmonic l m k
  obtain ⟨v, hv⟩ : ∃ v, v = (2 * (δ + 1 / 4))⁻¹ := ⟨_, rfl⟩
  have h := integral_monicLaguerre_mul_harmonic (v := v) (by rw [hv]; /-> ⊢ 0 < (2 * (δ + 1 / 4))⁻¹ -/ positivity)
    (Complex.ofReal_pow (2 * δ) 2).symm (-1) n l m k
  --> h : ∫ (x : Space), ↑(monicLaguerre l (-1) n (‖x‖ ^ 2) * Oscillator.harmonic l m x) * tilted v (↑(2 * δ)) k x = (↑v * ↑(2 * δ)) ^ l * ↑(√(2 * π * v) ^ 3 * rexp (v * (2 * δ) ^ 2 * ‖k‖ ^ 2 / 2) * monicLaguerre l (v + -1) n (v ^ 2 * (2 * δ) ^ 2 * ‖k‖ ^ 2) * Oscillator.harmonic l m k)
  simp only [tilted, ← Complex.ofReal_mul, ← Complex.ofReal_add, ← Complex.ofReal_exp,
    ← Complex.ofReal_pow, integral_complex_ofReal, Complex.ofReal_inj] at h
  --> h : ∫ (x : Space), monicLaguerre l (-1) n (‖x‖ ^ 2) * Oscillator.harmonic l m x * rexp (-‖x‖ ^ 2 / (2 * v) + 2 * δ * ⟪k, x⟫) = (v * (2 * δ)) ^ l * …
  convert congr(exp (-δ * ‖k‖ ^ 2) * gauss 0 / √(radialNorm n l) * $h) using 1
  --> ⊢ … = rexp (-δ * ‖k‖ ^ 2) * gauss 0 / √(radialNorm n l) * ∫ (x : Space), monicLaguerre l (-1) n (‖x‖ ^ 2) * Oscillator.harmonic l m x * rexp (-‖x‖ ^ 2 / (2 * v) + 2 * δ * ⟪k, x⟫)
  · rw [← integral_const_mul]
    --> ⊢ … = ∫ (a : Space), … * (monicLaguerre l (-1) n (‖a‖ ^ 2) * Oscillator.harmonic l m a * rexp (-‖a‖ ^ 2 / (2 * v) + 2 * δ * ⟪k, a⟫))
    refine integral_congr_ae (.of_forall fun q => ?_)
    --> q : Space  ⊢ (fun x => …) q = (fun a => …) q
    have exponent : -‖q‖ ^ 2 / (2 * v) + 2 * δ * ⟪k, q⟫ =
        -δ * ‖k - q‖ ^ 2 + -‖q‖ ^ 2 / 4 - -δ * ‖k‖ ^ 2 := by rw [norm_sub_sq_real, hv]; /-> ⊢ -‖q‖ ^ 2 / (2 * (2 * (δ + 1 / 4))⁻¹) + 2 * δ * ⟪k, q⟫ = -δ * (‖k‖ ^ 2 - 2 * ⟪k, q⟫ + ‖q‖ ^ 2) + -‖q‖ ^ 2 / 4 - -δ * ‖k‖ ^ 2 -/ field
    simp only [exponent, exp_sub, exp_add, orbital, profile_eq, gauss, neg_zero, zero_div, exp_zero]
    --> ⊢ rexp (-δ * ‖k - q‖ ^ 2) * (monicLaguerre l (-1) n (‖q‖ ^ 2) / √(radialNorm n l) * (rexp (-‖q‖ ^ 2 / 4) / √(√(2 * π) ^ 3)) * Oscillator.harmonic l m q) = rexp (-δ * ‖k‖ ^ 2) * (1 / √(√(2 * π) ^ 3)) / √(radialNorm n l) * (monicLaguerre l (-1) n (‖q‖ ^ 2) * Oscillator.harmonic l m q * (rexp (-δ * ‖k - q‖ ^ 2) * rexp (-‖q‖ ^ 2 / 4) / rexp (-δ * ‖k‖ ^ 2)))
    field
  --> ⊢ … = rexp (-δ * ‖k‖ ^ 2) * gauss 0 / √(radialNorm n l) * ((v * (2 * δ)) ^ l * (√(2 * π * v) ^ 3 * rexp (v * (2 * δ) ^ 2 * ‖k‖ ^ 2 / 2) * monicLaguerre l (v + -1) n (v ^ 2 * (2 * δ) ^ 2 * ‖k‖ ^ 2) * Oscillator.harmonic l m k))
  · have hη : δ / (δ + 1 / 4) = v * (2 * δ) := by rw [hv]; /-> ⊢ δ / (δ + 1 / 4) = (2 * (δ + 1 / 4))⁻¹ * (2 * δ) -/ field
    rw [hη, blurred_eq, mul_pow _ _ 2, show 4 * π * (1 - v * (2 * δ)) = 2 * π * v by rw [hv]; /-> ⊢ 4 * π * (1 - (2 * (δ + 1 / 4))⁻¹ * (2 * δ)) = 2 * π * (2 * (δ + 1 / 4))⁻¹ -/ field,
      show -1 * (2 * (v * (2 * δ)) - 1) = v + -1 by rw [hv]; /-> ⊢ -1 * (2 * ((2 * (δ + 1 / 4))⁻¹ * (2 * δ)) - 1) = (2 * (δ + 1 / 4))⁻¹ + -1 -/ field,
      show -(v * (2 * δ) / 4) * ‖k‖ ^ 2 = -δ * ‖k‖ ^ 2 + v * (2 * δ) ^ 2 * ‖k‖ ^ 2 / 2 by
        rw [hv]; field, exp_add]
    --> ⊢ (v * (2 * δ)) ^ l * √(2 * π * v) ^ 3 * … / √(radialNorm n l) * gauss 0 * (rexp (-δ * ‖k‖ ^ 2) * rexp (v * (2 * δ) ^ 2 * ‖k‖ ^ 2 / 2)) * Oscillator.harmonic l m k = rexp (-δ * ‖k‖ ^ 2) * gauss 0 / √(radialNorm n l) * ((v * (2 * δ)) ^ l * (√(2 * π * v) ^ 3 * rexp (v * (2 * δ) ^ 2 * ‖k‖ ^ 2 / 2) * monicLaguerre l (v + -1) n (v ^ 2 * (2 * δ) ^ 2 * ‖k‖ ^ 2) * Oscillator.harmonic l m k))
    ring

/-- Convolution with a Gaussian changes only the radial functions. -/
theorem hasIntegral_bilinear (hδ : 0 < δ) (k y : Space) :
    HasIntegral (fun q => exp (-δ * ‖k - q‖ ^ 2) * bilinear K profile Q q y)
      (bilinear K (blurred (δ / (δ + 1 / 4))) Q k y) := by
  simp only [bilinear, zonal, mul_sum, mul_left_comm (exp _) (_ / _)]
  exact .sum fun l _ => .sum fun n _ => .sum fun m _ =>
    .const_mul (((hasIntegral_blurred hδ n l m k).const_mul (harmonic l m y)).congr
      (fun q => by rw [orbital]; ring) (by ring)) _

end Jellium.Band

end

end Jellium.Lower.Band.Diagonal

section Jellium.Lower.Band.Positive

/-!
# Sums of squares

In normal order, a square consists of a constant, a one-body function and a two-body kernel. We
list our squares in this form (`IsPositive`), so that they can be added. If the kinetic energy less
the one-body function is at least `μ`, then nothing more need be known about the occupations.

Each square has a *shift* `b`, which multiplies its term of lowest degree. The shift doesn't enter
the two-body kernel, so it can be chosen last, to make the one-body function as flat as possible.
-/

open Finset MeasureTheory Real
open scoped Shortcuts

noncomputable section

namespace Jellium.Band

variable {F c c' : ℝ} {ε ε' b d g : Space → ℝ} {w w' : TwoBody} {t X Y : Triple → ℝ} (G : Gas 2 F)

/-- A decaying function has a mean over the momentum distribution. -/
theorem occupy (h : Decays ε) : HasIntegral (fun k => G.n k * ε k) (∫ k, G.n k * ε k) :=
  G.occupy h.isMultiplier

/-- The operator with the constant `c`, the one-body function `ε` and the kernel `w` has a
nonnegative mean. -/
def IsPositive (c : ℝ) (ε : Space → ℝ) (w : TwoBody) : Prop :=
  IsKernel w ∧ ∃ x, HasIntegral (fun k => G.n k * ε k) x ∧ 0 ≤ c + x + G.Γ w

namespace IsPositive

variable {G}

theorem of_oneBody {x : ℝ} (h : HasIntegral (fun k => G.n k * ε k) x) (hx : 0 ≤ c + x) :
    IsPositive G c ε fun _ _ _ _ => 0 :=
  ⟨.zero, x, h, by simpa [ShellMeasure.toFun]⟩

theorem add (h : IsPositive G c ε w) (h' : IsPositive G c' ε' w') :
    IsPositive G (c + c') (fun k => ε k + ε' k) fun a b c d => w a b c d + w' a b c d := by
  obtain ⟨⟨hw, x, hx, h⟩, hw', x', hx', h'⟩ := And.intro h h'
  --> hw : IsKernel w;  x : ℝ;  hx : HasIntegral (fun k => G.n k * ε k) x;  h : 0 ≤ c + x + ↑G.Γ w
  --> hw' : IsKernel w';  x' : ℝ;  hx' : HasIntegral (fun k => G.n k * ε' k) x';  h' : 0 ≤ c' + x' + ↑G.Γ w'
  exact ⟨hw.add hw', _, (hx.add hx').congr (fun k => by ring) rfl, by linarith [G.Γ.add hw hw']⟩

theorem sum {c : ℕ → ℝ} {ε : ℕ → Space → ℝ} {w : ℕ → TwoBody}
    (h : ∀ r, IsPositive G (c r) (ε r) (w r)) (n : ℕ) :
    IsPositive G (∑ r ∈ range n, c r) (∑ r ∈ range n, ε r ·) (∑ r ∈ range n, w r · · · ·) := by
  induction n with
  --> ⊢ IsPositive G (∑ r ∈ range 0, c r) (fun x => ∑ r ∈ range 0, ε r x) fun x1 x2 x3 x4 => ∑ r ∈ range 0, w r x1 x2 x3 x4
  | zero => exact of_oneBody (occupy G .zero) (by simp)
  --> ih : IsPositive G (∑ r ∈ range n, c r) (fun x => ∑ r ∈ range n, ε r x) fun x1 x2 x3 x4 => ∑ r ∈ range n, w r x1 x2 x3 x4
  --> ⊢ IsPositive G (∑ r ∈ range (n + 1), c r) (fun x => ∑ r ∈ range (n + 1), ε r x) fun x1 x2 x3 x4 => ∑ r ∈ range (n + 1), w r x1 x2 x3 x4
  | succ n ih => simpa only [sum_range_succ] using ih.add (h n)

/-- The chemical potential `μ` takes care of the occupations, since `∫ n = F`. The function `g` is
`n` times whatever one-body energy we can spend. -/
theorem chemical_le (h : IsPositive G c ε w) {μ x : ℝ} (hx : HasIntegral g x)
    (hμ : ∀ k, G.n k * (μ + ε k) ≤ g k) : μ * F ≤ x + c + G.Γ w := by
  obtain ⟨-, y, hy, h⟩ := h
  --> y : ℝ;  hy : HasIntegral (fun k => G.n k * ε k) y;  h : 0 ≤ c + y + ↑G.Γ w
  have total := (HasIntegral.const_mul G.hasIntegral_n μ).add hy
  --> total : HasIntegral (fun x => μ * G.n x + G.n x * ε x) (μ * F + y)
  linarith [total.eq, hx.eq, integral_mono total.1 hx.1 fun k => by linear_combination hμ k]

end IsPositive

/-! ### The squares -/

/-- The one-body function that comes from the kernel of a square, and from its shift `b`. -/
def selfEnergy (X Y : Triple → ℝ) (b : Space → ℝ) (k : Space) : ℝ :=
  2 * (∫ p, b p * X (k, p, k)) + ∫ p, ∫ q, Y (k, p, q) * X (k, p, q)

theorem occupy_selfEnergy (hX : Decays X) (hY : Decays Y) (hb : Decays b) :
    HasIntegral (fun k => G.n k * selfEnergy X Y b k) (2 * (∫ k, G.n k * ∫ p, b p * X (k, p, k)) +
      ∫ k, G.n k * ∫ p, ∫ q, Y (k, p, q) * X (k, p, q)) :=
  have once := ((hb.mul_prod hX).comp fun x : Space × Space => (x.2, x.1, x.2, x.1)).integral
  have twice :=
    ((hY.mul hX).comp fun x : (Space × Space) × Space => (x.1.1, x.1.2, x.2)).integral.integral
  (((occupy G once).const_mul 2).add (occupy G twice)).congr (fun k => by rw [selfEnergy]; ring) rfl

/-- The condition T2: the square of a cubic operator with the linear term `b + d`, plus that of its
adjoint with the linear term `b`. -/
theorem isPositive_cubic (ht : Decays t) (hd : Decays d) (hb : Decays b) :
    IsPositive G (∫ k, b k ^ 2) (fun k =>
        2 * b k * d k + d k ^ 2 + selfEnergy (fun x => 2 * t x - t (x.1, x.2.2, x.2.1)) t b k)
      fun k₁ k₂ k₃ k₄ => 2 * (d k₁ * t (k₂, k₃, k₄)) + channelProducts 2 t k₁ k₂ k₃ k₄ := by
  have mixed : IsKernel fun k₁ k₂ k₃ k₄ => 2 * (d k₁ * t (k₂, k₃, k₄)) :=
    ((hd.mul_prod ht).comp fun k : Triple => (k.2.1 + k.2.2 - k.1, k)).const_mul 2
  have linear := ((occupy G (hd.mul hb)).const_mul 2).add (occupy G hd.sq)
  --> linear : HasIntegral (fun x => 2 * (G.n x * (d x * b x)) + G.n x * d x ^ 2) ((2 * ∫ (k : Space), G.n k * (d k * b k)) + ∫ (k : Space), G.n k * d k ^ 2)
  have key := G.T2 ht hd.isMultiplier hb
  --> key : 0 ≤ ((((((∫ (k : Space), b k ^ 2) + 2 * ∫ (k : Space), G.n k * (d k * b k)) + ∫ (k : Space), G.n k * d k ^ 2) + 2 * ∫ (k : Space), G.n k * ∫ (p : Space), b p * spinTrace 2 t (k, p, k)) + ∫ (k : Space), G.n k * ∫ (p : Space) (q : Space), t (k, p, q) * spinTrace 2 t (k, p, q)) + 2 * ↑G.Γ fun k₁ k₂ k₃ k₄ => d k₁ * t (k₂, k₃, k₄)) + ↑G.Γ (channelProducts 2 t)
  have hX := (ht.const_mul 2).sub (ht.comp fun x : Triple => (x.1, x.2.2, x.2.1))
  --> hX : Decays fun x => 2 * t x - t (x.1, x.2.2, x.2.1)
  refine ⟨mixed.add ht.channelProducts, _,
    (linear.add (occupy_selfEnergy G hX ht hb)).congr (fun k => by ring) rfl, ?_⟩
  --> ⊢ 0 ≤ (∫ (k : Space), b k ^ 2) + (((2 * ∫ (k : Space), G.n k * (d k * b k)) + ∫ (k : Space), G.n k * d k ^ 2) + ((2 * ∫ (k : Space), G.n k * ∫ (p : Space), b p * (2 * t (k, p, k) - t ((k, p, k).1, (k, p, k).2.2, (k, p, k).2.1))) + ∫ (k : Space), G.n k * ∫ (p : Space) (q : Space), t (k, p, q) * (2 * t (k, p, q) - t ((k, p, q).1, (k, p, q).2.2, (k, p, q).2.1)))) + ↑G.Γ …
  rw [G.Γ.add mixed ht.channelProducts, G.Γ.const_mul]
  --> ⊢ 0 ≤ … + ((2 * ↑G.Γ fun k₁ k₂ k₃ k₄ => d k₁ * t (k₂, k₃, k₄)) + ↑G.Γ (channelProducts 2 t))
  simp only [spinTrace] at key
  --> key : 0 ≤ (((… + 2 * ∫ (k : Space), G.n k * ∫ (p : Space), b p * (2 * t (k, p, k) - t (k, k, p))) + ∫ (k : Space), G.n k * ∫ (p : Space) (q : Space), t (k, p, q) * (2 * t (k, p, q) - t (k, q, p))) + …) + ↑G.Γ (channelProducts 2 t)
  linarith

/-- The condition G: the squares of the one-body operators with the kernels `t (p, ·, ·) / √2`, each
with a constant added, integrated over their label `p`. -/
theorem isPositive_hop (ht : Decays t) (hb : Decays b) :
    IsPositive G (∫ k, b k ^ 2)
      (selfEnergy (fun x => t (x.2.1, x.2.2, x.1)) (fun x => 2⁻¹ * t (x.2.1, x.2.2, x.1)) b)
      fun k₁ k₂ k₃ k₄ => 2⁻¹ * ∫ p, t (p, k₃, k₁) * t (p, k₂, k₄) := by
  have hX := ht.comp fun x : Triple => (x.2.1, x.2.2, x.1)
  --> hX : Decays fun x => t (x.2.1, x.2.2, x.1)
  refine ⟨((ht.converges.contraction fun a b c d p => ((p, c, a), p, b, d)).decays_apply
      0).const_mul _,
    _, occupy_selfEnergy G hX (hX.const_mul _) hb, ?_⟩
  --> ⊢ 0 ≤ (∫ (k : Space), b k ^ 2) + ((2 * ∫ (k : Space), G.n k * ∫ (p : Space), b p * t ((k, p, k).2.1, (k, p, k).2.2, (k, p, k).1)) + ∫ (k : Space), G.n k * ∫ (p : Space) (q : Space), 2⁻¹ * t ((k, p, q).2.1, (k, p, q).2.2, (k, p, q).1) * t ((k, p, q).2.1, (k, p, q).2.2, (k, p, q).1)) + ↑G.Γ …
  have h := G.chargeG ht (hb.const_mul (-1))
  --> h : 0 ≤ (((2 * ∫ (p : Space), (-1 * b p) ^ 2) - 2 * 2 * ∫ (k : Space), G.n k * ∫ (p : Space), -1 * b p * t (p, k, k)) + ∫ (k : Space), G.n k * ∫ (p : Space) (q : Space), t (p, q, k) ^ 2) + ↑G.Γ fun k₁ k₂ k₃ k₄ => ∫ (p : Space), t (p, k₃, k₁) * t (p, k₂, k₄)
  simp only [neg_mul, one_mul, neg_sq, integral_neg, mul_neg] at h
  --> h : 0 ≤ ((2 * ∫ (p : Space), b p ^ 2) - -(2 * 2 * ∫ (a : Space), G.n a * ∫ (a_1 : Space), b a_1 * t (a_1, a, a)) + …) + …
  simp only [mul_assoc, ← sq, mul_left_comm (G.n _), integral_const_mul, G.Γ.const_mul]
  --> ⊢ 0 ≤ (∫ (k : Space), b k ^ 2) + ((2 * ∫ (k : Space), G.n k * ∫ (p : Space), b p * t (p, k, k)) + 2⁻¹ * ∫ (a : Space), G.n a * ∫ (a_1 : Space) (a_2 : Space), t (a_1, a_2, a) ^ 2) + 2⁻¹ * ↑G.Γ fun a b c d => ∫ (p : Space), t (p, c, a) * t (p, b, d)
  linarith

/-- The component along `g` of a family of one-body operators. -/
def component (g : Space → ℝ) (t : Triple → ℝ) (k : Space × Space) : ℝ := ∫ p, g p * t (p, k)

theorem decays_component (hg : Decays g) (ht : Decays t) : Decays (component g t) :=
  ((hg.mul_prod ht).comp fun x : (Space × Space) × Space => (x.2, x.2, x.1)).integral

/-- By Pythagoras' theorem, we may leave out the component of those operators along a unit vector
`g`. It is then free for the plasmon square, while the two-body kernel of both together remains a
single product. -/
theorem isPositive_hop_sub (ht : Decays t) (hb : Decays b) (hg : Decays g)
    (hunit : ∫ p, g p * g p = 1) (hdiag : ∀ k, component g t (k, k) = 0) :
    IsPositive G (∫ k, b k ^ 2) (fun k =>
        selfEnergy (fun x => t (x.2.1, x.2.2, x.1)) (fun x => 2⁻¹ * t (x.2.1, x.2.2, x.1)) b k -
          2⁻¹ * ∫ q, component g t (q, k) ^ 2)
      fun k₁ k₂ k₃ k₄ => 2⁻¹ * ((∫ p, t (p, k₃, k₁) * t (p, k₂, k₄)) -
        component g t (k₃, k₁) * component g t (k₂, k₄)) := by
  set H := component g t
  --> ⊢ IsPositive G (∫ (k : Space), b k ^ 2) (fun k => … - 2⁻¹ * ∫ (q : Space), H (q, k) ^ 2) fun k₁ k₂ k₃ k₄ => 2⁻¹ * (… - H (k₃, k₁) * H (k₂, k₄))
  have hH : Decays H := decays_component hg ht
  -- Apply the condition G to the part of `t` that is orthogonal to `g`.
  have rest := ht.sub (hg.mul_prod hH)
  --> rest : Decays fun x => t x - g x.1 * H x.2
  have slice (k) : Decays fun p => t (p, k) := (ht.comp fun x : _ × _ => (x.2, x.1)).slice k
  have along (k) : HasIntegral _ (H k) := .of_integrable (hg.mul (slice k)).integrable
  --> along : ∀ (k : Space × Space), HasIntegral (fun p => g p * t (p, k)) (H k)
  have pythagoras (k k') : ∫ p, (t (p, k) - g p * H k) * (t (p, k') - g p * H k') =
      (∫ p, t (p, k) * t (p, k')) - H k * H k' :=
    ((((HasIntegral.of_integrable ((slice k).mul (slice k')).integrable).sub
      (((along k).const_mul (H k')).add ((along k').const_mul (H k)))).add
      (.const_mul ⟨(hg.mul hg).integrable, hunit⟩ (H k * H k'))).congr
      (fun p => by ring) (by ring)).eq
  have square {f : Triple → ℝ} (h : Decays f) (k) :=
    ((h.mul h).comp fun x : Triple => (x.2.2, x.2.1, x.1)).slice k
  --> square : ∀ {f : Triple → ℝ}, Decays f → ∀ (k : Space), Decays fun y => f ((k, y).2.2, (k, y).2.1, (k, y).1) * f ((k, y).2.2, (k, y).2.1, (k, y).1)
  have fubini {f : Triple → ℝ} (h : Decays f) (k) :
      ∫ p, ∫ q, f (p, q, k) * f (p, q, k) = ∫ q, ∫ p, f (p, q, k) * f (p, q, k) :=
    (integral_integral_swap ((square h k).integrable_prod _)).symm
  convert isPositive_hop G rest hb using 1
  --> ⊢ … = selfEnergy (fun x => t (x.2.1, x.2.2, x.1) - g (x.2.1, x.2.2, x.1).1 * H (x.2.1, x.2.2, x.1).2) (fun x => 2⁻¹ * (t (x.2.1, x.2.2, x.1) - g (x.2.1, x.2.2, x.1).1 * H (x.2.1, x.2.2, x.1).2)) b
  · ext k
    --> k : Space  ⊢ … = selfEnergy … … b k
    simp only [selfEnergy, hdiag, mul_zero, sub_zero, mul_assoc, integral_const_mul]
    --> ⊢ ((2 * ∫ (p : Space), b p * t (p, k, k)) + 2⁻¹ * ∫ (a : Space) (a_1 : Space), t (a, a_1, k) * t (a, a_1, k)) - 2⁻¹ * ∫ (q : Space), H (q, k) ^ 2 = (2 * ∫ (p : Space), b p * t (p, k, k)) + 2⁻¹ * ∫ (a : Space) (a_1 : Space), (t (a, a_1, k) - g a * H (a_1, k)) * (t (a, a_1, k) - g a * H (a_1, k))
    rw [fubini rest k, fubini ht k]
    --> ⊢ (… + 2⁻¹ * ∫ (q : Space) (p : Space), t (p, q, k) * t (p, q, k)) - 2⁻¹ * ∫ (q : Space), H (q, k) ^ 2 = … + 2⁻¹ * ∫ (q : Space) (p : Space), (t (p, q, k) - g (p, q, k).1 * H (p, q, k).2) * (t (p, q, k) - g (p, q, k).1 * H (p, q, k).2)
    simp only [pythagoras, sq]
    --> ⊢ … - 2⁻¹ * ∫ (q : Space), H (q, k) * H (q, k) = … + 2⁻¹ * ∫ (q : Space), (∫ (p : Space), t (p, q, k) * t (p, q, k)) - H (q, k) * H (q, k)
    rw [integral_sub (square ht k).integral.integrable
      (((hH.mul hH).comp fun x : Space × Space => (x.2, x.1)).slice k).integrable]
    --> ⊢ … = … + 2⁻¹ * (∫ (a : Space), ∫ (p : Space), t ((k, a, p).2.2, (k, a, p).2.1, (k, a, p).1) * t ((k, a, p).2.2, (k, a, p).2.1, (k, a, p).1) ∂volume - ∫ (a : Space), H ((k, a).2, (k, a).1) * H ((k, a).2, (k, a).1) ∂volume)
    ring
  --> ⊢ (fun k₁ k₂ k₃ k₄ => …) = fun k₁ k₂ k₃ k₄ => 2⁻¹ * ∫ (p : Space), (t (p, k₃, k₁) - g (p, k₃, k₁).1 * H (p, k₃, k₁).2) * (t (p, k₂, k₄) - g (p, k₂, k₄).1 * H (p, k₂, k₄).2)
  · simp only [pythagoras]

/-- The square of `√γ n + b`. It replaces the term `γ n ^ 2` in the bound on the residual by one
that is linear in `n`. -/
theorem isPositive_stiffness {γ : ℝ} (hγ : 0 ≤ γ) (hb : Decays b) :
    IsPositive G (γ * (∫ k, G.n k ^ 2) + ∫ k, b k ^ 2) (2 * √γ * b ·) fun _ _ _ _ => 0 := by
  have hn := (G.occupy G.isMultiplier_n).1
  --> hn : Integrable (fun k => G.n k * G.n k) volume
  have mixed := occupy G (hb.const_mul (2 * √γ))
  --> mixed : HasIntegral (fun k => G.n k * (2 * √γ * b k)) (∫ (k : Space), G.n k * (2 * √γ * b k))
  refine .of_oneBody mixed ?_
  --> ⊢ 0 ≤ ((γ * ∫ (k : Space), G.n k ^ 2) + ∫ (k : Space), b k ^ 2) + ∫ (k : Space), G.n k * (2 * √γ * b k)
  simp only [sq]
  --> ⊢ 0 ≤ ((γ * ∫ (k : Space), G.n k * G.n k) + ∫ (k : Space), b k * b k) + ∫ (k : Space), G.n k * (2 * √γ * b k)
  rw [← ((((HasIntegral.of_integrable hn).const_mul γ).add
    (.of_integrable (hb.mul hb).integrable)).add mixed).eq]
  --> ⊢ 0 ≤ ∫ (x : Space), γ * (G.n x * G.n x) + b x * b x + G.n x * (2 * √γ * b x)
  exact integral_nonneg fun k =>
    (sq_nonneg (√γ * G.n k + b k)).trans_eq (by linear_combination G.n k ^ 2 * sq_sqrt hγ)

end Jellium.Band

end

end Jellium.Lower.Band.Positive

section Jellium.Lower.Band.Repulsion

/-!
# The two squares that use up the potential

Each orbital of the middle momentum of `pairKernel r` gives one term of the pair square. By
Parseval's identity, these terms add up to the first part of the `residual`.

So that middle momentum is only a label. It lets us store all the pair functions as a few invariant
kernels, and multiply them in the same way as the cubic ones.

With this pair square and the plasmon square, the assumption of a low energy takes the same form as
a square (`exists_isPositive`).
-/

open Finset MeasureTheory Real Numerics Jellium.Oscillator Jellium.Cubic
open scoped Shortcuts

noncomputable section

namespace Jellium.Band

open Potential (ProfileChecks IsTooLow AreAdmissible amplitude pairFunction)

/-- What the pair square leaves of the repulsion. -/
def pairTerms : TwoBody := fun k₁ k₂ k₃ k₄ =>
  let P := (√2)⁻¹ • (k₁ + k₂)
  let x := (√2)⁻¹ • (k₁ - k₂)
  let y := (√2)⁻¹ • (k₃ - k₄)
  ∑ r ∈ range lo_pair_rank,
    (2 * repulsionTerm r P x y - ∫ p, pairKernel r (P, p, x) * pairKernel r (P, p, y))

/-- A term of the pair square belongs to a kernel, a subshell and a helicity. -/
abbrev PairLabel := Σ _ : ℕ × Subshell, ℤ

/-- All the terms of the pair square. -/
def pairLabels : Finset PairLabel :=
  (range lo_pair_rank ×ˢ subshells lo_order).sigma (helicities ·.2.2)

namespace PairLabel

variable (t : PairLabel)

/-- The number of the radial function of the relative momentum. The kernels take turns, so that no
two terms get the same one. -/
def index : ℕ := lo_pair_rank * t.1.2.1 + t.1.1

/-- The cutoff in the total momentum. It has as many orbitals as the order leaves room for, and
vanishes if there is no room. -/
def plateau (P : Space) : ℝ :=
  sWave (lo_order + 1 + t.1.2.1 - t.index) (lo_plateau (lo_order + 1 + t.1.2.1 - t.index)) (‖P‖ ^ 2)

/-- The pair function `Z` of this term: the component of its kernel along one orbital of the middle
momentum. -/
def state (k : Space × Space) : ℝ :=
  ∫ p, pairKernel t.1.1 ((√2)⁻¹ • (k.1 + k.2), p, (√2)⁻¹ • (k.1 - k.2)) *
    orbital t.1.2.1 t.1.2.2 t.2 p

theorem decays_state : Decays t.state := by
  refine (((expands_kernel _).decays.mul_prod (decays_orbital ..)).comp
    fun x : (Space × Space) × Space => ((x.1.1, x.2, x.1.2), x.2)).integral.comp
    (fun k : Space × Space => ((√2)⁻¹ • (k.1 + k.2), (√2)⁻¹ • (k.1 - k.2))) ⟨fun r x y => ?_, ?_⟩
  --> r : ℝ;  x y : Space × Space
  --> ⊢ ((√2)⁻¹ • ((r • x + y).1 + (r • x + y).2), (√2)⁻¹ • ((r • x + y).1 - (r • x + y).2)) = r • ((√2)⁻¹ • (x.1 + x.2), (√2)⁻¹ • (x.1 - x.2)) + ((√2)⁻¹ • (y.1 + y.2), (√2)⁻¹ • (y.1 - y.2))
  · refine Prod.ext ?_ ?_ <;> dsimp <;> module
  --> ⊢ ∀ (x : Space × Space), ((√2)⁻¹ • (x.1 + x.2), (√2)⁻¹ • (x.1 - x.2)) = 0 → x = 0
  · rintro ⟨x, y⟩ h
    --> x y : Space;  h : ((√2)⁻¹ • ((x, y).1 + (x, y).2), (√2)⁻¹ • ((x, y).1 - (x, y).2)) = 0  ⊢ (x, y) = 0
    obtain ⟨h, rfl⟩ : x + y = 0 ∧ x = y := by simpa [-smul_add, sub_eq_zero] using h
    --> ⊢ (x, x) = 0
    simpa [← two_smul ℝ] using h

theorem continuous_state : Continuous t.state := by
  have continuous : Continuous (pairKernel t.1.1) := by
    unfold pairKernel kernel synthesis basis coupled
    fun_prop
  exact (((expands_kernel _).decays.mul_prod (decays_orbital ..)).comp
      fun x : (Space × Space) × Space => ((x.1.1, x.2, x.1.2), x.2)).continuous_integral
      (.mul (continuous.comp (by fun_prop)) (by fun_prop))
    |>.comp (f := fun k : Space × Space => ((√2)⁻¹ • (k.1 + k.2), (√2)⁻¹ • (k.1 - k.2)))
      (by fun_prop)

theorem continuous_plateau : Continuous t.plateau := by
  unfold plateau sWave
  --> ⊢ Continuous fun P => ∑ n ∈ range (lo_order + 1 + t.fst.2.1 - t.index), lo_plateau (lo_order + 1 + t.fst.2.1 - t.index) n * profile n 0 (‖P‖ ^ 2)
  fun_prop

end PairLabel

/-- No two terms of the pair square use the same state of the repulsion. So Bessel's inequality
applies to all of them at once, if the plateaus are at most `1`. -/
theorem areAdmissible
    (h : ∀ count < lo_order + 2, ∀ s ≥ 0, |sWave count (lo_plateau count) s| ≤ 1) :
    AreAdmissible lo_order pairLabels PairLabel.plateau PairLabel.index (·.1.2.2) (·.2) := by
  constructor
  --> ⊢ Set.InjOn (fun t => (t.index, (fun x => x.fst.2.2) t, (fun x => x.snd) t)) ↑pairLabels
  · rintro ⟨⟨r, n, l⟩, m⟩ ht ⟨⟨r', n', l'⟩, m'⟩ ht' same
    --> m : ℤ;  r n l : ℕ;  ht : ⟨(r, n, l), m⟩ ∈ ↑pairLabels;  m' : ℤ;  r' n' l' : ℕ
    --> ht' : ⟨(r', n', l'), m'⟩ ∈ ↑pairLabels
    --> same : (fun t => (t.index, (fun x => x.fst.2.2) t, (fun x => x.snd) t)) ⟨(r, n, l), m⟩ = (fun t => (t.index, (fun x => x.fst.2.2) t, (fun x => x.snd) t)) ⟨(r', n', l'), m'⟩
    --> ⊢ ⟨(r, n, l), m⟩ = ⟨(r', n', l'), m'⟩
    simp [pairLabels, PairLabel.index] at ht ht' same
    --> ht : (r < lo_pair_rank ∧ n ≤ lo_order ∧ l ≤ lo_order) ∧ m.natAbs ≤ l
    --> ht' : (r' < lo_pair_rank ∧ n' ≤ lo_order ∧ l' ≤ lo_order) ∧ m'.natAbs ≤ l'
    --> same : lo_pair_rank * n + r = lo_pair_rank * n' + r' ∧ l = l' ∧ m = m'
    obtain rfl : r = r' := by
      simpa [Nat.mod_eq_of_lt, ht, ht'] using congr($(same.1) % lo_pair_rank)
    --> ⊢ ⟨(r, n, l), m⟩ = ⟨(r, n', l'), m'⟩
    simpa [Nat.ne_zero_of_lt ht.1.1, and_assoc] using same
  --> ⊢ ∀ t ∈ pairLabels, (fun x => x.fst.2.2) t ≤ lo_order ∧ ((fun x => x.snd) t).natAbs ≤ (fun x => x.fst.2.2) t ∧ (∀ (Q : Space), |t.plateau Q| ≤ 1) ∧ (2 * lo_order < t.index → ∀ (Q : Space), t.plateau Q = 0)
  · rintro ⟨⟨r, n, l⟩, m⟩ ht
    --> m : ℤ;  r n l : ℕ;  ht : ⟨(r, n, l), m⟩ ∈ pairLabels
    --> ⊢ (fun x => x.fst.2.2) ⟨(r, n, l), m⟩ ≤ lo_order ∧ ((fun x => x.snd) ⟨(r, n, l), m⟩).natAbs ≤ (fun x => x.fst.2.2) ⟨(r, n, l), m⟩ ∧ (∀ (Q : Space), |PairLabel.plateau ⟨(r, n, l), m⟩ Q| ≤ 1) ∧ (2 * lo_order < PairLabel.index ⟨(r, n, l), m⟩ → ∀ (Q : Space), PairLabel.plateau ⟨(r, n, l), m⟩ Q = 0)
    obtain ⟨⟨hr, hn, hl⟩, hm⟩ : (r < _ ∧ n ≤ _ ∧ l ≤ _) ∧ _ := by simpa [pairLabels] using ht
    --> hm : m.natAbs ≤ l;  hr : r < lo_pair_rank;  hn : n ≤ lo_order;  hl : l ≤ lo_order
    have := Nat.le_mul_of_pos_left n (Nat.zero_lt_of_lt hr)
    --> this : n ≤ lo_pair_rank * n
    exact ⟨hl, hm, fun P => h _ (by simp only [PairLabel.index]; omega) _ (sq_nonneg _),
      fun hi P => by rw [PairLabel.plateau, Nat.sub_eq_zero_of_le (by lia)]; /-> hi : 2 * lo_order < PairLabel.index ⟨(r, n, l), m⟩;  P : Space  ⊢ sWave 0 (lo_plateau 0) (‖P‖ ^ 2) = 0 -/ rfl⟩

/-- By Parseval's identity in the middle momentum, the pair terms are a sum of `(2 A - Z) Z` over
the channels. -/
theorem pairTerms_eq {a b c d : Space} (h : a + b = c + d) :
    pairTerms a b c d = ∑ t ∈ pairLabels,
      (2 * pairFunction t.plateau (lo_chi t.1.2.2 t.index) t.index t.1.2.2 t.2 (a, b) -
        t.state (a, b)) * t.state (c, d) := by
  rw [pairLabels, sum_sigma, sum_product]
  --> ⊢ pairTerms a b c d = ∑ x ∈ range lo_pair_rank, ∑ y ∈ subshells lo_order, ∑ s ∈ helicities (x, y).2.2, (2 * pairFunction (PairLabel.plateau ⟨(x, y), s⟩) (lo_chi ⟨(x, y), s⟩.fst.2.2 (PairLabel.index ⟨(x, y), s⟩)) (PairLabel.index ⟨(x, y), s⟩) ⟨(x, y), s⟩.fst.2.2 ⟨(x, y), s⟩.snd (a, b) - PairLabel.state ⟨(x, y), s⟩ (a, b)) * PairLabel.state ⟨(x, y), s⟩ (c, d)
  refine sum_congr rfl fun r _ => ?_
  --> r : ℕ;  x✝ : r ∈ range lo_pair_rank  ⊢ (long)
  have expand (P x p) : pairKernel r (P, p, x) = _ := (expands_kernel _).swap₁₂.eq_wave P x p
  --> expand : ∀ (P x p : Space), pairKernel r (P, p, x) = wave lo_order (fun c m₂ => wave lo_order (fun b m₁ => wave lo_order (fun a m₀ => coeffs (lo_rank + 1 + r) a c b * threeJ a.2 b.2 c.2 m₀ m₁ m₂) P) x) p
  --> ⊢ (long)
  simp only [sub_mul, sum_sub_distrib, mul_assoc (2 : ℝ), ← mul_sum, PairLabel.state, ← h]
  refine congrArg₂ _ rfl ?_
  --> ⊢ ∫ (p : Space), pairKernel r ((√2)⁻¹ • (a + b), p, (√2)⁻¹ • (a - b)) * pairKernel r ((√2)⁻¹ • (a + b), p, (√2)⁻¹ • (c - d)) = ∑ x ∈ subshells lo_order, ∑ x_1 ∈ helicities x.2, (∫ (p : Space), pairKernel r ((√2)⁻¹ • (a + b), p, (√2)⁻¹ • (a - b)) * orbital x.1 x.2 x_1 p) * ∫ (p : Space), pairKernel r ((√2)⁻¹ • (a + b), p, (√2)⁻¹ • (c - d)) * orbital x.1 x.2 x_1 p
  simp +contextual only [expand, integral_wave_mul_wave, integral_wave_mul_orbital]

/-- If the energy is too low, then a constant below `lo_constant`, less the kinetic energy and what
the two squares leave of the potential, has a nonnegative mean. The one-body operator of the plasmon
square is `H / √2`. -/
theorem exists_isPositive {G : Gas 2 lo_ball} (hG : IsTooLow G) (potential : ProfileChecks)
    (h : ∀ count < lo_order + 2, ∀ s ≥ 0, |sWave count (lo_plateau count) s| ≤ 1)
    {H : Space × Space → ℝ} (hH : Decays H) (hodd : ∀ p q, H (p, q) = -H (q, p)) :
    ∃ c < lo_constant, IsPositive G c
      (fun k => 2⁻¹ * (∫ q, H (q, k) ^ 2) - √2 * (∫ q, amplitude (k - q) * H (q, k)) -
        lo_kinetic * ‖k‖ ^ 2)
      fun k₁ k₂ k₃ k₄ => 2⁻¹ * (H (k₃, k₁) * H (k₂, k₄)) - pairTerms k₁ k₂ k₃ k₄ := by
  have pair := potential.isPairSquare (areAdmissible h) PairLabel.decays_state
    PairLabel.continuous_state PairLabel.continuous_plateau @pairTerms_eq
  --> pair : IsPairSquare Potential.reciprocal pairTerms
  obtain ⟨_, lt, low⟩ := hG
  --> w✝ : ℝ;  lt : w✝ < lo_ball * lo_target
  --> low : SquaresLE (fun f => ∫ (k : Space), G.n k * f k) (↑G.Γ) lo_kinetic Potential.reciprocal amplitude w✝
  replace low := (low pair (hH.const_mul (√2)⁻¹) fun p q => by rw [hodd, mul_neg]).trans_lt lt
  --> low : ((lo_kinetic * … fun x => ‖x‖ ^ 2) + ↑G.Γ pairTerms + plasmonSquare (fun f => ∫ (k : Space), G.n k * f k) (↑G.Γ) amplitude fun x => (√2)⁻¹ * H x) < lo_ball * lo_target
  have he := potential.decays_amplitude
  --> he : Decays amplitude
  clear hodd
  have product : IsKernel fun k₁ k₂ k₃ k₄ => 2⁻¹ * (H (k₃, k₁) * H (k₂, k₄)) :=
    .const_mul
      ((hH.mul_prod hH).comp fun k : Triple => ((k.2.1, k.2.1 + k.2.2 - k.1), k.1, k.2.2)) _
  have square := occupy G ((hH.mul hH).comp fun x : Space × Space => (x.2, x.1)).integral
  --> square : HasIntegral (fun k => G.n k * ∫ (p : Space), H ((k, p).2, (k, p).1) * H ((k, p).2, (k, p).1)) (∫ (k : Space), G.n k * ∫ (p : Space), H ((k, p).2, (k, p).1) * H ((k, p).2, (k, p).1))
  have commutator :=
    occupy G ((he.mul_prod hH).comp fun x : Space × Space => (x.1 - x.2, x.2, x.1)).integral
  --> commutator : HasIntegral (fun k => G.n k * ∫ (p : Space), amplitude ((k, p).1 - (k, p).2, (k, p).2, (k, p).1).1 * H ((k, p).1 - (k, p).2, (k, p).2, (k, p).1).2) (∫ (k : Space), G.n k * ∫ (p : Space), amplitude ((k, p).1 - (k, p).2, (k, p).2, (k, p).1).1 * H ((k, p).1 - (k, p).2, (k, p).2, (k, p).1).2)
  refine ⟨_, low, product.sub pair.1, _,
    (((square.const_mul 2⁻¹).sub (commutator.const_mul √2)).sub
      (.const_mul (.of_integrable G.integrable_n_sq) lo_kinetic)).congr
      (fun k => by simp only [sq]; ring) rfl, ?_⟩
  have half : (√2)⁻¹ * (√2)⁻¹ = 2⁻¹ := by rw [← mul_inv, mul_self_sqrt zero_le_two]
  rw [G.Γ.sub product pair.1, plasmonSquare]
  simp only [sq (_ * _), mul_mul_mul_comm (√2)⁻¹, half, mul_left_comm (amplitude _),
    integral_const_mul, mul_left_comm (G.n _)]
  rw [← sqrt_div_self]
  linarith

end Jellium.Band

end

end Jellium.Lower.Band.Repulsion

section Jellium.Lower.Band.Main

/-!
# The band

Subtract the one-body functions of all the squares from the kinetic energy. The resulting *band* is
a sum of terms, and the numerics show that it stays above a chemical potential. So if the energy
were low, that could only be due to the two-body `residual`.

The shifts `b` of the squares are chosen to make the band flat. They have to resolve the Fermi
surface more sharply than the kernels do, so they are different terms in different zones of `‖k‖`.

The squares `f < lo_rank` are cubic, square `lo_rank` is that of the one-body operators, and square
`lo_rank + 1` is that of the stiffness. The main statement is `Checks.residual_lt`.
-/

open Finset MeasureTheory Real Numerics Jellium.Oscillator Jellium.Cubic
open scoped Shortcuts

noncomputable section

namespace Jellium.Band

open SumRule (Encloses)

/-- The assertions of the numerics. -/
protected structure Checks : Prop where
  potential : Potential.ProfileChecks
  ranges : lo_d_order ≤ lo_order ∧ 0 ≤ lo_stiffness ∧
    ∀ c < lo_grid_last 3, 0 ≤ lo_grid 3 c ∧ lo_grid 3 c ≤ lo_grid 3 (c + 1)
  /-- The one-body operator of the plasmon square is antisymmetric. -/
  odd : ∀ l < lo_order + 1, ∀ n < lo_order + 1, ∀ m < lo_order + 1,
    coeffs lo_rank (0, 0) (m, l) (n, l) = -coeffs lo_rank (0, 0) (n, l) (m, l)
  grid : SumRule.IsGrid (lo_grid_order 3) (lo_grid 3) (lo_grid_last 3)
  /-- In the infinite cell, every power times its exponential decreases. -/
  rates : ∀ t < lo_band_list, (2 * lo_order : ℕ) ≤ lo_band_rate t * lo_grid 3 (lo_grid_last 3)
  /-- The Taylor models show that the plateaus are at most `1` in size. -/
  plateaus : ∀ c < lo_grid_cells 3, ∀ count < lo_order + 2, ∀ k < lo_model_length 3,
    |∑ l ∈ range (k + 1), lo_band_model c (lo_band_terms + count) (l + 1)| +
      lo_band_model c (lo_band_terms + count) 0 ≤ 1
  /-- They also show that the band is at least the chemical potential. -/
  chemical : ∀ c < lo_grid_cells 3, ∀ k < lo_model_length 3,
    lo_band_chemical ≤ SumRule.low (lo_band_total c) k
  /-- The chemical potential pays for the bound, the residual, and the constant terms of the
  squares. -/
  energy : lo_constant + lo_cost + ∑ f ∈ range (lo_rank + 2), lo_band_norm f ≤
    lo_band_chemical * lo_ball

/-! ### The functions of the certificate -/

/-- The cell that contains `s`. -/
def bandCell : ℝ → ℕ := cellOf (lo_grid 3) (lo_grid_last 3)

/-- The shift of square `f` in cell `c`. -/
def piece (c f : ℕ) : ℝ → ℝ :=
  sWave (if c < lo_grid_last 3 then lo_order + 1 else 0) (lo_band_shift f (lo_band_zone c))

/-- The shift of square `f`. -/
def shift (f : ℕ) (s : ℝ) : ℝ := piece (bandCell s) f s

theorem isTerm_piece (c f : ℕ) : IsTerm lo_order (1 / 4) (piece c f) (lo_band_b c f) :=
  isTerm_sum_profile _ 0 _ (by split_ifs <;> omega)

theorem piece_last (f : ℕ) (s : ℝ) : piece (lo_grid_last 3) f s = 0 := by simp [piece, sWave]

theorem isTerm_meanField :
    IsTerm (2 * lo_order) (2 / 4) (fun s => sWave (2 * lo_order + 1) lo_field (2 * s)) fun k =>
      (∑ n ∈ range (2 * lo_order + 1), lo_field n * lo_band_profile n 0 k) * 2 ^ k :=
  (isTerm_sum_profile _ 0 _ le_rfl).comp_mul _

/-- `√2` times the kernel of the one-body operator in the plasmon square. -/
def current : Space × Space → ℝ := component (gauss <| ‖·‖ ^ 2) hop

theorem integral_gauss_mul (j : ℕ) :
    ∫ p : Space, gauss (‖p‖ ^ 2) * profile j 0 (‖p‖ ^ 2) = if 0 = j then 1 else 0 := by
  simpa [radial] using integral_radial_mul 0 j 0

/-- The component of a kernel along the ground state of its first vector, in terms of its
coefficients. -/
theorem component_gauss {K f C} (h : Expands K f C) (x y : Space) :
    component (gauss <| ‖·‖ ^ 2) f (x, y) =
      bilinear K profile (fun l n m => √(2 * l + 1 : ℕ) * C (0, 0) (n, l) (m, l)) x y := by
  simp [component, integral_mul_kernel h decays_gauss, integral_gauss_mul]

/-- The numerics visit only the subshells that fit. -/
theorem sum_subshells_eq_room {K l : ℕ} (m : ℕ) {F : Subshell → Subshell → ℝ}
    (h : ∀ b c, ¬Fits K (m, l) b c → F b c = 0) :
    ∑ c ∈ subshells K, ∑ b ∈ subshells K, F b c =
      ∑ l₂ ∈ range (K + 1), ∑ l₁ ∈ range (K + 1), ∑ n₂ ∈ range (lo_room K l l₁ l₂ - m),
        ∑ n₁ ∈ range (lo_room K l l₁ l₂ - m - n₂), F (n₁, l₁) (n₂, l₂) := by
  simp only [sum_subshells]
  --> ⊢ ∑ l ∈ range (K + 1), ∑ n ∈ range (K + 1), ∑ l_1 ∈ range (K + 1), ∑ n_1 ∈ range (K + 1), F (n_1, l_1) (n, l) = …
  refine sum_congr rfl fun l₂ _ => sum_comm.trans <| sum_congr rfl fun l₁ _ => ?_
  --> l₂ : ℕ;  x✝¹ : l₂ ∈ range (K + 1);  l₁ : ℕ;  x✝ : l₁ ∈ range (K + 1)
  --> ⊢ ∑ x ∈ range (K + 1), ∑ n ∈ range (K + 1), F (n, l₁) (x, l₂) = …
  have bound : ¬K + 1 < lo_room K l l₁ l₂ := fun h => by have := (lt_room_iff.1 h).2; /-> h : K + 1 < lo_room K l l₁ l₂;  this : 2 * (K + 1) + (l + l₁ + l₂) ≤ 2 * K  ⊢ False -/ omega
  simp only [sum_sigma']
  --> ⊢ ∑ x ∈ (range (K + 1)).sigma fun a => range (K + 1), F (x.snd, l₁) (x.fst, l₂) = ∑ x ∈ (range (lo_room K l l₁ l₂ - m)).sigma fun a => range (lo_room K l l₁ l₂ - m - a), F (x.snd, l₁) (x.fst, l₂)
  refine (sum_subset (fun n => by simp; omega) fun n _ hn => h _ _ fun fits => hn ?_).symm
  --> n : (_ : ℕ) × ℕ;  x✝ : n ∈ (range (K + 1)).sigma fun a => range (K + 1)
  --> hn : n ∉ (range (lo_room K l l₁ l₂ - m)).sigma fun a => range (lo_room K l l₁ l₂ - m - a)
  --> fits : Fits K (m, l) (n.snd, l₁) (n.fst, l₂)
  --> ⊢ n ∈ (range (lo_room K l l₁ l₂ - m)).sigma fun a => range (lo_room K l l₁ l₂ - m - a)
  have := lt_room_iff.2 fits
  --> this : (m, l).1 + (n.snd, l₁).1 + (n.fst, l₂).1 < lo_room K (m, l).2 (n.snd, l₁).2 (n.fst, l₂).2
  simp at this ⊢
  --> this : m + n.snd + n.fst < lo_room K l l₁ l₂
  --> ⊢ n.fst < lo_room K l l₁ l₂ - m ∧ n.snd < lo_room K l l₁ l₂ - m - n.fst
  omega

/-- The checker's `lo_band_marginal` is the contraction of two kernels over their last two
subshells. It is a symmetric matrix, so half of it is enough. -/
theorem marginal_eq {f l : ℕ}
    (h : ∀ n b c, ¬Fits lo_order (n, l) b c → lo_band_y f n l b.1 b.2 c.1 c.2 = 0) (n m : ℕ) :
    lo_band_marginal l (max n m) (min n m) f =
      ∑ c ∈ subshells lo_order, ∑ b ∈ subshells lo_order,
        lo_band_y f n l b.1 b.2 c.1 c.2 * lo_band_x f m l b.1 b.2 c.1 c.2 := by
  wlog hle : m ≤ n generalizing n m
  --> this : ∀ (n m : ℕ), m ≤ n → lo_band_marginal l (max n m) (min n m) f = ∑ c ∈ subshells lo_order, ∑ b ∈ subshells lo_order, lo_band_y f n l b.1 b.2 c.1 c.2 * lo_band_x f m l b.1 b.2 c.1 c.2
  --> hle : ¬m ≤ n
  · rw [max_comm, min_comm, this m n (by omega), ← mul_right_inj' two_ne_zero, two_mul, two_mul]
    --> ⊢ ∑ c ∈ subshells lo_order, ∑ b ∈ subshells lo_order, lo_band_y f m l b.1 b.2 c.1 c.2 * lo_band_x f n l b.1 b.2 c.1 c.2 + ∑ c ∈ subshells lo_order, ∑ b ∈ subshells lo_order, lo_band_y f m l b.1 b.2 c.1 c.2 * lo_band_x f n l b.1 b.2 c.1 c.2 = … + ∑ c ∈ subshells lo_order, ∑ b ∈ subshells lo_order, lo_band_y f n l b.1 b.2 c.1 c.2 * lo_band_x f m l b.1 b.2 c.1 c.2
    conv => congr <;> (lhs; rw [sum_comm])
    --> ⊢ ∑ y ∈ subshells lo_order, ∑ x ∈ subshells lo_order, lo_band_y f m l y.1 y.2 x.1 x.2 * lo_band_x f n l y.1 y.2 x.1 x.2 + … = ∑ y ∈ subshells lo_order, ∑ x ∈ subshells lo_order, lo_band_y f n l y.1 y.2 x.1 x.2 * lo_band_x f m l y.1 y.2 x.1 x.2 + …
    simp only [← sum_add_distrib, lo_band_x, lo_band_y]
    congr! 2
    --> x✝¹ : Subshell;  a✝¹ : x✝¹ ∈ subshells lo_order;  x✝ : Subshell;  a✝ : x✝ ∈ subshells lo_order
    --> ⊢ (long)
    split_ifs <;> push_cast <;> ring
  --> hle : m ≤ n
  rw [max_eq_left hle, min_eq_right hle, lo_band_marginal, ite_eq_left hle,
    sum_subshells_eq_room n fun b c hn => mul_eq_zero_of_left (h n b c hn) _]

/-- The term number `t` in the list of cell `c`. -/
def term (c t : ℕ) (s : ℝ) : ℝ :=
  polynomial (2 * lo_order) (lo_band_coefficient c t) s * exp (-lo_band_rate t * s)

theorem IsTerm.term_eq {a f p c t} {s : ℝ} (h : IsTerm (2 * lo_order) a f p)
    (ht : lo_band_rate t = a ∧ ∀ k, lo_band_coefficient c t k = p k) : term c t s = f s := by
  rw [h.eq, term, ht.1, funext ht.2]

namespace Checks

variable (h : Band.Checks)
include h

/-! ### The checker's terms are the one-body functions -/

theorem isTerm_d (r : ℕ) :
    IsTerm lo_order (1 / 4) (sWave (lo_d_order + 1) (lo_d r)) (lo_band_d r) :=
  isTerm_sum_profile _ 0 _ (Nat.succ_le_succ h.ranges.1)

theorem decays_shift (f : ℕ) : Decays fun k : Space => shift f (‖k‖ ^ 2) :=
  (integral_cells h.grid.2.1 h.ranges.2.2 (by norm_num) (isTerm_piece · f) (piece_last f)).1

theorem integral_shift_sq (f : ℕ) : ∫ k : Space, shift f (‖k‖ ^ 2) ^ 2 = lo_band_norm f := by
  simp only [sq (shift ..)]
  --> ⊢ ∫ (k : Space), shift f (‖k‖ ^ 2) * shift f (‖k‖ ^ 2) = lo_band_norm f
  exact (integral_cells h.grid.2.1 h.ranges.2.2 one_half_pos
    (fun c => ((isTerm_piece c f).mul (isTerm_piece c f)).mono le_rfl) (by simp [piece_last])).2

theorem integral_shift_mul (f : ℕ) {n : ℕ} (hn : n ∈ range (lo_order + 1)) :
    ∫ k : Space, shift f (‖k‖ ^ 2) * profile n 0 (‖k‖ ^ 2) = lo_band_component f n :=
  (integral_cells h.grid.2.1 h.ranges.2.2 one_half_pos
    (fun c => ((isTerm_piece c f).mul (isTerm_profile n 0 (mem_range_succ_iff.1 hn))).mono le_rfl)
    (by simp [piece_last])).2

/-- The matrices that the checker forms from the integer coefficients of a square give its
self-energy exactly. -/
theorem selfEnergy_eq {f X Y C D} (hX : Expands lo_order X C) (hY : Expands lo_order Y D)
    (same : ∀ a b c, C a b c = lo_band_x f a.1 a.2 b.1 b.2 c.1 c.2 / 2 ^ 31 ∧
      D a b c = lo_band_y f a.1 a.2 b.1 b.2 c.1 c.2 / 2 ^ 32) (k : Space) :
    selfEnergy X Y (shift f <| ‖·‖ ^ 2) k =
      diagonal lo_order profile (lo_band_square f) (‖k‖ ^ 2) := by
  rw [selfEnergy, integral_mul_kernel hX.swap₀₁ (h.decays_shift f) k k, bilinear_self,
    integral₂_mul_kernel hY hX, ← diagonal_mul_add]
  --> ⊢ diagonal lo_order profile (fun l n m => 2 * (√(2 * ↑l + 1) * ∑ j ∈ range (lo_order + 1), (∫ (p : Space), shift f (‖p‖ ^ 2) * profile j 0 (‖p‖ ^ 2)) * C (n, l) (j, 0) (m, l)) + ∑ c ∈ subshells lo_order, ∑ b ∈ subshells lo_order, D (n, l) b c * C (m, l) b c) (‖k‖ ^ 2) = …
  congr! 4 with l n m
  --> l n m : ℕ  ⊢ … = lo_band_square f l n m
  rw [lo_band_square, marginal_eq fun n b c hn => by simpa [same] using hY.eq_zero hn]
  --> ⊢ … = (2 * √↑(2 * l + 1) * ∑ j ∈ range (lo_order + 1), lo_band_component f j * lo_band_x f n l j 0 m l + (∑ c ∈ subshells lo_order, ∑ b ∈ subshells lo_order, lo_band_y f n l b.1 b.2 c.1 c.2 * lo_band_x f m l b.1 b.2 c.1 c.2) / 4294967296) / 2147483648
  simp +contextual only [h.integral_shift_mul, same, div_mul_eq_mul_div, ← mul_div_assoc, ← sum_div]
  --> ⊢ 2 * (√(2 * ↑l + 1) * ∑ i ∈ range (lo_order + 1), lo_band_component f i * lo_band_x f n l i 0 m l) / 2 ^ 31 + (∑ i ∈ subshells lo_order, ∑ i_1 ∈ subshells lo_order, lo_band_y f n l i_1.1 i_1.2 i.1 i.2 * lo_band_x f m l i_1.1 i_1.2 i.1 i.2) / 2 ^ 32 / 2 ^ 31 = …
  push_cast
  --> ⊢ … = (2 * √(2 * ↑l + 1) * … + …) / 2147483648
  ring

/-- The checker's first matrix collects the self-energies of all the cubic squares, and that of the
one-body operators `hop`. -/
theorem sum_selfEnergy (k : Space) :
    diagonal lo_order profile (lo_band_matrix · · · 0) (‖k‖ ^ 2) =
      ∑ r ∈ range lo_rank, selfEnergy (fun x => 2 * kernel r x - kernel r (x.1, x.2.2, x.2.1))
          (kernel r) (shift r <| ‖·‖ ^ 2) k +
        selfEnergy (fun x => hop (x.2.1, x.2.2, x.1)) (fun x => 2⁻¹ * hop (x.2.1, x.2.2, x.1))
          (shift lo_rank <| ‖·‖ ^ 2) k := by
  have hK := expands_kernel
  --> hK : ∀ (f : ℕ), Expands lo_order (kernel f) (coeffs f)
  have hX := (hK lo_rank).swap₁₂.swap₀₁
  --> hX : Expands lo_order (fun x => kernel lo_rank ((x.2.1, x.1, x.2.2).1, (x.2.1, x.1, x.2.2).2.2, (x.2.1, x.1, x.2.2).2.1)) fun a b c => coeffs lo_rank b c a
  refine (diagonal_sum (range (lo_rank + 1)) lo_band_square _).trans (.symm ?_)
  --> ⊢ … = ∑ i ∈ range (lo_rank + 1), diagonal lo_order profile (lo_band_square i) (‖k‖ ^ 2)
  rw [sum_range_succ, hop]
  --> ⊢ … + selfEnergy (fun x => kernel lo_rank (x.2.1, x.2.2, x.1)) (fun x => 2⁻¹ * kernel lo_rank (x.2.1, x.2.2, x.1)) (fun x => shift lo_rank (‖x‖ ^ 2)) k = ∑ x ∈ range lo_rank, diagonal lo_order profile (lo_band_square x) (‖k‖ ^ 2) + diagonal lo_order profile (lo_band_square lo_rank) (‖k‖ ^ 2)
  refine congrArg₂ _ (sum_congr rfl fun r hr =>
      h.selfEnergy_eq (((hK r).const_mul 2).sub (hK r).swap₁₂) (hK r) (fun a b c => ?_) k)
    (h.selfEnergy_eq hX (hX.const_mul 2⁻¹) (fun a b c => ?_) k)
  --> r : ℕ;  hr : r ∈ range lo_rank;  a b c : Subshell
  --> ⊢ 2 * coeffs r a b c - coeffs r a c b = lo_band_x r a.1 a.2 b.1 b.2 c.1 c.2 / 2 ^ 31 ∧ coeffs r a b c = lo_band_y r a.1 a.2 b.1 b.2 c.1 c.2 / 2 ^ 32
  all_goals
    push_cast [lo_band_x, lo_band_y, coeffs, lo_coefficient]
    grind

/-- The one-body operator of the plasmon square is antisymmetric. -/
theorem current_odd (x y : Space) : current (x, y) = -current (y, x) := by
  have swapped := component_gauss (expands_kernel lo_rank).swap₁₂ y x
  --> swapped : component (fun x => gauss (‖x‖ ^ 2)) (fun x => kernel lo_rank (x.1, x.2.2, x.2.1)) (y, x) = bilinear lo_order profile (fun l n m => √↑(2 * l + 1) * coeffs lo_rank (0, 0) (m, l) (n, l)) y x
  rw [current, hop, component_gauss (expands_kernel _) y x]
  --> ⊢ component (fun x => gauss (‖x‖ ^ 2)) (kernel lo_rank) (x, y) = -bilinear lo_order profile (fun l n m => √↑(2 * l + 1) * coeffs lo_rank (0, 0) (n, l) (m, l)) y x
  simp only [component] at swapped ⊢
  --> swapped : ∫ (p : Space), gauss (‖p‖ ^ 2) * kernel lo_rank (p, x, y) = …
  --> ⊢ ∫ (p : Space), gauss (‖p‖ ^ 2) * kernel lo_rank (p, x, y) = …
  simp only [swapped, bilinear, sum_div, sum_mul, ← sum_neg_distrib]
  congr! 3 with l hl n hn m hm
  --> l : ℕ;  hl : l ∈ range (lo_order + 1);  n : ℕ;  hn : n ∈ range (lo_order + 1);  m : ℕ
  --> hm : m ∈ range (lo_order + 1 - l)
  --> ⊢ √↑(2 * l + 1) * coeffs lo_rank (0, 0) (m, l) (n, l) * profile m l (‖x‖ ^ 2) / (2 * ↑l + 1) * (profile n l (‖y‖ ^ 2) * zonal l y x) = -(… * profile m l (‖x‖ ^ 2) / (2 * ↑l + 1) * (profile n l (‖y‖ ^ 2) * zonal l y x))
  rw [h.odd l (by grind) n (by grind) m (by grind)]
  --> ⊢ √↑(2 * l + 1) * -coeffs lo_rank (0, 0) (n, l) (m, l) * profile m l (‖x‖ ^ 2) / (2 * ↑l + 1) * … = …
  ring

/-- The commutator in the plasmon square is a sum of terms, one for each Gaussian of its
amplitude. -/
theorem integral_amplitude_mul (k : Space) :
    ∫ q, Potential.amplitude (k - q) * current (q, k) =
      ∑ j ∈ range lo_waves, lo_wave j *
        diagonal lo_order (blurred (lo_band_eta j)) (lo_band_matrix · · · 1) (‖k‖ ^ 2) := by
  simp only [Potential.amplitude, current, hop, component_gauss (expands_kernel _), sum_mul,
    mul_assoc, sum_range, ← bilinear_self]
  --> ⊢ ∫ (q : Space), ∑ x, lo_wave ↑x * (rexp (-lo_wave_decay ↑x * ‖k - q‖ ^ 2) * bilinear lo_order profile (fun l n m => √↑(2 * l + 1) * coeffs lo_rank (0, 0) (n, l) (m, l)) q k) = ∑ i, lo_wave ↑i * bilinear lo_order (blurred (lo_band_eta ↑i)) … k k
  exact HasIntegral.eq <| .sum fun j _ =>
    (hasIntegral_bilinear (h.potential.wave_decay_pos j.2) k k).const_mul _

/-- The terms in a cell's list add up to the band less the kinetic energy: the plasmon's commutator,
the mean field of the residual, and what the squares and their shifts contribute. -/
theorem sum_term (c : ℕ) (s : ℝ) : ∑ t ∈ range lo_band_terms, term c t s =
    ∑ j ∈ range lo_waves,
        √2 * lo_wave j * diagonal lo_order (blurred (lo_band_eta j)) (lo_band_matrix · · · 1) s +
      (sWave (2 * lo_order + 1) lo_field (2 * s) -
        ∑ r ∈ range lo_rank, sWave (lo_d_order + 1) (lo_d r) s * sWave (lo_d_order + 1) (lo_d r) s -
        diagonal lo_order profile (lo_band_matrix · · · 0) s -
        2 * ∑ r ∈ range lo_rank, piece c r s * sWave (lo_d_order + 1) (lo_d r) s) +
      -2 * √lo_stiffness * piece c (lo_rank + 1) s := by
  have stiff : IsTerm (2 * lo_order) _ _ (lo_band_stiff c) :=
    ((isTerm_piece c _).mono (ha := rfl)).const_mul _
  --> stiff : IsTerm (2 * lo_order) (1 / 4) (fun x => -2 * √lo_stiffness * piece c (lo_rank + 1) x) (lo_band_stiff c)
  have plasmon (j) : IsTerm _ _ _ (lo_band_plasmon j) :=
    (isTerm_diagonal (isTerm_blurred (lo_band_eta j)) _ (lo_band_matrix · · · 1)).const_mul _
  --> plasmon : ∀ (j : ℕ), IsTerm (2 * lo_order) (lo_band_eta j / 4 + 1 / 4) (fun x => √2 * lo_wave j * diagonal lo_order (blurred (lo_band_eta j)) (fun x1 x2 x3 => lo_band_matrix x1 x2 x3 1) x) (lo_band_plasmon j)
  have own : IsTerm (2 * lo_order) (1 / 2) _ lo_band_own :=
    .sub (.sub isTerm_meanField.mono (.sum fun r _ => ((h.isTerm_d r).mul (h.isTerm_d r)).mono))
      (isTerm_diagonal (fun n l => isTerm_profile n l le_rfl) lo_order
        (lo_band_matrix · · · 0)).mono
  --> own : IsTerm (2 * lo_order) (1 / 2) (fun s => sWave (2 * lo_order + 1) lo_field (2 * s) - ∑ i ∈ range lo_rank, sWave (lo_d_order + 1) (lo_d i) s * sWave (lo_d_order + 1) (lo_d i) s - diagonal lo_order profile (fun x1 x2 x3 => lo_band_matrix x1 x2 x3 0) s) lo_band_own
  have cross : IsTerm _ _ _ (lo_band_cross c) :=
    own.sub (.const_mul (.sum fun r _ => ((isTerm_piece c r).mul (h.isTerm_d r)).mono) _)
  --> cross : IsTerm (2 * lo_order) (1 / 2) (fun s => sWave (2 * lo_order + 1) lo_field (2 * s) - ∑ i ∈ range lo_rank, sWave (lo_d_order + 1) (lo_d i) s * sWave (lo_d_order + 1) (lo_d i) s - diagonal lo_order profile (fun x1 x2 x3 => lo_band_matrix x1 x2 x3 0) s - 2 * ∑ i ∈ range lo_rank, piece c i s * sWave (lo_d_order + 1) (lo_d i) s) (lo_band_cross c)
  rw [lo_band_terms, sum_range_succ, sum_range_succ]
  --> ⊢ ∑ x ∈ range lo_waves, term c x s + term c lo_waves s + term c (lo_waves + 1) s = …
  refine congr($(sum_congr rfl fun j hj => (plasmon j).term_eq ?_) + $(cross.term_eq ?_) +
    $(stiff.term_eq ?_))
  --> j : ℕ;  hj : j ∈ range lo_waves
  --> ⊢ lo_band_rate j = lo_band_eta j / 4 + 1 / 4 ∧ ∀ (k : ℕ), lo_band_coefficient c j k = lo_band_plasmon j k
  all_goals grind [lo_band_rate, lo_band_coefficient, lo_band_terms]

/-! ### The inequalities -/

/-- The plateaus are at most `1` in size. -/
theorem abs_plateau_le (count : ℕ) (hcount : count < lo_order + 2) (s : ℝ) (hs : 0 ≤ s) :
    |sWave count (lo_plateau count) s| ≤ 1 := by
  obtain ⟨c, hc, θ, hθ, H⟩ := SumRule.exists_cell h.grid hs
  --> c : ℕ;  hc : c < lo_grid_last 3 + 1;  θ : ℝ;  hθ : θ ∈ Set.Icc 0 1
  --> H : SumRule.InCell (lo_grid_order 3) (lo_grid 3) (lo_grid_last 3) c θ s
  have plateau : IsTerm (2 * lo_order) _ (sWave count (lo_plateau count)) (lo_band_plateau count) :=
    isTerm_sum_profile count 0 _
  --> plateau : IsTerm (2 * lo_order) (1 / 4) (sWave count (lo_plateau count)) (lo_band_plateau count)
  rw [← plateau.term_eq (c := c) (t := lo_band_terms + count)
    (by grind [lo_band_rate, lo_band_coefficient, lo_band_terms])]
  --> ⊢ |term c (lo_band_terms + count) s| ≤ 1
  exact (H.term (h.rates _ (Nat.add_lt_add_left hcount _)) _).abs_le hθ
    (h.plateaus c hc count hcount)

/-- The band lies above the chemical potential at every momentum, since the checker has bounded its
Taylor model in each cell. -/
theorem chemical_le {s : ℝ} (hs : 0 ≤ s) :
    lo_band_chemical ≤ lo_kinetic * s + ∑ t ∈ range lo_band_terms, term (bandCell s) t s := by
  obtain ⟨hc, θ, hθ, H⟩ := inCell_cellOf h.grid hs
  --> hc : cellOf (lo_grid 3) (lo_grid_last 3) s < lo_grid_last 3 + 1;  θ : ℝ;  hθ : θ ∈ Set.Icc 0 1
  --> H : SumRule.InCell (lo_grid_order 3) (lo_grid 3) (lo_grid_last 3) (cellOf (lo_grid 3) (lo_grid_last 3) s) θ s
  set c := bandCell s
  --> ⊢ lo_band_chemical ≤ lo_kinetic * s + ∑ t ∈ range lo_band_terms, term c t s
  obtain ⟨-, hβ, hσ, -⟩ := h.potential.ranges
  --> hβ : 0 < lo_momentum;  hσ : 0 < lo_unit
  obtain ⟨y, hy, kinetic⟩ := H.exists_le_mul (a := lo_kinetic) (div_pos hβ hσ).le
  --> y : ℝ;  hy : y ≤ lo_kinetic * s
  --> kinetic : Encloses (lo_grid_order 3 + 1) θ y fun k => lo_kinetic * if k = 1 then lo_grid 3 (cellOf (lo_grid 3) (lo_grid_last 3) s) else if k = 2 then lo_grid 3 (cellOf (lo_grid 3) (lo_grid_last 3) s + 1) - lo_grid 3 (cellOf (lo_grid 3) (lo_grid_last 3) s) else 0
  have total : Encloses _ θ (y + ∑ t : Fin lo_band_terms, term c t s) (lo_band_total c) :=
    kinetic.add (.sum fun t => H.term (h.rates t (Nat.lt_add_right _ t.2)) _)
  --> total : Encloses (lo_grid_order 3 + 1) θ (y + ∑ t, term c (↑t) s) (lo_band_total c)
  obtain ⟨k, hk, hle⟩ := total.exists_low_le hθ
  --> k : ℕ;  hk : k < lo_grid_order 3 + 1;  hle : SumRule.low (lo_band_total c) k ≤ y + ∑ t, term c (↑t) s
  grw [h.chemical c hc k hk, hle, hy, sum_range]

/-- **In a gas of low energy, the mean of the residual is too low.** -/
theorem residual_lt {G : Gas 2 lo_ball} (hG : Potential.IsTooLow G) :
    G.Γ Cubic.residual < residualBound G.n := by
  have hK := expands_kernel
  -- Add the assumption of a low energy to the three kinds of square.
  --> hK : ∀ (f : ℕ), Expands lo_order (kernel f) (coeffs f)
  obtain ⟨c, hc, potential⟩ := exists_isPositive hG h.potential h.abs_plateau_le
    (H := current) (decays_component decays_gauss (hK _).decays) h.current_odd
  --> c : ℝ;  hc : c < lo_constant
  --> potential : IsPositive G c (fun k => ((2⁻¹ * ∫ (q : Space), current (q, k) ^ 2) - √2 * ∫ (q : Space), Potential.amplitude (k - q) * current (q, k)) - lo_kinetic * ‖k‖ ^ 2) fun k₁ k₂ k₃ k₄ => 2⁻¹ * (current (k₃, k₁) * current (k₂, k₄)) - pairTerms k₁ k₂ k₃ k₄
  have cubic := IsPositive.sum (n := lo_rank) fun r =>
    isPositive_cubic G (hK r).decays ((h.isTerm_d r).decays (by norm_num)) (h.decays_shift r)
  have hops := isPositive_hop_sub G (t := hop) (hK _).decays (h.decays_shift lo_rank) decays_gauss
    (by simpa using integral_gauss_mul 0) fun k => self_eq_neg.1 (h.current_odd k k)
  have stiffness := isPositive_stiffness G h.ranges.2.1 (h.decays_shift (lo_rank + 1))
  --> stiffness : IsPositive G ((lo_stiffness * ∫ (k : Space), G.n k ^ 2) + ∫ (k : Space), shift (lo_rank + 1) (‖k‖ ^ 2) ^ 2) (fun x => 2 * √lo_stiffness * shift (lo_rank + 1) (‖x‖ ^ 2)) fun x x_1 x_2 x_3 => 0
  have key := (((potential.add cubic).add hops).add stiffness).chemical_le (μ := lo_band_chemical)
    (occupy G (ε := meanField) (isTerm_meanField.decays (by norm_num)))
    fun k => mul_le_mul_of_nonneg_left ?_ (G.n_nonneg k)
  -- The two-body terms add up to minus the residual, and the checker has compared the constants.
  · rw [G.Γ.congr (w := fun a b c d => -1 * Cubic.residual a b c d) fun a b c d _ => by
      --> hc : c✝ < lo_constant;  potential : IsPositive G c✝ … …;  a b c d : Space;  x✝ : a + b = c + d
      --> ⊢ 2⁻¹ * (current (c, a) * current (b, d)) - pairTerms a b c d + ∑ r ∈ range lo_rank, (2 * (sWave (lo_d_order + 1) (lo_d r) (‖a‖ ^ 2) * kernel r (b, c, d)) + channelProducts 2 (kernel r) a b c d) + 2⁻¹ * ((∫ (p : Space), hop (p, c, a) * hop (p, b, d)) - component (fun x => gauss (‖x‖ ^ 2)) hop (c, a) * component (fun x => gauss (‖x‖ ^ 2)) hop (b, d)) + 0 = -1 * Cubic.residual a b c d
      simp only [Cubic.residual, pairTerms, current, linearTerm]; ring, G.Γ.const_mul] at key
    --> key : lo_band_chemical * lo_ball ≤ (∫ (k : Space), G.n k * meanField k) + (((c + ∑ r ∈ range lo_rank, ∫ (k : Space), shift r (‖k‖ ^ 2) ^ 2) + ∫ (k : Space), shift lo_rank (‖k‖ ^ 2) ^ 2) + ((lo_stiffness * ∫ (k : Space), G.n k ^ 2) + ∫ (k : Space), shift (lo_rank + 1) (‖k‖ ^ 2) ^ 2)) + -1 * ↑G.Γ Cubic.residual
    have energy := h.energy
    --> energy : lo_constant + lo_cost + ∑ f ∈ range (lo_rank + 2), lo_band_norm f ≤ lo_band_chemical * lo_ball
    simp only [sum_range_succ, ← h.integral_shift_sq] at energy
    --> energy : lo_constant + lo_cost + (((∑ x ∈ range lo_rank, ∫ (k : Space), shift x (‖k‖ ^ 2) ^ 2) + ∫ (k : Space), shift lo_rank (‖k‖ ^ 2) ^ 2) + ∫ (k : Space), shift (lo_rank + 1) (‖k‖ ^ 2) ^ 2) ≤ lo_band_chemical * lo_ball
    rw [residualBound]
    --> ⊢ ↑G.Γ Cubic.residual < ((∫ (k : Space), G.n k * meanField k) + lo_stiffness * ∫ (k : Space), G.n k ^ 2) - lo_cost
    linarith
  -- The one-body terms make up the band.
  --> k : Space  ⊢ (long)
  have band := h.chemical_le (sq_nonneg ‖k‖)
  --> band : lo_band_chemical ≤ lo_kinetic * ‖k‖ ^ 2 + ∑ t ∈ range lo_band_terms, term (bandCell (‖k‖ ^ 2)) t (‖k‖ ^ 2)
  --> ⊢ (long)
  rw [h.sum_term, h.sum_selfEnergy] at band
  simp only [mul_assoc, ← mul_sum, ← h.integral_amplitude_mul, ← shift.eq_1, ← sq] at band
  simp only [sum_add_distrib, mul_assoc, ← mul_sum, meanField, current] at band ⊢
  linarith

end Checks

end Jellium.Band

end

end Jellium.Lower.Band.Main

section Jellium.Lower.Cubic.Main

/-!
# The lower bound from cubic squares

Suppose that a gas has an energy below the bound. The squares are positive, and so is the band that
they leave. So the mean of their residual is very negative. But the residual is too small for that.

The two halves are `Band.Checks.residual_lt` and `residualBound_le`.
-/

open Numerics

namespace Jellium.Cubic

/-- **The lower bound**, for any density, any shape of the cell and any polarisation. -/
theorem isLowerBound {e : Fin 3 → Space} {up : ℕ → ℕ} (volume : cellVolume e = cell_volume)
    (band : Band.Checks) (matrices : HasMatrices) (packed : Residual.IsPacked)
    (trades : Residual.HasTrades) (verdict : lo_verdict = 1) : IsLowerBound e up lower_bound :=
  band.potential.isLowerBound volume (fun _ => .inr rfl) fun G low =>
    (band.residual_lt low).not_ge (residualBound_le matrices packed trades verdict G)

end Jellium.Cubic

end Jellium.Lower.Cubic.Main

/-!
# The bounds for the system of Problem.lean
-/

open Jellium

/-- The number of electrons with spin up. -/
abbrev spinUp (n : ℕ) : ℕ := n ^ 3 / 2

theorem cellVolume_edge : cellVolume edge = Numerics.cell_volume := …  -- left out, as it's much like another proof

/-- The lower bound, from its assertions in numerics.py. -/
theorem lowerBound_of_facts (facts : Facts) :
    IsLowerBound edge spinUp Numerics.lower_bound := by
  obtain ⟨h1, h2, h3, h4, h5, h6, h7, h8, h9, h10, h11, h12, h13, h14, h15, h16, h17, h18, h19, h20,
      h21, h22, h23, h24, h25, h26, -⟩ := facts
  --> h1 : ∀ g < 2, 0 < Numerics.lo_grid_order g ∧ Numerics.lo_grid g 0 = 0 ∧ 0 < Numerics.lo_grid g (Numerics.lo_grid_last g) ∧ Numerics.lo_grid g (Numerics.lo_grid_last g + 1) = Numerics.lo_grid g (Numerics.lo_grid_last g)
  --> h3 : ∀ c < Numerics.lo_grid_cells 0, ∀ k < Numerics.lo_model_length 0, 0 ≤ ∑ l ∈ Finset.range (k + 1), Numerics.lo_flow_start c (l + 1) - Numerics.lo_flow_start c 0
  --> h4 : ∀ s < Numerics.lo_flow_sides, ∀ e < 2, ∀ c < Numerics.lo_grid_cells 0, ∀ k < Numerics.lo_model_length 0, 0 ≤ ∑ l ∈ Finset.range (k + 1), Numerics.lo_flow_slack c s e (l + 1) - Numerics.lo_flow_slack c s e 0
  --> h5 : ∀ s < Numerics.lo_flow_sides, ∀ e < 2, ∀ c < Numerics.lo_grid_cells 1, ∀ k < Numerics.lo_model_length 1, 0 < Numerics.lo_flow_low c s e 0 k ∧ 0 < Numerics.lo_flow_low c s e 2 k ∧ 4 * (-Numerics.lo_flow_low c s e 1 k) ^ 3 ≤ 27 * Numerics.lo_flow_low c s e 0 k ^ 2 * (Numerics.lo_flow_kappa (s + e) * Numerics.lo_flow_low c s e 2 k)
  --> h6 : ∀ s < Numerics.lo_flow_sides, ∀ e < 2, 0 < Numerics.lo_flow_kappa (s + e) ∧ Numerics.lo_flow_kappa (s + e) * ∑ i ∈ Finset.range Numerics.lo_flow_weights, 30 * Numerics.lo_flow_a i ^ 2 * Numerics.lo_flow_f3 s i ≤ Numerics.lo_flow_kappa s - Numerics.lo_flow_kappa (s + 1)
  --> h7 : 0 < Numerics.lo_grid_order 2 ∧ Numerics.lo_grid 2 0 = 0 ∧ 0 < Numerics.lo_grid 2 (Numerics.lo_grid_last 2) ∧ Numerics.lo_grid 2 (Numerics.lo_grid_last 2 + 1) = Numerics.lo_grid 2 (Numerics.lo_grid_last 2)
  --> h8 : 0 < Numerics.cell_volume ∧ 0 < Numerics.lo_momentum ∧ 0 < Numerics.lo_unit ∧ (∀ j < Numerics.lo_waves, 0 < Numerics.lo_wave_decay j ∧ 0 ≤ Numerics.lo_split_wave_rate j) ∧ ∀ j < Numerics.lo_split_terms, 0 ≤ Numerics.lo_split_rate j ∧ 0 < 1 + Numerics.lo_split_gamma j
  --> h9 : ∀ c < Numerics.lo_grid_cells 1, ∀ k < Numerics.lo_model_length 1, 0 ≤ ∑ l ∈ Finset.range (k + 1), Numerics.lo_split_unused c (l + 1) - Numerics.lo_split_unused c 0
  --> h10 : ∀ c < Numerics.lo_grid_cells 2, ∀ k < Numerics.lo_model_length 2, 0 < ∑ l ∈ Finset.range (k + 1), Numerics.lo_split_inverse c (l + 1) - Numerics.lo_split_inverse c 0 ∧ 1 ≤ ∑ l ∈ Finset.range (k + 1), Numerics.lo_split_product c (l + 1) - Numerics.lo_split_product c 0
  --> h11 : ∀ l < Numerics.lo_order + 1, Numerics.psd (2 * Numerics.lo_order + 1) fun i j => (if i = j then 1 else 0) - ∑ n ∈ Finset.range (i + 1), Numerics.lo_chi l i n * Numerics.lo_split_half l n j
  --> h12 : Numerics.lo_d_order ≤ Numerics.lo_order ∧ 0 ≤ Numerics.lo_stiffness ∧ ∀ c < Numerics.lo_grid_last 3, 0 ≤ Numerics.lo_grid 3 c ∧ Numerics.lo_grid 3 c ≤ Numerics.lo_grid 3 (c + 1)
  --> h13 : ∀ l < Numerics.lo_order + 1, ∀ n < Numerics.lo_order + 1, ∀ m < Numerics.lo_order + 1, Numerics.lo_coefficient Numerics.lo_rank 0 0 m l n l = -Numerics.lo_coefficient Numerics.lo_rank 0 0 n l m l
  --> h14 : 0 < Numerics.lo_grid_order 3 ∧ Numerics.lo_grid 3 0 = 0 ∧ 0 < Numerics.lo_grid 3 (Numerics.lo_grid_last 3) ∧ Numerics.lo_grid 3 (Numerics.lo_grid_last 3 + 1) = Numerics.lo_grid 3 (Numerics.lo_grid_last 3)
  --> h15 : ∀ t < Numerics.lo_band_list, ↑(2 * Numerics.lo_order) ≤ Numerics.lo_band_rate t * Numerics.lo_grid 3 (Numerics.lo_grid_last 3)
  --> h16 : ∀ c < Numerics.lo_grid_cells 3, ∀ count < Numerics.lo_order + 2, ∀ k < Numerics.lo_model_length 3, |∑ l ∈ Finset.range (k + 1), Numerics.lo_band_model c (Numerics.lo_band_terms + count) (l + 1)| + Numerics.lo_band_model c (Numerics.lo_band_terms + count) 0 ≤ 1
  --> h17 : ∀ c < Numerics.lo_grid_cells 3, ∀ k < Numerics.lo_model_length 3, Numerics.lo_band_chemical ≤ ∑ l ∈ Finset.range (k + 1), Numerics.lo_band_total c (l + 1) - Numerics.lo_band_total c 0
  --> h18 : Numerics.lo_constant + Numerics.lo_cost + ∑ f ∈ Finset.range (Numerics.lo_rank + 2), Numerics.lo_band_norm f ≤ Numerics.lo_band_chemical * Numerics.lo_ball
  --> h19 : Numerics.lo_d_order ≤ Numerics.lo_order ∧ Numerics.lo_order ≤ 24 ∧ Numerics.lo_rank ≤ 40 ∧ Numerics.lo_pair_rank ≤ 40 ∧ Numerics.lo_size 6 0 ≤ 2 ^ 23
  --> h20 : ∀ w < 2, ∀ page < Numerics.lo_start w Numerics.lo_boxes, Numerics.lo_start w (Numerics.lo_owner w page) ≤ page ∧ page < Numerics.lo_start w (Numerics.lo_owner w page + 1)
  --> h21 : ∀ j < Numerics.lo_top + 1, Numerics.lo_node_weight j ≠ 0 ∧ ∀ i < j, Numerics.lo_node i ^ 2 ≠ Numerics.lo_node j ^ 2
  --> h22 : ∀ b < 100, ∀ a < 100, ∀ kind < 50, 2 ≤ kind ∧ kind ≤ 4 ∨ Numerics.psd (Numerics.lo_width kind a b) fun j k => (if j = k then Numerics.lo_gain kind ^ 2 else 0) - Numerics.lo_gram kind a b j k
  --> h23 : ∀ address < Numerics.lo_size 6 0, |Numerics.lo_value (Numerics.lo_rounded address) - Numerics.lo_exact address| + 1 / ↑Numerics.lo_one ≤ Numerics.lo_term_error (Numerics.lo_h (Numerics.lo_slot 6 0 address))
  --> h24 : ∀ h0 < Numerics.lo_res_halves, ∀ h1 < Numerics.lo_res_halves, ∀ h2 < Numerics.lo_res_halves, ∀ n0 < Numerics.lo_res_room h0 h1 h2, ∀ n1 < Numerics.lo_res_room h0 h1 h2 - n0, ∀ n2 < Numerics.lo_res_room h0 h1 h2 - n0 - n1, ∀ axis < 3, Numerics.lo_res_n (Numerics.lo_res_turn axis n0 h0 n1 h1 n2 h2) axis = n0 ∧ Numerics.lo_res_l (Numerics.lo_res_turn axis n0 h0 n1 h1 n2 h2) axis = 2 * h0
  --> h26 : Numerics.lo_verdict = 1
  exact Cubic.isLowerBound cellVolume_edge
    ⟨⟨⟨⟨h1, h2, h3, h4, h5, h6⟩, h7, h8, h9, h10⟩, h11⟩, h12, h13, h14, h15, h16, h17, h18⟩
    ⟨⟨h19, h20⟩, h21, h22, h23⟩ h24 h25 h26

theorem main : Facts → Claim (-0.080925) :=
  fun facts => lowerBound_of_facts facts
```
